# The two-dimensional Wigner crystal: bounds proved in Lean

## Problem

I want rigorous lower and upper bounds on the ground-state energy of the two-dimensional electron gas at a density low enough that it forms a Wigner crystal, in hartree per electron. There is one electron for each 60° rhombus of side 76.18 bohr, so the Wigner–Seitz radius is 40 bohr. You may not assume that the electrons form a lattice. The electrons are nonrelativistic, have spin 1/2 and repel as 1/r, and a rigid, uniform positive background makes the system neutral. The energy includes the background's own. The n² electrons move in a plane, and the background covers n × n cells of it, in the limit of large n.

## Result

The exact value is between -0.02498761 and -0.024287612. The bounds differ by 2.8% of the size of the lower one.

## The claim in Lean 4

```lean
import Mathlib

open MeasureTheory

abbrev Space := EuclideanSpace ℝ (Fin 2)

/-- `ψ` is a normalised state of `N` electrons, of which the first `up` have spin up. -/
def IsState (N up : ℕ) (ψ : (Fin N → Space) → ℝ) : Prop :=
  ContDiff ℝ (⊤ : ℕ∞) ψ ∧ HasCompactSupport ψ ∧
    (∀ i j : Fin N, i ≠ j → (i.val < up ↔ j.val < up) → ∀ x, ψ (x ∘ Equiv.swap i j) = -ψ x) ∧
    ∫ x, ψ x ^ 2 = 1

noncomputable def kinetic {N : ℕ} (ψ : (Fin N → Space) → ℝ) : ℝ :=
  1 / 2 * ∫ x, ∑ i, ∑ k, fderiv ℝ ψ x (Pi.single i (EuclideanSpace.single k 1)) ^ 2

/-- The mean energy of `ψ`, if particles at `x` have the potential energy `V x`. -/
noncomputable def energy {N : ℕ} (V ψ : (Fin N → Space) → ℝ) : ℝ :=
  kinetic ψ + ∫ x, V x * ψ x ^ 2

/-- The edges of a cell, which has one electron and a unit of uniform positive charge. -/
noncomputable def edge : Fin 2 → Space :=
  ![!₂[76.18, 0], !₂[38.09, 38.09 * √3]]

/-- The electric potential at `r` of the positive charge in `n` cells along each edge. -/
noncomputable def background (n : ℕ) (r : Space) : ℝ :=
  ∫ t in Set.Icc (0 : Fin 2 → ℝ) (fun _ => n), 1 / ‖r - ∑ k, t k • edge k‖

/-- The Coulomb energy of electrons at `x` and of that positive charge. -/
noncomputable def coulomb {N : ℕ} (n : ℕ) (x : Fin N → Space) : ℝ :=
  (∑ i, ∑ j ∈ Finset.Iio i, 1 / ‖x i - x j‖) - (∑ i, background n (x i)) +
    (∫ t in Set.Icc (0 : Fin 2 → ℝ) (fun _ => n), background n (∑ k, t k • edge k)) / 2

/-- At every large enough size, every state's energy per electron is at least `bound`. -/
def Claim (bound : ℝ) : Prop :=
  ∀ᶠ n : ℕ in Filter.atTop, ∀ ψ, IsState (n ^ 2) (n ^ 2 / 2) ψ →
    n ^ 2 * bound ≤ energy (coulomb n) ψ
```

## Numerical facts

These assertions were checked in ball arithmetic. The proof assumes them, as the proposition `Facts` about exact real numbers, with their definitions in the namespace `Numerics`. A body of `...` stands for an array in the certificate.

```python
# ---------------------------------------------------------------- Lower bound (lengths in units of 40 bohr)
def dd(i: Nat, j: Nat) -> Real:
    return real(1) if i == j else real(0)
dens = 1 / (1.9045 * (0.95225 * sqrt(3)))
# Monomials in the nv bounded marks of one electron. NN(d) of them have degree at most d.
def nv() -> Nat: ...
def NN(d: Nat) -> Nat: ...
def ex(a: Nat, v: Nat) -> Nat: ...  # exponents
def ml(a: Nat, b: Nat) -> Nat: ...  # product
def cj(a: Nat) -> Nat: ...  # conjugate
def dn(a: Nat, v: Nat) -> Nat: ...  # quotient by a variable
def sp(a: Nat) -> Nat: ...  # angular momentum + 20
def cv(v: Nat) -> Nat: ...  # conjugate variable
def hd(v: Nat) -> Nat: ...  # polar coordinate of the variable's sphere
def ns(v: Nat) -> Nat: ...  # how many of its neighbours' marks it depends on
def g0(v: Nat) -> Real: ...
def LO() -> Nat: ...
assert 0 < nv() and nv() < NN(1) and sp(0) == 20 and cj(0) == 0 and all(NN(e) <= NN(d) for d in range(7) for e in range(d))
assert all(ex(0, v) == 0 and all(ex(u + 1, v) == (1 if u == v else 0) for u in range(nv())) for v in range(nv()))
assert all(ml(a, b) < NN(d + e) and sp(ml(a, b)) + 20 == sp(a) + sp(b) and all(ex(ml(a, b), v) == ex(a, v) + ex(b, v) for v in range(nv())) for d in range(7) for e in range(7 - d) for a in range(NN(d)) for b in range(NN(e)))
assert all(cj(a) < NN(d) and cj(cj(a)) == a and sp(cj(a)) + sp(a) == 40 and all(ex(cj(a), cv(v)) == ex(a, v) for v in range(nv())) for d in range(7) for a in range(NN(d)))
assert all(dn(a, v) < NN(2) and (ex(a, v) == 0 or all(ex(dn(a, v), u) == ex(a, u) - (1 if u == v else 0) for u in range(nv()))) for a in range(NN(3)) for v in range(nv()))
assert all(cv(v) < nv() and cv(cv(v)) == v and hd(v) < nv() and hd(hd(v)) == hd(v) and hd(cv(v)) == hd(v) and cv(hd(v)) == hd(v) and ns(cv(v)) == ns(v) and ns(hd(v)) == ns(v) and ns(v) < nv() and cj(v + 1) == cv(v) + 1 for v in range(nv()))
assert all(g0(cv(v)) == g0(v) and g0(hd(v)) == 1 and all(ns(u) == 0 and cv(u) < ns(v) for u in range(ns(v))) for v in range(nv()))
assert all(sp(b) < sp(a) + LO() for a in range(NN(2)) for b in range(NN(2)))
def li(a: Nat, b: Nat) -> Nat:
    return sp(a) + LO() - sp(b)
@table(NN(2))
def sg(a: Nat) -> Real:
    return (-1) ** sp(a)
# The radial atoms are J_l(ka r) exp(-be r^2).
def NK() -> Nat: ...
def ka(k: Nat) -> Real: ...
def be(k: Nat) -> Real: ...
def gc(v: Nat, b: Nat, k: Nat) -> Real: ...  # definition of the marks
def LK(k: Nat, r: Nat, a: Nat) -> Real: ...  # factors of the positive definite kernels
def cm(a: Nat) -> Real: ...  # marks given to the background
def GF(a: Nat) -> Real: ...  # the vector field
def l1(v: Nat, a: Nat) -> Real: ...  # multipliers for the definition of the marks
def l2(v: Nat, a: Nat) -> Real: ...
assert all(gc(hd(v), b, k) == 0 and gc(cv(v), cj(b), k) == sg(cv(v) + 1) * sg(cj(b)) * gc(v, b, k) for v in range(nv()) for b in range(ns(v) + 1) for k in range(NK()))
assert all(abs(cm(a)) <= 1 for a in range(NN(2)))
def eta(v: Nat, u: Nat) -> Real:
    return 1 / 2 if hd(u) == hd(v) and u <= cv(u) else 0
@table(nv(), NN(2))
def zp(v: Nat, a: Nat) -> Real:
    return dd(a, v + 1) + dd(hd(v), v) * dd(a, 0)
@table(nv(), nv(), NN(2))
def zz(v: Nat, u: Nat, c: Nat) -> Real:
    return sum(zp(v, a) * zp(cv(u), b) if ml(a, b) == c else 0 for a in range(NN(1)) for b in range(NN(1)))
@table(nv(), nv(), NN(2))
def Jp(v: Nat, u: Nat, c: Nat) -> Real:
    return dd(v, u) * zp(hd(v), c) - (eta(v, u) + eta(v, cv(u))) * zz(v, u, c)
@table(nv(), NN(2))
def rl(v: Nat, c: Nat) -> Real:
    return sum(eta(v, u) * zz(u, u, c) for u in range(nv())) - zp(hd(v), c)
@table(nv(), NN(2))
def dF(v: Nat, c: Nat) -> Real:
    return sum(GF(a) * ex(a, v) if dn(a, v) == c else 0 for a in range(NN(3)))
@table(nv(), NN(4))
def DF(u: Nat, c: Nat) -> Real:
    return sum(dF(v, a) * Jp(v, u, b) if ml(a, b) == c else 0 for v in range(nv()) for a in range(NN(2)) for b in range(NN(2)))
@table(nv(), NN(4))
def La(v: Nat, c: Nat) -> Real:
    return sum(l1(v, a) * zp(hd(v), b) if ml(a, b) == c else 0 for a in range(NN(3)) for b in range(NN(1))) + sum(eta(u, v) * sum(l2(u, a) * zp(cv(v), b) if ml(a, b) == c else 0 for a in range(NN(3)) for b in range(NN(1))) for u in range(nv()))
assert all(Jp(v, u, b) == 0 or sp(b) + sp(u + 1) == sp(v + 1) + 20 for v in range(nv()) for u in range(nv()) for b in range(NN(2)))
assert all((DF(v, a) == 0 or sp(a) + sp(v + 1) == 41) and (La(v, a) == 0 or sp(a) + sp(v + 1) == 40) for v in range(nv()) for a in range(NN(4)))
@table(NK(), NN(2), NN(2))
def CK(k: Nat, a: Nat, b: Nat) -> Real:
    return sum(LK(k, r, a) * LK(k, r, b) for r in range(NN(2)))
# The one-electron inequality.
def L1(r: Nat, a: Nat) -> Real: ...
def mo(v: Nat, a: Nat) -> Real: ...
def e1() -> Real: ...
def zm(k: Nat) -> Real:
    return pi / be(k) * exp(-ka(k) ** 2 / (4 * be(k)))
def ob4(c: Nat) -> Real:
    return sum(sum(l1(v, a) * zp(v, b) if ml(a, b) == c else 0 for a in range(NN(3)) for b in range(NN(1))) + sum(l2(v, a) if a == c else 0 for a in range(NN(3))) - g0(v) * La(v, c) for v in range(nv())) + sum(
        sum(CK(k, a, b) * dd(sp(b), sp(a)) if ml(a, cj(b)) == c else 0 for a in range(NN(2)) for b in range(NN(2)))
        - 2 * dens * sum(CK(k, a, b) * dd(sp(b), sp(a)) * zm(k) * cm(b) if a == c else 0 for a in range(NN(2)) for b in range(NN(2)))
        + dens * sum(CK(k, a, b) * dd(sp(b), sp(a)) * zm(k) * cm(b) * cm(a) if 0 == c else 0 for a in range(NN(2)) for b in range(NN(2))) for k in range(NK()))
def ob(c: Nat) -> Real:
    return (e1() if 0 == c else 0) + sum(ob4(a) if a == c else 0 for a in range(NN(4))) + sum(sum(L1(r, a) * L1(r, b) for r in range(NN(3))) + 1 / 40 * (GF(a) * GF(b)) if ml(a, cj(b)) == c else 0 for a in range(NN(3)) for b in range(NN(3))) + sum(mo(v, a) * rl(v, b) if ml(a, b) == c else 0 for v in range(nv()) for a in range(NN(4)) for b in range(NN(2)))
e2 = e1() - show(sum(abs(ob(c)) for c in range(NN(6))))
# Products of monomials of two electrons fall into NU symmetry classes. Family 0 indexes the pair polynomial, and family 1 a Gram matrix.
def NU() -> Nat: ...
def NB() -> Nat: ...
def pa(i: Nat) -> Nat: ...
def pb(i: Nat) -> Nat: ...
def ky(a: Nat, b: Nat) -> Nat: ...
def ra(u: Nat) -> Nat: ...
def rb(u: Nat) -> Nat: ...
def cnt(f: Nat, u: Nat) -> Nat: ...
def bi(f: Nat, u: Nat, s: Nat) -> Nat: ...
def bj(f: Nat, u: Nat, s: Nat) -> Nat: ...
def ps(f: Nat, i: Nat, j: Nat) -> Nat: ...
def sz(f: Nat, d: Nat) -> Nat:
    return NN(d) if f == 0 else NB()
def kf(f: Nat, i: Nat, j: Nat) -> Nat:
    return ky(i, j) if f == 0 else ky(ml(pa(i), cj(pa(j))), ml(pb(i), cj(pb(j))))
assert 0 < NU() and ky(0, 0) == 0 and all(pa(i) < NN(2) and pb(i) < NN(2) for i in range(NB())) and all(ra(u) < NN(4) and rb(u) < NN(4) for u in range(NU()))
assert all(NU() <= ky(a, b) or (ra(ky(a, b)) == a and rb(ky(a, b)) == b) or (ra(ky(a, b)) == b and rb(ky(a, b)) == a) or (ra(ky(a, b)) == cj(a) and rb(ky(a, b)) == cj(b)) or (ra(ky(a, b)) == cj(b) and rb(ky(a, b)) == cj(a)) for a in range(NN(4)) for b in range(NN(4)))
assert all(NU() <= kf(f, i, j) or (ps(f, i, j) < cnt(f, kf(f, i, j)) and bi(f, kf(f, i, j), ps(f, i, j)) == i and bj(f, kf(f, i, j), ps(f, i, j)) == j) for f in range(2) for i in range(sz(f, 4)) for j in range(sz(f, 2)))
assert all(bi(f, u, s) < sz(f, 4) and bj(f, u, s) < sz(f, 2) and kf(f, bi(f, u, s), bj(f, u, s)) == u and ps(f, bi(f, u, s), bj(f, u, s)) == s for f in range(2) for u in range(NU()) for s in range(cnt(f, u)))
assert all(ky(a, b) < NU() or (NN(2) <= a and all((DF(v, a) == 0 or (ns(v) == 0 and 0 < b)) and (La(v, a) == 0 or ns(v) < b) for v in range(nv()))) for a in range(NN(4)) for b in range(NN(2)))
def NX() -> Nat: ...
def xb(p: Nat, x: Nat, o: Nat) -> Real: ...
def NO() -> Nat: ...
@table(NX(), NO())
def xd(x: Nat, o: Nat) -> Real:
    return sum(xb(p, x, o) * 256 ** p for p in range(7))
def orb(i: Nat, j: Nat) -> Nat: ...
def mr(x: Nat, q: Nat) -> Real: ...  # multipliers of the spheres' equations
def NQ() -> Nat: ...
def qv(q: Nat) -> Nat: ...
def qc(q: Nat) -> Nat: ...
def qb(q: Nat) -> Nat: ...
assert all(psd(NB(), lambda i, j: xd(x, orb(i, j))) for x in range(NX()))
@table(NQ(), NN(4))
def RL(q: Nat, c: Nat) -> Real:
    return sum(dd(a, qc(q)) * rl(qv(q), b) if ml(a, b) == c else 0 for a in range(NN(2)) for b in range(NN(2)))
def MR(x: Nat, a: Nat, b: Nat) -> Real:
    return sum(mr(x, q) * RL(q, a) if qb(q) == b else 0 for q in range(NQ()))
@table(NX(), NU())
def PX(x: Nat, u: Nat) -> Real:
    return sum(xd(x, orb(bi(1, u, s), bj(1, u, s))) for s in range(cnt(1, u))) + sum(sg(bj(0, u, s)) * MR(x, bi(0, u, s), bj(0, u, s)) for s in range(cnt(0, u)))
# Taylor models on r = mid + rad t, |t| <= 1: entries 0..7 are coefficients, and entry 8 bounds the error. Interval NI is the tail.
def NI() -> Nat: ...
def ed(i: Nat) -> Real: ...
def nt(i: Nat) -> Nat: ...
def ik(i: Nat, k: Nat) -> Nat: ...
def al() -> Real: ...
def a1() -> Real: ...
def mid(i: Nat) -> Real:
    return (ed(i + 1) + ed(i)) / 2
def rad(i: Nat) -> Real:
    return (ed(i + 1) - ed(i)) / 2
assert ed(0) == 0 and 0 < al() and al() < a1() and 0 < ed(NI()) and all(1 <= 2 * (be(k) - a1() ** 2) * ed(NI()) ** 2 and al() ** 2 <= be(k) for k in range(NK()))
def fit(i: Nat, b: Real) -> Real:
    return max(abs(-2 * b * mid(i) * rad(i)), abs(-b * rad(i) ** 2))
assert all(0 < mid(i) and fit(i, al() ** 2) <= 4 and all(fit(i, be(k)) <= 4 and abs(ka(k) * rad(i)) <= 4 and 2 * (abs(ka(k)) * ed(i + 1)) <= nt(ik(i, k)) for k in range(NK())) for i in range(NI()))
def sc(x: Real, n: Nat) -> Real:
    return x if n < 8 else abs(x)
def pm(n: Nat, p: Nat, q: Nat, x: Real, y: Real) -> Real:
    return sc(x * y, n) if n == min(p + q, 8) else 0
def rem(x: Real, n: Nat) -> Real:
    return x ** n / factorial(n) * 2
def XT(x: Real, p: Nat, n: Nat) -> Real:
    return sum(sc(x ** q / factorial(q), n) * dd(n, min(p * q, 8)) for q in range(8)) + rem(abs(x), 8) * dd(n, 8)
def GT(i: Nat, b: Real, n: Nat) -> Real:
    @table(2, 9)
    def X(p: Nat, m: Nat) -> Real:
        return XT(-2 * b * mid(i) * rad(i), 1, m) if p == 0 else XT(-b * rad(i) ** 2, 2, m)
    return sc(exp(-b * mid(i) ** 2), n) * sum(pm(n, p, q, X(0, p), X(1, q)) for p in range(9) for q in range(9))
@table(NI(), NK(), 9)
def GK(i: Nat, k: Nat, n: Nat) -> Real:
    return GT(i, be(k), n)
def MT(i: Nat) -> Nat:
    return nt(i) + LO() + 1
def NM() -> Nat: ...
@table(NM(), MT(NM() - 1))
def th(i: Nat, m: Nat) -> Real:
    return 2 * pi * m / MT(i)
@table(NM(), MT(NM() - 1))
def sn(i: Nat, m: Nat) -> Real:
    return sin(th(i, m))
# JD(i, k, n, l) is the n-th derivative of the trapezoidal approximation to J_(l + n - LO - 8).
@table(NI(), NK(), 2 * LO() + 17)
def J0(i: Nat, k: Nat, l: Nat) -> Real:
    x = real(l) - LO() - 8
    y = ka(k) * mid(i)
    return sum(cos(x * th(ik(i, k), m) - y * sn(ik(i, k), m)) for m in range(MT(ik(i, k))))
def JD(i: Nat, k: Nat, n: Nat, l: Nat) -> Real:
    return J0(i, k, l) if n == 0 else JD(i, k, n - 1, l) - JD(i, k, n - 1, l + 2)
@table(NI(), NK(), 2 * LO() + 1, 9)
def JT(i: Nat, k: Nat, l: Nat, n: Nat) -> Real:
    return (ka(k) * rad(i) / 2) ** n / factorial(n) * JD(i, k, n, l + 8 - n) / MT(ik(i, k)) if n < 8 else 2 * rem(abs(ka(k)) * ed(i + 1), nt(ik(i, k))) + rem(abs(ka(k) * rad(i)), 8)
@table(NI() + 1, NK(), 2 * LO() + 1, 9)
def A0(i: Nat, k: Nat, l: Nat, n: Nat) -> Real:
    return sum(pm(n, p, q, JT(i, k, l, p), GK(i, k, q)) for p in range(9) for q in range(9)) if i < NI() else exp(-be(k) * ed(NI()) ** 2) * dd(n, 8)
def lin(x: Real, y: Real, n: Nat) -> Real:
    return x if n == 0 else y if n == 1 else 0
@table(NI(), 9)
def RT(i: Nat, n: Nat) -> Real:
    return lin(mid(i), rad(i), n)
def AR(i: Nat, k: Nat, l: Nat, n: Nat) -> Real:
    return sum(pm(n, p, q, RT(i, p), A0(i, k, l, q)) for p in range(9) for q in range(9)) if i < NI() else ed(NI()) * exp(-be(k) * ed(NI()) ** 2) * dd(n, 8)
@table(NI() + 1, NK(), 2 * LO() + 1, 9)
def A1(i: Nat, k: Nat, l: Nat, n: Nat) -> Real:
    return sc(ka(k), n) * A0(i, k, l - 1, n) + sc(-(2 * be(k)), n) * AR(i, k, l, n)
@table(NI() + 1, nv(), nv(), 9)
def T0(i: Nat, v: Nat, b: Nat, n: Nat) -> Real:
    return sum(sc(gc(v, b, k), n) * A0(i, k, li(v + 1, b), n) for k in range(NK()))
@table(NI() + 1, nv(), nv(), 9)
def T1(i: Nat, v: Nat, b: Nat, n: Nat) -> Real:
    return sum(sc(gc(v, b, k), n) * A1(i, k, li(v + 1, b), n) for k in range(NK()))
@table(NI() + 1, nv(), nv() - 1, nv(), 9)
def T2(i: Nat, v: Nat, u: Nat, w: Nat, n: Nat) -> Real:
    return sum(pm(n, p, q, T0(i, v, u + 1, p), T1(i, w, 0, q)) for p in range(9) for q in range(9))
@table(NI() + 1, nv(), NN(2), 9)
def TE(i: Nat, v: Nat, b: Nat, n: Nat) -> Real:
    return (T1(i, v, b, n) if b < ns(v) + 1 else 0) + sum(sc(sg(w + 1) * Jp(u, w, b), n) * T2(i, v, u, w, n) for u in range(ns(v)) for w in range(nv()))
def TP(i: Nat, a: Nat, b: Nat, n: Nat) -> Real:
    return (sum(sc(-CK(k, a, cj(b)), n) * A0(i, k, li(cj(b), a), n) for k in range(NK())) if a < NN(2) else 0) + sum(sc(DF(v, a) / 40, n) * TE(i, v, b, n) + sc(La(v, a), n) * (T0(i, v, b, n) if b < ns(v) + 1 else 0) for v in range(nv()))
@table(NI(), 9)
def ET(i: Nat, n: Nat) -> Real:
    c = -(2 / sqrt(pi) * (al() * rad(i)))
    return sc(1 - erf(al() * mid(i)), n) * dd(n, 0) + sum(sc(sc(c, q) * GT(i, al() ** 2, q) / (real(q) + 1), n) * dd(n, min(q + 1, 8)) for q in range(8)) + sc(c, 8) * GT(i, al() ** 2, 8) * dd(n, 8)
def IT(i: Nat, n: Nat) -> Real:
    return lin(1 / ed(1), 0, n) if i == 0 else (-rad(i) / mid(i)) ** n / mid(i) if n < 8 else 0
def WT(i: Nat, n: Nat) -> Real:
    return sum(pm(n, p, q, ET(i, p), IT(i, q)) for p in range(9) for q in range(9)) if i < NI() else lin(2 / sqrt(pi) * ((a1() - al()) * exp(-a1() ** 2 * ed(NI()) ** 2)), 0, n)
# Bernstein polynomials of degree 5, which weight the Gram matrices nx(i, m).
@table(6, 6, 9)
def BT(j: Nat, s: Nat, n: Nat) -> Real:
    return lin(1, 0, n) if s == 0 else sum(pm(n, p, q, BT(j, s - 1, p), lin(1, 1 if s <= j else -1, q)) for p in range(9) for q in range(9))
def bz(i: Nat, m: Nat, j: Nat) -> Real: ...
def nx(i: Nat, m: Nat) -> Nat: ...
@table(NI() + 1, 6, 9)
def HT(i: Nat, m: Nat, n: Nat) -> Real:
    return sum(sc(abs(bz(i, m, j)), n) * BT(j, 5, n) for j in range(6))
def RS(i: Nat, u: Nat, n: Nat) -> Real:
    return (WT(i, n) if u == 0 else 0) + sum(sc(sg(bj(0, u, s)), n) * TP(i, bi(0, u, s), bj(0, u, s), n) for s in range(cnt(0, u))) + sum(sc(-PX(nx(i, m), u), n) * HT(i, m, n) for m in range(6))
assert all(all(nx(i, m) < NX() for m in range(6)) and sum(abs(RS(i, u, n)) for u in range(NU()) for n in range(9)) <= 2 * RS(i, 0, 0) for i in range(NI() + 1))
assert all(qv(q) < nv() and all(RL(q, a) == 0 or (sp(a) == sp(qc(q)) and ky(a, qb(q)) < NU()) for a in range(NN(4))) for q in range(NQ()))
assert all(kf(1, i, j) < NU() for i in range(NB()) for j in range(NB()))
# ---------------------------------------------------------------- Upper bound
# The lattice vector with coordinates (p - L, q - L), and its length.
hgt = 0.95225 * sqrt(3)
def lx(L: Nat, p: Nat, q: Nat) -> Real:
    return 1.9045 * (real(p) - L + (real(q) - L) / 2)
def ly(L: Nat, q: Nat) -> Real:
    return hgt * (real(q) - L)
def lr(L: Nat, p: Nat, q: Nat) -> Real:
    return sqrt(lx(L, p, q) ** 2 + ly(L, q) ** 2)
# An upper bound on the Madelung energy.
EM = (0.4 * (0.00005 - 1) + sum(0 if p == 100 and q == 100 else sqrt(pi) / 2 * ((1 - erf(0.4 * lr(100, p, q))) / lr(100, p, q)) for p in range(201) for q in range(201)) + (0.000001 - 1 / (1.9045 * hgt) * pi) / 0.4) / sqrt(pi)
# The displacements are white noise convolved with UA. UB is an approximate inverse, and UC the covariance.
def UA(p: Nat, q: Nat, a: Nat, b: Nat) -> Real: ...
def UB(p: Nat, q: Nat, a: Nat, b: Nat) -> Real: ...
@table(61, 61, 2, 2)
def UC(P: Nat, Q: Nat, a: Nat, b: Nat) -> Real:
    return sum(sum(UA(p, q, a, c) * UA(P - p, Q - q, c, b) for c in range(2)) if p <= P and P < p + 31 and q <= Q and Q < q + 31 else 0 for p in range(31) for q in range(31))
def UD(P: Nat, Q: Nat, a: Nat, b: Nat) -> Real:
    return sum(sum(UA(p, q, a, c) * UB(P - p, Q - q, c, b) for c in range(2)) if p <= P and P < p + 151 and q <= Q and Q < q + 151 else 0 for p in range(31) for q in range(31))
def UE(P: Nat, Q: Nat, a: Nat, b: Nat) -> Real:
    return (real(1) if P == 90 and Q == 90 and a == b else 0) - UD(P, Q, a, b)
assert all(UA(30 - p, 30 - q, b, a) == UA(p, q, a, b) for p in range(31) for q in range(31) for a in range(2) for b in range(2))
assert show(sum(abs(UE(p, q, a, b)) for p in range(181) for q in range(181) for a in range(2) for b in range(2))) <= 0.000008
UK = sum(UB(p, q, a, b) ** 2 for p in range(151) for q in range(151) for a in range(2) for b in range(2))
# The covariance of (x, y).u_i and (X, Y).u_j, for i - j = (p - 301, q - 300).
def CF(p: Nat, q: Nat, x: Real, y: Real, X: Real, Y: Real) -> Real:
    return x * X * UC(p - 271, q - 270, 0, 0) + x * Y * UC(p - 271, q - 270, 0, 1) + y * X * UC(p - 271, q - 270, 1, 0) + y * Y * UC(p - 271, q - 270, 1, 1) if 271 <= p and p <= 331 and 270 <= q and q <= 330 else 0
def C0(x: Real, y: Real, X: Real, Y: Real) -> Real:
    return CF(301, 300, x, y, X, Y)
def SG(p: Nat, q: Nat, x: Real, y: Real, X: Real, Y: Real) -> Real:
    return 2 * C0(x, y, X, Y) - CF(p + 1, q, x, y, X, Y) - CF(p + 1, q, X, Y, x, y)
# Ten tests v.(u_i - tw u_(i + (tn - 1, 0))) <= tc. An electron that fails one is put back near its site.
@table(10)
def vx(k: Nat) -> Real:
    return 1 if k == 0 or k == 8 else -1 if k == 3 or k == 9 else 1 / 2 if k == 1 or k == 5 else -(1 / 2) if k == 2 or k == 4 else 0
@table(10)
def vy(k: Nat) -> Real:
    return 1 if k == 6 else -1 if k == 7 else hgt / 1.9045 if k == 1 or k == 2 else -(hgt / 1.9045) if k == 4 or k == 5 else 0
def tw(k: Nat) -> Real:
    return real(0) if k < 8 else 1
def tn(k: Nat) -> Nat:
    return 0 if k == 9 else 2
def tc(k: Nat) -> Real:
    return 1.7 if k < 6 else 1.649 if k < 8 else 1.904
@table(10)
def tvar(k: Nat) -> Real:
    return (1 + tw(k) ** 2) * C0(vx(k), vy(k), vx(k), vy(k)) - 2 * tw(k) * CF(300 + tn(k), 300, vx(k), vy(k), vx(k), vy(k))
assert all(0 < tvar(k) for k in range(10))
def mills(c: Real, v: Real) -> Real:
    return exp(-c ** 2 / (2 * v)) / sqrt(2 * pi * v) * (v / c) if 0 < c else 1
def TL(p: Nat, q: Nat, k: Nat, m: Nat, a: Real, b: Real) -> Real:
    return exp(((a ** 2 + b ** 2) * C0(vx(m), vy(m), vx(m), vy(m)) + 2 * a * b * CF(p + 1, q, vx(m), vy(m), vx(m), vy(m))) / 2) * mills(tc(k) - 0.07 - (a * (C0(vx(k), vy(k), vx(m), vy(m)) - tw(k) * CF(300 + tn(k), 300, vx(k), vy(k), vx(m), vy(m))) + b * (CF(p + 1, q, vx(k), vy(k), vx(m), vy(m)) - tw(k) * CF(p + tn(k), q, vx(k), vy(k), vx(m), vy(m)))), tvar(k))
def pen(p: Nat, q: Nat) -> Real:
    return sum(0.05 * TL(p, q, k, m, 0, 0) + 0.081 * TL(p, q, k, m, 1.5, -1.5) + 0.153 * TL(p, q, k, m, 0, 3) + 0.00016 * TL(p, q, k, m, 0, 8) for k in range(10) for m in range(6))
pen0 = pen(0, 0)
# The mean of exp(-t |R + D|^2), for R = (x, y) and a Gaussian D of covariance [[a, b], [b, c]].
def gdet(a: Real, b: Real, c: Real, t: Real) -> Real:
    return (1 + 2 * t * a) * (1 + 2 * t * c) - (2 * t * b) ** 2
def gnum(x: Real, y: Real, a: Real, b: Real, c: Real, t: Real) -> Real:
    return t * (x ** 2 + y ** 2 + 2 * t * (c * x ** 2 - 2 * b * x * y + a * y ** 2))
def JJ(x: Real, y: Real, a: Real, b: Real, c: Real, t: Real) -> Real:
    return exp(t * (x ** 2 + y ** 2)) * (exp(-gnum(x, y, a, b, c, t) / gdet(a, b, c, t)) / sqrt(gdet(a, b, c, t))) - 1 + t * (a + c)
def gx(x: Real, y: Real, a: Real, b: Real, c: Real, t: Real) -> Real:
    return 0.999 * gnum(x, y, a, b, c, t) / gdet(a, b, c, t)
def qok(x: Real, y: Real, a: Real, b: Real, c: Real, t: Real) -> Real:
    return min(min(min(a, a * c - b ** 2), min(gx(x, y, a, b, c, t), t * (x ** 2 + y ** 2) - 2)), min(c * x ** 2 - 2 * b * x * y + a * y ** 2 - 2 * gx(x, y, a, b, c, t) * (a * c - b ** 2), gnum(x, y, a, b, c, t) - gx(x, y, a, b, c, t) * gdet(a, b, c, t)))
def prim(r: Real, A: Real, B: Real, s: Real) -> Real:
    return (A + B / (2 * r ** 2)) * sqrt(pi) / (2 * r) * erf(r * s) - B / (2 * r ** 2) * (s * exp(-s ** 2 * r ** 2))
def chord(r: Real, a: Real, b: Real, p: Real, q: Real) -> Real:
    return (b - a) * (exp(-a ** 2 * r ** 2) * q) if 7.0123456 < a * r else prim(r, (b ** 2 * p - a ** 2 * q) / (b ** 2 - a ** 2), (q - p) / (b ** 2 - a ** 2), b) - prim(r, (b ** 2 * p - a ** 2 * q) / (b ** 2 - a ** 2), (q - p) / (b ** 2 - a ** 2), a)
def QW(x: Real, y: Real, a: Real, b: Real, c: Real, M: Nat, h: Real) -> Real:
    return 2 / sqrt(pi) * (sum(chord(sqrt(x ** 2 + y ** 2), m * h, m * h + h, JJ(x, y, a, b, c, (m * h) ** 2), JJ(x, y, a, b, c, (m * h + h) ** 2)) for m in range(M)) + (exp(-gx(x, y, a, b, c, (M * h) ** 2)) / (2 * sqrt(a * c - b ** 2)) + (a + c) * (((M * h) ** 2) ** 2 * exp(-(M * h) ** 2 * (x ** 2 + y ** 2)))) / (M * h)) - (a + c) / (2 * sqrt(x ** 2 + y ** 2) ** 3)
def QM(p: Nat, q: Nat) -> Nat:
    d = max((p - 300) + (300 - p), (q - 300) + (300 - q))
    return 12 + 3000 // d + 100000 // (d * d)
def QH(p: Nat, q: Nat) -> Real:
    return (30 if lr(300, p, q) < 4 else 8 / lr(300, p, q) if lr(300, p, q) < 20 else 5.5 / lr(300, p, q) if lr(300, p, q) < 100 else 6 / lr(300, p, q)) / QM(p, q)
assert all((p == 300 and q == 300) or (0 < QM(p, q) and 0 < QH(p, q) and 0 < qok(lx(300, p, q), ly(300, q), SG(p, q, 1, 0, 1, 0), SG(p, q, 1, 0, 0, 1), SG(p, q, 0, 1, 0, 1), (QM(p, q) * QH(p, q)) ** 2)) for p in range(601) for q in range(601))
def near(p: Nat, q: Nat) -> Real:
    return 0 if p == 300 and q == 300 else 1 / 2 * QW(lx(300, p, q), ly(300, q), SG(p, q, 1, 0, 1, 0), SG(p, q, 1, 0, 0, 1), SG(p, q, 0, 1, 0, 1), QM(p, q), QH(p, q)) + 1 / lr(300, p, q) ** 3 * (pen(p, q) if 270 <= q and q <= 330 else pen0)
def far(p: Nat, q: Nat) -> Real:
    return 1 / 2 * (1.524 * (max(SG(p, q, 1, 0, 1, 0), SG(p, q, 0, 1, 0, 1)) + abs(SG(p, q, 1, 0, 0, 1))) - 0.487 * (SG(p, q, 1, 0, 1, 0) + SG(p, q, 0, 1, 0, 1))) + pen(p, q)
EP = show(sum(near(p, q) for p in range(601) for q in range(601))) + abs(far(0, 0)) * (sum(0 if 1700 <= p and p <= 2300 and 1700 <= q and q <= 2300 else 1 / lr(2000, p, q) ** 3 for p in range(4001) for q in range(4001)) + 1.785 / 2000)
EB = show(sum((3.5 + 6.33 * (1 + tw(k) ** 2)) * TL(300, 300, k, 0, 0, 0) for k in range(10)))
EU = show(EM) + show(1.00002 / 320 * UK) + EP + EB
# ---------------------------------------------------------------- The two bounds, in units of hartree / 40
assert 40 * -0.02498761 < show(e2 / 2 - (al() + dens * pi / al()) / sqrt(pi))
assert show(EU) < 40 * -0.024287612
```

The certificate's arrays, by value or by size: xb: 7 × 1385 × 2906; NO = 2906; nv = 8; NN = [1, 9, 45, 165, 495, 1287, 3003]; ex: 3003 × 8; ml: 3003 × 3003; cj: 3003; dn: 165 × 8; sp: 3003; cv = [0, 2, 1, 4, 3, 6, 5, 7]; hd = [0, 0, 0, 0, 0, 7, 7, 7]; ns = [0, 0, 0, 0, 0, 5, 5, 5]; LO = 9; NK = 72; NU = 1279; NB = 149; pa: 149; pb: 149; ky: 495 × 495; ra: 1279; rb: 1279; cnt: 2 × 1279; bi: 2 × 1279 × 40; bj: 2 × 1279 × 40; ps: 2 × 495 × 149; NX = 1385; orb: 149 × 149; NI = 1380; nt: 212; ik: 1380 × 72; nx: 1381 × 6; qv: 306; qc: 306; qb: 306; NQ = 306; NM = 212; g0 = [1.0, 0.0, 0.0, 0.0, 0.0, 0.0, 0.0, 1.0]; ka: 72; be: 72; gc: 8 × 8 × 72; LK: 72 × 45 × 45; cm: 45; GF: 165; l1: 8 × 165; l2: 8 × 165; L1: 165 × 165; mo: 8 × 495; e1 = 11.779455002001137; mr: 1385 × 306; ed: 1381; al = 0.08246211251235322; a1 = 0.08740983926309441; bz: 1381 × 6 × 6; UA: 31 × 31 × 2 × 2; UB: 151 × 151 × 2 × 2.

The calls to `show` printed:

```text
[2.783325279104462362195206e-6 +/- 2.20e-31]
[6.131577070814242524932070e-6 +/- 5.00e-31]
[0.06273032775586288131405315 +/- 1.19e-12]
[0.0001587439568013974875419693 +/- 4.18e-29]
[0.07152361247564603594487043 +/- 1.91e-27]
[-1.106162846883157506864931 +/- 5.90e-27]
[-0.9995043693630703400560013 +/- 7.41e-27]
[-0.9715045067195009466013098 +/- 1.19e-12]
```

## Proof

Comments that start with `-->` or `/->` are Lean's own output: what is new in the first goal and its hypotheses before the next tactic, apart from very long entries. In them, … is a subterm that hasn't changed since that goal or hypothesis was last shown.

```lean
/-- The facts used by the lower bound. -/
class LF : Prop where
  f0 : (((0 : ℕ) < (Numerics.«nv»)) ∧ (((Numerics.«nv») < (Numerics.«NN» (1 : ℕ))) ∧ (((Numerics.«sp» (0 : ℕ)) = (20 : ℕ)) ∧ (((Numerics.«cj» (0 : ℕ)) = (0 : ℕ)) ∧ (∀ «d» : ℕ, «d» < (7 : ℕ) → (∀ «e» : ℕ, «e» < «d» → ((Numerics.«NN» … (the rest restates the numerics in Lean)
/-- The facts used by the upper bound. -/
class UF : Prop where
  f0 : (∀ «p» : ℕ, «p» < (31 : ℕ) → (∀ «q» : ℕ, «q» < (31 : ℕ) → (∀ «a» : ℕ, «a» < (2 : ℕ) → (∀ «b» : ℕ, «b» < (2 : ℕ) → ((Numerics.«UA» ((30 : ℕ) - «p») ((30 : ℕ) - «q») «b» «a») = (Numerics.«UA» «p» «q» «a» «b»))))))
  f1 : (((∑ «p» … (the rest restates the numerics in Lean)

/-! ## Units, the background, and the kinetic inequality -/
noncomputable section
namespace W
open MeasureTheory Real Set Filter Topology

lemma haar_map {E F : Type*} [NormedAddCommGroup E] [NormedSpace ℝ E] [FiniteDimensional ℝ E] [MeasureSpace E] [BorelSpace E] [(volume : Measure E).IsAddHaarMeasure]
    [NormedAddCommGroup F] [NormedSpace ℝ F] [FiniteDimensional ℝ F] [MeasureSpace F] [BorelSpace F] [(volume : Measure F).IsAddHaarMeasure] (e : E ≃L[ℝ] F) :
    ∃ c : ℝ, 0 < c ∧ (∀ f : F → ℝ, ∫ x, f (e x) = c * ∫ y, f y) ∧ ∀ f : F → ℝ, Integrable f → Integrable fun x => f (e x) := by
  have h := Measure.isAddLeftInvariant_eq_smul (volume.map e) volume
  --> h : Measure.map (⇑e) volume = (Measure.map (⇑e) volume).addHaarScalarFactor volume • volume
  have m : MeasurableEmbedding e := e.toHomeomorph.measurableEmbedding
  refine ⟨_, NNReal.coe_pos.2 (Measure.addHaarScalarFactor_pos_of_isAddHaarMeasure (volume.map e) volume), fun f => ?_, fun f hf => ?_⟩
  --> f : F → ℝ
  --> ⊢ ∫ (x : E), f (e x) = ↑((Measure.map (⇑e) volume).addHaarScalarFactor volume) * ∫ (y : F), f y
  · rw [← m.integral_map]
    --> ⊢ ∫ (y : F), f y ∂Measure.map (⇑e) volume = …
    conv_lhs => rw [h]
    --> ⊢ ∫ (y : F), f y ∂… volume • volume = ↑((Measure.map (⇑e) volume).addHaarScalarFactor volume) * ∫ (y : F), f y
    rw [integral_smul_nnreal_measure]; /-> ⊢ … • ∫ (x : F), f x = … -/ rfl
  --> f : F → ℝ;  hf : Integrable f volume
  · apply m.integrable_map_iff.1
    --> ⊢ Integrable f (Measure.map (⇑e) volume)
    rw [h]; /-> ⊢ Integrable f ((Measure.map (⇑e) volume).addHaarScalarFactor volume • volume) -/ exact hf.smul_measure_nnreal

def hh : ℝ := 0.95225 * √3
lemma hh_sq : hh ^ 2 = 0.95225 ^ 2 * 3 := by simp [hh, mul_pow]
lemma hh_pos : 0 < hh := by unfold hh; positivity
lemma hh_gt : 1.649 < hh := by nlinarith [hh_sq, hh_pos]
def pt (p q : ℝ) : ℂ := ⟨1.9045 * (p + q / 2), hh * q⟩
def co (z : ℂ) : Fin 2 → ℝ := ![z.re / 1.9045 - z.im / hh / 2, z.im / hh]
lemma co_pt (p q) : co (pt p q) = ![p, q] := by
  have := hh_pos
  --> this : 0 < hh
  ext i; fin_cases i <;> simp [co, pt] <;> field_simp; /-> ⊢ p * 2 + q - q = p * 2 -/ ring
def coL : ℂ ≃L[ℝ] (Fin 2 → ℝ) := LinearEquiv.toContinuousLinearEquiv
  { toFun := co, invFun := fun t => pt (t 0) (t 1)
    map_add' := fun x y => by ext i; /-> i : Fin 2  ⊢ co (x + y) i = (co x + co y) i -/ fin_cases i <;> simp [co] <;> ring
    map_smul' := fun x y => by ext i; /-> i : Fin 2  ⊢ co (x • y) i = ((RingHom.id ℝ) x • co y) i -/ fin_cases i <;> simp [co] <;> ring
    left_inv := fun z => by have := hh_pos; /-> this : 0 < hh  ⊢ (fun t => pt (t 0) (t 1)) (co z) = z -/ apply Complex.ext <;> simp [co, pt] <;> field_simp
    right_inv := fun t => by simp only [co_pt]; ext i; fin_cases i <;> rfl }
def Om (n : ℕ) : Set ℂ := coL ⁻¹' Icc 0 (fun _ => n)
lemma Om_m (n) : MeasurableSet (Om n) := measurableSet_Icc.preimage coL.continuous.measurable
def rho : ℝ := 1 / (1.9045 * hh)
lemma rho_pos : 0 < rho := by have := hh_pos; unfold rho; positivity
def nu (n : ℕ) : Measure ℂ := ENNReal.ofReal rho • volume.restrict (Om n)
instance (n) : IsFiniteMeasure (nu n) := ⟨by
  --> ⊢ (nu n) univ < ⊤
  simpa [nu] using ENNReal.mul_lt_top ENNReal.ofReal_lt_top (IsCompact.measure_lt_top (μ := volume) (K := Om n) (coL.toHomeomorph.isCompact_preimage.2 isCompact_Icc))⟩
lemma int_nu' (n) (f : ℂ → ℝ) : ∫ y, f y ∂nu n = rho * ∫ y in Om n, f y := by simp [nu, rho_pos.le]
lemma int_nu (n) (f : ℂ → ℝ) : ∫ y, f y ∂nu n = ∫ t in Icc (0 : Fin 2 → ℝ) (fun _ => n), f (coL.symm t) := by
  let M : Matrix (Fin 2) (Fin 2) ℝ := !![1.9045, 1.9045 / 2; 0, hh]
  have := hh_pos
  --> this : 0 < hh
  have d : M.det = 1.9045 * hh := by simp [M]
  have e : ⇑coL.symm = Complex.measurableEquivPi.symm ∘ Matrix.toLin' M := by
    ext t; change pt _ _ = _; apply Complex.ext <;> simp [M, pt, Matrix.vecHead, Matrix.vecTail]; /-> t : Fin 2 → ℝ  ⊢ 1.9045 * (t 0 + t 1 / 2) = 1.9045 * t 0 + 1.9045 / 2 * t 1 -/ ring
  have h : MeasurePreserving coL.symm volume (ENNReal.ofReal rho • volume) := ⟨coL.symm.continuous.measurable, by
    --> ⊢ Measure.map (⇑coL.symm) volume = ENNReal.ofReal rho • volume
    rw [e, ← Measure.map_map (by fun_prop) (LinearMap.continuous_on_pi _).measurable, map_matrix_volume_pi_eq_smul_volume_pi (by rw [d]; positivity), Measure.map_smul, Complex.volume_preserving_equiv_pi.symm.map_eq, d, abs_of_pos (by positivity), rho, one_div]⟩
  rw [nu, ← Measure.restrict_smul, ← h.setIntegral_preimage_emb coL.symm.toHomeomorph.measurableEmbedding]
  --> ⊢ ∫ (x : Fin 2 → ℝ) in ⇑coL.symm ⁻¹' Om n, f (coL.symm x) = …
  simp [Om]
@[simp] lemma nu_univ (n) : (nu n).real univ = n ^ 2 := by
  simpa [Measure.real, volume_Icc_pi] using int_nu n (fun _ => 1)

def ga (t : ℝ) (z : ℂ) : ℝ := exp (-t * ‖z‖ ^ 2)
@[fun_prop] lemma ga_c : Continuous fun p : ℝ × ℂ => ga p.1 p.2 := by unfold ga; /-> ⊢ Continuous fun p => rexp (-p.1 * ‖p.2‖ ^ 2) -/ fun_prop
lemma ga_pos (t z) : 0 < ga t z := exp_pos _
lemma ga_le {t} (h : 0 ≤ t) (z) : ga t z ≤ 1 := by simp [ga]; positivity
@[simp] lemma ga_abs (t z) : |ga t z| = ga t z := abs_of_pos (ga_pos _ _)
@[simp] lemma ga_zero (t) : ga t 0 = 1 := by simp [ga]
lemma int_ga {t} (h : 0 < t) : ∫ z, ga t z = π / t := by
  unfold ga; rw [GaussianFourier.integral_rexp_neg_mul_sq_norm h]; simp
lemma ga_i {t} (h : 0 < t) : Integrable (ga t) := .of_integral_ne_zero (by rw [int_ga h]; positivity)
lemma bdd_i {α : Type*} [MeasurableSpace α] {μ : Measure α} [IsFiniteMeasure μ] {f : α → ℝ} (C) (h : ∀ x, |f x| ≤ C) (m : Measurable f) : Integrable f μ :=
  .of_bound m.aestronglyMeasurable C (.of_forall h)
lemma ga_nu {t} (h : 0 ≤ t) (n x) : Integrable (fun y => ga t (x - y)) (nu n) := bdd_i 1 (by simp [ga_le h]) (by unfold ga; /-> ⊢ Measurable fun y => rexp (-t * ‖x - y‖ ^ 2) -/ fun_prop)
def Bg (n : ℕ) (t : ℝ) (x : ℂ) : ℝ := ∫ y, ga t (x - y) ∂nu n
def out (n : ℕ) (z : ℂ) : ℝ := (Om n)ᶜ.indicator 1 z
@[fun_prop] lemma out_m (n) : Measurable (out n) := measurable_const.indicator (Om_m n).compl
lemma out_b (n z) : 0 ≤ out n z ∧ out n z ≤ 1 := by by_cases h : z ∈ Om n <;> simp [out, h]
lemma out_i {f : ℂ → ℝ} (h : Integrable f) (n) {g : ℂ → ℂ} (m : Measurable g) : Integrable fun u => out n (g u) * f u :=
  h.bdd_mul (c := 1) ((out_m n).comp m).aestronglyMeasurable (.of_forall fun u => by simp [abs_of_nonneg, out_b])
def df (n : ℕ) (t : ℝ) (x : ℂ) : ℝ := ∫ u, out n (x - u) * ga t u
lemma df_nn (n t x) : 0 ≤ df n t x := integral_nonneg fun _ => mul_nonneg (out_b _ _).1 (ga_pos _ _).le
lemma df_b {t} (h : 0 < t) (n x) : df n t x ≤ π / t := by
  rw [← int_ga h]; /-> ⊢ df n t x ≤ ∫ (z : ℂ), ga t z -/ exact integral_mono (out_i (ga_i h) _ (by fun_prop)) (ga_i h) fun u => mul_le_of_le_one_left (ga_pos _ _).le (out_b _ _).2
lemma conv_nu {f : ℂ → ℝ} (h : Integrable f) (n x) : ∫ y, f (x - y) ∂nu n = rho * ((∫ u, f u) - ∫ u, out n (x - u) * f u) := by
  rw [int_nu', ← integral_sub h (out_i h _ (by fun_prop)), ← integral_indicator (Om_m n), ← integral_sub_left_eq_self _ _ x]
  --> ⊢ rho * ∫ (x_1 : ℂ), (Om n).indicator (fun y => f (x - y)) (x - x_1) ∂volume = rho * ∫ (a : ℂ), f a - out n (x - a) * f a
  congr 2; ext u; /-> u : ℂ  ⊢ (Om n).indicator (fun y => f (x - y)) (x - u) = f u - out n (x - u) * f u -/ by_cases h : x - u ∈ Om n <;> simp [out, h]
lemma Bg_eq {t} (h : 0 < t) (n x) : Bg n t x = rho * (π / t - df n t x) := by rw [Bg, conv_nu (ga_i h), int_ga h, df]
lemma conv_le {f : ℂ → ℝ} {t C} (h : 0 < t) (c : Continuous f) (b : ∀ u, |f u| ≤ C * ga t u) (n x) : |∫ y, f (x - y) ∂nu n - rho * ∫ u, f u| ≤ rho * (C * df n t x) := by
  rw [conv_nu (((ga_i h).const_mul C).mono' c.aestronglyMeasurable (.of_forall b)), mul_sub, sub_sub_cancel_left, abs_neg, abs_mul, abs_of_pos rho_pos, df, ← integral_const_mul C]
  --> ⊢ rho * |∫ (u : ℂ), out n (x - u) * f u| ≤ rho * ∫ (a : ℂ), C * (out n (x - a) * ga t a)
  refine mul_le_mul_of_nonneg_left (norm_integral_le_of_norm_le (G := ℝ) ((out_i (ga_i h) _ (by fun_prop)).const_mul _) (.of_forall fun u => ?_)) rho_pos.le
  --> u : ℂ  ⊢ ‖out n (x - u) * f u‖ ≤ C * (out n (x - u) * ga t u)
  have := (out_b n (x - u)).1
  --> this : 0 ≤ out n (x - u)
  simp [abs_of_nonneg this]; /-> ⊢ out n (x - u) * |f u| ≤ C * (out n (x - u) * ga t u) -/ nlinarith [b u]
lemma Bg_nn (n t x) : 0 ≤ Bg n t x := integral_nonneg fun _ => (ga_pos _ _).le
@[fun_prop] lemma Bg_m (n) : Measurable fun p : ℝ × ℂ => Bg n p.1 p.2 :=
  (StronglyMeasurable.integral_prod_right' (f := fun q : (ℝ × ℂ) × ℂ => ga q.1.1 (q.1.2 - q.2)) (Continuous.stronglyMeasurable (by fun_prop))).measurable
lemma df_i {t} (h : 0 < t) (n) : Integrable (df n t) (nu n) := bdd_i (π / t) (by simp [abs_of_nonneg, df_nn, df_b h])
  (StronglyMeasurable.integral_prod_right' (f := fun q : ℂ × ℂ => out n (q.1 - q.2) * ga t q.2) (Measurable.stronglyMeasurable (by unfold ga; fun_prop))).measurable
lemma int_Bg {t} (h : 0 < t) (n) : ∫ y, Bg n t y ∂nu n = rho * (n ^ 2 * (π / t) - ∫ y, df n t y ∂nu n) := by
  simp_rw [Bg_eq h]; rw [integral_const_mul, integral_sub (by simp) (df_i h n)]; /-> ⊢ rho * (∫ (a : ℂ), π / t ∂nu n - ∫ (a : ℂ), df n t a ∂nu n) = … -/ simp

lemma df_le {t t'} (h : 0 < t) (h' : t ≤ t') (n x) : df n t' x ≤ 2 * t / t' * df n t x := by
  obtain ⟨c, c1, rfl⟩ : ∃ c : ℝ, 1 ≤ c ∧ t' = c ^ 2 * t := ⟨√(t' / t), by simpa [one_le_div h], by have := h.trans_le h'; rw [sq_sqrt (by positivity)]; /-> this : 0 < t'  ⊢ t' = t' / t * t -/ field_simp⟩
  --> ⊢ df n (c ^ 2 * t) x ≤ 2 * t / (c ^ 2 * t) * df n t x
  have e (d : ℝ) (hd : d ^ 2 = c ^ 2) : ∫ u, out n (x - d • u) * ga (c ^ 2 * t) u = (c ^ 2)⁻¹ * df n t x := by
    have := Measure.integral_comp_smul volume (fun u => out n (x - u) * ga t u) d
    --> this : ∫ (x_1 : ℂ), out n (x - d • x_1) * ga t (d • x_1) = |(d ^ Module.finrank ℝ ℂ)⁻¹| • ∫ (x_1 : ℂ), out n (x - x_1) * ga t x_1
    simpa [hd, df, ga, mul_pow, mul_assoc, mul_left_comm] using this
  have i (d : ℝ) : Integrable fun u => out n (x - d • u) * ga (c ^ 2 * t) u := out_i (ga_i (by positivity)) _ (by fun_prop)
  calc _ ≤ ∫ u, out n (x - c • u) * ga (c ^ 2 * t) u + out n (x - (-c) • u) * ga (c ^ 2 * t) u := by
        refine integral_mono (by simpa using i 1) ((i _).add (i _)) fun u => ?_
        --> u : ℂ  ⊢ out n (x - u) * ga (c ^ 2 * t) u ≤ …
        simp only [← add_mul]
        --> ⊢ out n (x - u) * ga (c ^ 2 * t) u ≤ (out n (x - c • u) + out n (x - -c • u)) * ga (c ^ 2 * t) u
        refine mul_le_mul_of_nonneg_right ?_ (ga_pos _ _).le
        --> ⊢ out n (x - u) ≤ out n (x - c • u) + out n (x - -c • u)
        have k (a : x - c • u ∈ Om n) (b : x - (-c) • u ∈ Om n) : x - u ∈ Om n := by
          have cv : Convex ℝ (Om n) := (convex_Icc _ _).linear_preimage coL.toLinearMap
          convert cv a b (a := (c + 1) / (2 * c)) (b := (c - 1) / (2 * c)) (by positivity) (by bound) (by field_simp; ring) using 1
          --> ⊢ x - u = ((c + 1) / (2 * c)) • (x - c • u) + ((c - 1) / (2 * c)) • (x - -c • u)
          match_scalars <;> field_simp <;> ring
        simp only [out, indicator, mem_compl_iff]; /-> ⊢ (if x - u ∈ (Om n)ᶜ then 1 (x - u) else 0) ≤ (if x - c • u ∈ (Om n)ᶜ then 1 (x - c • u) else 0) + if x - -c • u ∈ (Om n)ᶜ then 1 (x - -c • u) else 0 -/ split_ifs <;> first | (norm_num; done) | tauto
    _ = _ := by rw [integral_add (i _) (i _), e _ rfl, e _ (by simp)]; field_simp; /-> ⊢ df n t x * (1 + 1) = df n t x * 2 -/ ring

def Deep (n : ℕ) (m : ℝ) (x : ℂ) := ∀ k, m ≤ coL x k ∧ coL x k ≤ n - m
lemma co_le (u k) : |coL u k| ≤ ‖u‖ := by
  have a := abs_le.1 (Complex.abs_re_le_norm u)
  --> a : -‖u‖ ≤ u.re ∧ u.re ≤ ‖u‖
  have b : |u.im / hh| ≤ ‖u‖ / 1.649 := by rw [abs_div, abs_of_pos hh_pos]; gcongr; /-> ⊢ |u.im| ≤ ‖u‖ -/ exacts [Complex.abs_im_le_norm u, hh_gt.le]
  change |co u k| ≤ _
  --> ⊢ |co u k| ≤ ‖u‖
  rw [abs_le] at *; /-> b : -(‖u‖ / 1.649) ≤ u.im / hh ∧ u.im / hh ≤ ‖u‖ / 1.649  ⊢ -‖u‖ ≤ co u k ∧ co u k ≤ ‖u‖ -/ fin_cases k <;> simp [co, -neg_le_sub_iff_le_add] <;> constructor <;> norm_num at * <;> linarith
lemma df_deep {t ε} (h : 0 < t) (e : 0 < ε) : ∃ m : ℝ, 0 < m ∧ ∀ n x, Deep n m x → df n t x ≤ ε := by
  have T : Tendsto (fun m : ℝ => exp (-(t / 2 * m ^ 2)) * ∫ u, ga (t / 2) u) atTop (𝓝 0) := by
    simpa using (tendsto_exp_neg_atTop_nhds_zero.comp ((tendsto_pow_atTop two_ne_zero).const_mul_atTop (half_pos h))).mul_const _
  obtain ⟨m, a, b⟩ := ((eventually_gt_atTop 0).and (T.eventually_le_const e)).exists
  --> m : ℝ;  a : 0 < m;  b : rexp (-(t / 2 * m ^ 2)) * ∫ (u : ℂ), ga (t / 2) u ≤ ε
  refine ⟨m, a, fun n x d => le_trans ?_ b⟩
  --> n : ℕ;  x : ℂ;  d : Deep n m x  ⊢ df n t x ≤ rexp (-(t / 2 * m ^ 2)) * ∫ (u : ℂ), ga (t / 2) u
  rw [← integral_const_mul]
  --> ⊢ df n t x ≤ ∫ (a : ℂ), rexp (-(t / 2 * m ^ 2)) * ga (t / 2) a
  refine integral_mono (out_i (ga_i h) _ (by fun_prop)) ((ga_i (half_pos h)).const_mul _) fun u => ?_
  --> u : ℂ  ⊢ out n (x - u) * ga t u ≤ rexp (-(t / 2 * m ^ 2)) * ga (t / 2) u
  rcases le_total ‖u‖ m with l | l
  --> l : ‖u‖ ≤ m
  · have : x - u ∈ Om n := by constructor <;> intro k <;> have := d k <;> have := abs_le.1 (co_le u k) <;> simp <;> linarith
    simp [out, this, ga]; /-> ⊢ 0 ≤ rexp (-(t / 2 * m ^ 2)) * rexp (-(t / 2 * ‖u‖ ^ 2)) -/ positivity
  --> l : m ≤ ‖u‖
  · refine (mul_le_of_le_one_left (ga_pos _ _).le (out_b _ _).2).trans ?_
    --> ⊢ ga t u ≤ rexp (-(t / 2 * m ^ 2)) * ga (t / 2) u
    simp only [ga, ← exp_add, exp_le_exp]; /-> ⊢ -t * ‖u‖ ^ 2 ≤ -(t / 2 * m ^ 2) + -(t / 2) * ‖u‖ ^ 2 -/ nlinarith [pow_le_pow_left₀ a.le l 2]
lemma int_df {t ε} (h : 0 < t) (e : 0 < ε) : ∀ᶠ n : ℕ in atTop, ∫ y, df n t y ∂nu n ≤ ε * n ^ 2 := by
  obtain ⟨m, a, b⟩ := df_deep h (half_pos e)
  --> m : ℝ;  a : 0 < m;  b : ∀ (n : ℕ) (x : ℂ), Deep n m x → df n t x ≤ ε / 2
  filter_upwards [tendsto_natCast_atTop_atTop.eventually_ge_atTop (2 * m), tendsto_natCast_atTop_atTop.eventually_ge_atTop (8 * m * (π / t) / ε)] with n n1 n2
  --> n : ℕ;  n1 : 2 * m ≤ ↑n;  n2 : 8 * m * (π / t) / ε ≤ ↑n
  have p : 0 < π / t := by positivity
  let S : Set (Fin 2 → ℝ) := Icc (fun _ => m) (fun _ => n - m)
  have i : Integrable (fun y => S.indicator (fun _ => π / t) (coL y)) (nu n) := (integrable_const (π / t)).indicator (measurableSet_Icc.preimage coL.continuous.measurable)
  --> i : Integrable (fun y => S.indicator (fun x => π / t) (coL y)) (nu n)
  have := integral_mono ((df_i h n).add i) (integrable_const (ε / 2 + π / t)) fun y => by
    --> y : ℂ  ⊢ (df n t + fun y => S.indicator (fun x => π / t) (coL y)) y ≤ ε / 2 + π / t
    by_cases k : coL y ∈ S
    --> k : coL y ∈ S
    · simpa [k] using b n y fun j => ⟨k.1 j, k.2 j⟩
    --> k : coL y ∉ S
    · simp [k]; /-> ⊢ df n t y ≤ ε / 2 + π / t -/ linarith [df_b h n y]
  --> this : ∫ (x : ℂ), (df n t + fun y => S.indicator (fun x => π / t) (coL y)) x ∂nu n ≤ ∫ (x : ℂ), ε / 2 + π / t ∂nu n
  rw [integral_add' (df_i h n) i, int_nu _ (fun y => S.indicator _ _)] at this
  --> this : ∫ (a : ℂ), df n t a ∂nu n + ∫ (t_1 : Fin 2 → ℝ) in Icc 0 fun x => ↑n, S.indicator (fun x => π / t) (coL (coL.symm t_1)) ≤ ∫ (x : ℂ), ε / 2 + π / t ∂nu n
  simp only [coL.apply_symm_apply] at this
  --> this : ∫ (a : ℂ), df n t a ∂nu n + ∫ (t_1 : Fin 2 → ℝ) in Icc 0 fun x => ↑n, S.indicator (fun x => π / t) t_1 ≤ ∫ (x : ℂ), ε / 2 + π / t ∂nu n
  rw [setIntegral_indicator measurableSet_Icc, inter_eq_right.2 (Icc_subset_Icc (by exact fun _ => a.le) (fun _ => by simp [a.le])), setIntegral_const, Measure.real, volume_Icc_pi_toReal (fun _ => by linarith)] at this
  --> this : ∫ (a : ℂ), df n t a ∂nu n + (∏ i, (↑n - m - m)) • (π / t) ≤ ∫ (x : ℂ), ε / 2 + π / t ∂nu n
  simp at this
  --> this : ∫ (a : ℂ), df n t a ∂nu n + (↑n - m - m) ^ 2 * (π / t) ≤ ↑n ^ 2 * (ε / 2 + π / t)
  rw [div_le_iff₀ e] at n2
  --> n2 : 8 * m * (π / t) ≤ ↑n * ε
  nlinarith [mul_le_mul_of_nonneg_left n2 n.cast_nonneg, mul_pos (mul_pos a a) p]

lemma inv_eq (z : ℂ) : 1 / ‖z‖ = 2 / √π * ∫ s in Ioi 0, ga (s ^ 2) z := by
  have (s : ℝ) : ga (s ^ 2) z = exp (-‖z‖ ^ 2 * s ^ 2) := by unfold ga; /-> ⊢ rexp (-s ^ 2 * ‖z‖ ^ 2) = rexp (-‖z‖ ^ 2 * s ^ 2) -/ ring_nf
  simp_rw [this, integral_gaussian_Ioi]; simp; /-> ⊢ ‖z‖⁻¹ = √π / ‖z‖ / √π -/ field_simp
lemma gs_i {z : ℂ} (h : z ≠ 0) : Integrable fun s : ℝ => ga (s ^ 2) z := by
  convert integrable_exp_neg_mul_sq (b := ‖z‖ ^ 2) (by positivity) using 2; unfold ga; /-> x✝ : ℝ  ⊢ rexp (-x✝ ^ 2 * ‖z‖ ^ 2) = rexp (-‖z‖ ^ 2 * x✝ ^ 2) -/ ring_nf
lemma Bg_le (n s x) : ‖Bg n (s ^ 2) x‖ ≤ (n ^ 2 + rho * π) * (1 + s ^ 2)⁻¹ := by
  have a : Bg n (s ^ 2) x ≤ n ^ 2 := (integral_mono (ga_nu (sq_nonneg s) n x) (integrable_const 1) fun _ => ga_le (sq_nonneg s) _).trans (by simp)
  have r := rho_pos
  --> r : 0 < rho
  have b : Bg n (s ^ 2) x * s ^ 2 ≤ rho * π := by
    by_cases h : s = 0
    --> h : s = 0
    · simp [h]; /-> ⊢ 0 ≤ rho * π -/ positivity
    --> h : ¬s = 0
    rw [Bg_eq (by positivity)]; field_simp; /-> ⊢ π - s ^ 2 * df n (s ^ 2) x ≤ π -/ nlinarith [df_nn n (s ^ 2) x, sq_nonneg s]
  rw [norm_of_nonneg (Bg_nn _ _ _), le_mul_inv_iff₀ (by positivity)]; /-> ⊢ Bg n (s ^ 2) x * (1 + s ^ 2) ≤ ↑n ^ 2 + rho * π -/ linarith
lemma Bg_i (n x) : Integrable fun s : ℝ => Bg n (s ^ 2) x :=
  (integrable_inv_one_add_sq.const_mul _).mono' (Measurable.aestronglyMeasurable (by fun_prop)) (.of_forall fun s => Bg_le n s x)
def pot (n : ℕ) (x : ℂ) : ℝ := ∫ y, 1 / ‖x - y‖ ∂nu n
lemma pot_eq (n x) : pot n x = 2 / √π * ∫ s in Ioi 0, Bg n (s ^ 2) x := by
  simp_rw [pot, inv_eq, integral_const_mul, Bg]
  --> ⊢ 2 / √π * ∫ (a : ℂ), ∫ (s : ℝ) in Ioi 0, ga (s ^ 2) (x - a) ∂nu n = 2 / √π * ∫ (s : ℝ) in Ioi 0, ∫ (y : ℂ), ga (s ^ 2) (x - y) ∂nu n
  rw [integral_integral_swap (ν := nu n)]
  --> ⊢ Integrable (Function.uncurry fun s y => ga (s ^ 2) (x - y)) ((volume.restrict (Ioi 0)).prod (nu n))
  rw [integrable_prod_iff (Continuous.aestronglyMeasurable (by unfold Function.uncurry; /-> ⊢ Continuous fun a => (fun s y => ga (s ^ 2) (x - y)) a.1 a.2 -/ fun_prop))]
  --> ⊢ (∀ᵐ (x_1 : ℝ) ∂volume.restrict (Ioi 0), Integrable (fun y => Function.uncurry (fun s y => ga (s ^ 2) (x - y)) (x_1, y)) (nu n)) ∧ Integrable (fun x_1 => ∫ (y : ℂ), ‖Function.uncurry (fun s y => ga (s ^ 2) (x - y)) (x_1, y)‖ ∂nu n) (volume.restrict (Ioi 0))
  exact ⟨.of_forall fun s => ga_nu (sq_nonneg s) n x, by simpa [Bg] using (Bg_i n x).restrict⟩
@[fun_prop] lemma pot_c (n) : Continuous (pot n) := by
  rw [funext (pot_eq n)]
  --> ⊢ Continuous fun x => 2 / √π * ∫ (s : ℝ) in Ioi 0, Bg n (s ^ 2) x
  refine continuous_const.mul (continuous_of_dominated (fun x => (Bg_i n x).restrict.1) (fun x => .of_forall fun s => Bg_le n s x) (integrable_inv_one_add_sq.const_mul _).restrict (.of_forall fun s => ?_))
  --> s : ℝ  ⊢ Continuous fun x => Bg n (s ^ 2) x
  exact continuous_of_dominated (fun x => (ga_nu (sq_nonneg s) n x).1) (by simp [ga_le (sq_nonneg s)]) (integrable_const 1) (.of_forall fun y => by fun_prop)

variable {ι : Type} [Fintype ι] [DecidableEq ι]
def Cou (n : ℕ) (x : ι → ℂ) : ℝ := (∑ i, ∑ j ∈ Finset.univ.erase i, 1 / ‖x i - x j‖) / 2 - ∑ i, pot n (x i) + (∫ y, pot n y ∂nu n) / 2
def Dg (n : ℕ) (t : ℝ) (x : ι → ℂ) : ℝ := ∑ i, ∑ j ∈ Finset.univ.erase i, ga t (x i - x j) - 2 * ∑ i, Bg n t (x i) + ∫ y, Bg n t y ∂nu n

section
variable {α : Type*} [MeasurableSpace α] {μ : Measure α} {f g : α → ℝ} {a b : ℝ}
/-- `f` is integrable with integral `a`. -/
structure HI (μ : Measure α) (f : α → ℝ) (a : ℝ) : Prop where
  i : Integrable f μ
  e : ∫ x, f x ∂μ = a
lemma hi (h : Integrable f μ) : HI μ f (∫ x, f x ∂μ) := ⟨h, rfl⟩
lemma HI.add (h : HI μ f a) (k : HI μ g b) : HI μ (fun x => f x + g x) (a + b) := ⟨h.i.add k.i, by rw [integral_add h.i k.i, h.e, k.e]⟩
lemma HI.sub (h : HI μ f a) (k : HI μ g b) : HI μ (fun x => f x - g x) (a - b) := ⟨h.i.sub k.i, by rw [integral_sub h.i k.i, h.e, k.e]⟩
lemma HI.mul (h : HI μ f a) (c) : HI μ (fun x => c * f x) (c * a) := ⟨h.i.const_mul c, by rw [integral_const_mul, h.e]⟩
lemma HI.sum {κ : Type*} (s : Finset κ) {f : κ → α → ℝ} {a : κ → ℝ} (h : ∀ i ∈ s, HI μ (f i) (a i)) : HI μ (fun x => ∑ i ∈ s, f i x) (∑ i ∈ s, a i) :=
  ⟨integrable_finset_sum _ fun i k => (h i k).i, by rw [integral_finset_sum _ fun i k => (h i k).i]; exact Finset.sum_congr rfl fun i k => (h i k).e⟩
lemma HI.le (h : HI μ f a) (k : HI μ g b) (l : ∀ᵐ x ∂μ, f x ≤ g x) : a ≤ b := h.e ▸ k.e ▸ integral_mono_ae h.i k.i l
lemma HI.congr (h : HI μ f a) (k : ∀ x, f x = g x) (l : a = b) : HI μ g b := funext k ▸ l ▸ h
end

lemma pair_hi {x : ι → ℂ} (h : x.Injective) (S : Set ℝ) : HI (volume.restrict S) (fun s => ∑ i, ∑ j ∈ Finset.univ.erase i, ga (s ^ 2) (x i - x j)) (∑ i, ∑ j ∈ Finset.univ.erase i, ∫ s in S, ga (s ^ 2) (x i - x j)) :=
  .sum _ fun _ _ => .sum _ fun _ k => hi (gs_i (sub_ne_zero.2 (h.ne (Finset.ne_of_mem_erase k).symm))).restrict
lemma Cou_eq (n) {x : ι → ℂ} (h : x.Injective) : HI (volume.restrict (Ioi 0)) (fun s => Dg n (s ^ 2) x) (√π * Cou n x) := by
  have i : Integrable (Function.uncurry fun s y => Bg n (s ^ 2) y) ((volume.restrict (Ioi 0)).prod (nu n)) :=
    ((integrable_inv_one_add_sq.const_mul _).restrict.comp_fst _).mono' (Measurable.aestronglyMeasurable (by unfold Function.uncurry; fun_prop)) (.of_forall fun p => Bg_le n p.1 p.2)
  refine (((pair_hi h _).sub ((HI.sum Finset.univ fun i _ => hi (Bg_i n (x i)).restrict).mul 2)).add ⟨i.integral_prod_left, integral_integral_swap i⟩).congr (fun _ => rfl) ?_
  --> ⊢ ((∑ i, ∑ j ∈ Finset.univ.erase i, ∫ (s : ℝ) in Ioi 0, ga (s ^ 2) (x i - x j)) - 2 * ∑ i, ∫ (x_1 : ℝ) in Ioi 0, Bg n (x_1 ^ 2) (x i)) + ∫ (y : ℂ), ∫ (x : ℝ) in Ioi 0, Function.uncurry (fun s y => Bg n (s ^ 2) y) (x, y) ∂nu n = √π * Cou n x
  simp only [Cou, pot_eq, inv_eq, ← Finset.mul_sum, integral_const_mul, Function.uncurry]; /-> ⊢ … + ∫ (y : ℂ), ∫ (x : ℝ) in Ioi 0, Bg n (x ^ 2) y ∂nu n = √π * (((2 / √π * ∑ i, ∑ i_1 ∈ Finset.univ.erase i, ∫ (s : ℝ) in Ioi 0, ga (s ^ 2) (x i - x i_1)) / 2 - 2 / √π * ∑ i, ∫ (x_1 : ℝ) in Ioi 0, Bg n (x_1 ^ 2) (x i)) + (2 / √π * ∫ (y : ℂ), ∫ (x : ℝ) in Ioi 0, Bg n (x ^ 2) y ∂nu n) / 2) -/ field_simp

lemma loc_inv (i j : ι) (h : j ≠ i) : LocallyIntegrable fun x : ι → ℂ => 1 / ‖x i - x j‖ := by
  let e : (ι → ℂ) ≃L[ℝ] (ι → ℂ) := LinearEquiv.toContinuousLinearEquiv
    { LinearMap.id - (LinearMap.single ℝ (fun _ : ι => ℂ) i).comp (LinearMap.proj j) with
      invFun := fun x => x + Pi.single i (x j), left_inv := fun x => by simp [h], right_inv := fun x => by simp [h] }
  obtain ⟨_, -, -, k⟩ := haar_map e
  --> w✝ : ℝ;  k : ∀ (f : (ι → ℂ) → ℝ), Integrable f volume → Integrable (fun x => f (e x)) volume
  intro x
  --> x : ι → ℂ  ⊢ IntegrableAtFilter (fun x => 1 / ‖x i - x j‖) (𝓝 x) volume
  let f (k : ι) := (Metric.ball (0 : ℂ) (‖e x‖ + 1)).indicator fun z => if k = i then 1 / ‖z‖ else 1
  have a (k) : Integrable (f k) := by
    rw [integrable_indicator_iff measurableSet_ball]
    --> ⊢ IntegrableOn (fun z => if k = i then 1 / ‖z‖ else 1) (Metric.ball 0 (‖e x‖ + 1)) volume
    split_ifs
    --> h✝ : k = i  ⊢ IntegrableOn (fun z => 1 / ‖z‖) (Metric.ball 0 (‖e x‖ + 1)) volume
    · exact integrableOn_ball_of_norm_le_rpow (C := 1) (α := 1) (by simp) (by simp) (by simp [rpow_neg_one]) (Measurable.aestronglyMeasurable (by fun_prop))
    --> h✝ : ¬k = i  ⊢ IntegrableOn (fun z => 1) (Metric.ball 0 (‖e x‖ + 1)) volume
    · exact integrableOn_const measure_ball_lt_top.ne
  have o : IsOpen {y | ‖e y‖ < ‖e x‖ + 1} := isOpen_lt (by fun_prop) (by fun_prop)
  refine ⟨_, o.mem_nhds (by simp), (k _ (Integrable.fintype_prod a)).integrableOn.congr_fun (fun y hy => ?_) o.measurableSet⟩
  --> y : ι → ℂ;  hy : y ∈ {y | ‖e y‖ < ‖e x‖ + 1}  ⊢ (fun x => ∏ i, f i (e x i)) y = 1 / ‖y i - y j‖
  have (k : ι) : e y k ∈ Metric.ball 0 (‖e x‖ + 1) := mem_ball_zero_iff.2 ((norm_le_pi_norm _ k).trans_lt hy)
  simp only [f, indicator_of_mem (this _)]; /-> ⊢ (∏ x, if x = i then 1 / ‖e y x‖ else 1) = 1 / ‖y i - y j‖ -/ simp [e]
lemma Cou_i (n) {f : (ι → ℂ) → ℝ} (c : Continuous f) (s : HasCompactSupport f) : Integrable fun x => Cou n x * f x ^ 2 := by
  have a := locallyIntegrable_finset_sum Finset.univ fun (i : ι) _ => locallyIntegrable_finset_sum (Finset.univ.erase i) fun j h => loc_inv i j (Finset.ne_of_mem_erase h)
  --> a : LocallyIntegrable (fun a => ∑ i, ∑ i_1 ∈ Finset.univ.erase i, 1 / ‖a i - a i_1‖) volume
  have b : Continuous fun x : ι → ℂ => - ∑ i, pot n (x i) + (∫ y, pot n y ∂nu n) / 2 := by fun_prop
  refine (((a.smul (1 / 2 : ℝ)).add b.locallyIntegrable).integrable_smul_right_of_hasCompactSupport (c.mul c) s.mul_left).congr (.of_forall fun x => ?_)
  --> x : ι → ℂ
  --> ⊢ (fun x => (((1 / 2) • fun a => ∑ i, ∑ i_1 ∈ Finset.univ.erase i, 1 / ‖a i - a i_1‖) + fun x => -∑ i, pot n (x i) + (∫ (y : ℂ), pot n y ∂nu n) / 2) x • (f * f) x) x = (fun x => Cou n x * f x ^ 2) x
  simp [Cou]; /-> ⊢ (2⁻¹ * ∑ x_1, ∑ x_2, ‖x x_1 - x x_2‖⁻¹ + (-∑ i, pot n (x i) + (∫ (y : ℂ), pot n y ∂nu n) / 2)) * (f x * f x) = ((∑ x_1, ∑ x_2, ‖x x_1 - x x_2‖⁻¹) / 2 - ∑ i, pot n (x i) + (∫ (y : ℂ), pot n y ∂nu n) / 2) * f x ^ 2 -/ ring
lemma ae_inj : ∀ᵐ x : ι → ℂ, x.Injective := by
  refine ae_all_iff.2 fun i => ae_all_iff.2 fun j => ?_
  by_cases h : i = j
  · simp [h]
  have := Measure.addHaar_submodule (volume : Measure (ι → ℂ)) (LinearMap.eqLocus (LinearMap.proj i) (LinearMap.proj j)) fun k => by
    simpa [h] using Submodule.eq_top_iff'.1 k (Pi.single j 1)
  filter_upwards [measure_eq_zero_iff_ae_notMem.1 this] with x a b using (a b).elim

def dir : Fin 2 → ℂ := ![1, Complex.I]
def kin (f : (ι → ℂ) → ℝ) (x : ι → ℂ) : ℝ := ∑ i, ∑ k, fderiv ℝ f x (Pi.single i (dir k)) ^ 2
lemma sq_i {f : (ι → ℂ) → ℝ} (c : Continuous f) (s : HasCompactSupport f) : Integrable fun x => f x ^ 2 := by
  simp_rw [sq]; /-> ⊢ Integrable (fun x => f x * f x) volume -/ exact (c.mul c).integrable_of_hasCompactSupport s.mul_left
lemma der_i {f : (ι → ℂ) → ℝ} (c : ContDiff ℝ (⊤ : ℕ∞) f) (s : HasCompactSupport f) (v) : Integrable fun x => fderiv ℝ f x v ^ 2 :=
  sq_i ((c.continuous_fderiv (by simp)).clm_apply continuous_const) (s.fderiv_apply ℝ v)
def Q (n : ℕ) (b : ℝ) (f : (ι → ℂ) → ℝ) : ℝ := 1 / 80 * (∫ x, kin f x) + (∫ x, Cou n x * f x ^ 2) - n ^ 2 * b * ∫ x, f x ^ 2
lemma Q_hi (n b) {f : (ι → ℂ) → ℝ} (c : ContDiff ℝ (⊤ : ℕ∞) f) (s : HasCompactSupport f) : HI volume (fun x => 1 / 80 * kin f x + Cou n x * f x ^ 2 - n ^ 2 * b * f x ^ 2) (Q n b f) :=
  (((hi (integrable_finset_sum _ fun _ _ => integrable_finset_sum _ fun _ _ => der_i c s _)).mul _).add (hi (Cou_i n c.continuous s))).sub ((hi (sq_i c.continuous s)).mul _)

lemma ibp {f : (ι → ℂ) → ℝ} (c : ContDiff ℝ 1 f) (s : HasCompactSupport f) (v) : HI volume (fun x => fderiv ℝ f x v) 0 := by
  have i : Integrable fun x => fderiv ℝ f x v := ((c.continuous_fderiv (by simp)).clm_apply continuous_const).integrable_of_hasCompactSupport (s.fderiv_apply ℝ v)
  refine ⟨i, ?_⟩
  --> ⊢ ∫ (x : ι → ℂ), (fderiv ℝ f x) v = 0
  simpa using integral_mul_fderiv_eq_neg_fderiv_mul_of_integrable (μ := volume) (f := fun _ => (1 : ℝ)) (g := f) (v := v) (by simp) (by simpa) (by simpa using c.continuous.integrable_of_hasCompactSupport s) (by simp) (fun x _ => c.differentiable (by simp) x)

lemma Q_nonneg (n : ℕ) (b : ℝ) {f : (ι → ℂ) → ℝ} (c : ContDiff ℝ (⊤ : ℕ∞) f) (s : HasCompactSupport f) (F : ι → Fin 2 → (ι → ℂ) → ℝ) (d : ∀ i k, ContDiff ℝ 1 (F i k))
    (h : ∀ x : ι → ℂ, x.Injective → n ^ 2 * b ≤ Cou n x + 1 / 80 * ∑ i, ∑ k, (fderiv ℝ (F i k) x (Pi.single i (dir k)) - F i k x ^ 2)) : 0 ≤ Q n b f := by
  have c1 : ContDiff ℝ 1 f := c.of_le (by simp)
  refine le_trans (by simp) (((HI.sum .univ fun i _ => .sum .univ fun k _ => ibp ((d i k).mul (c1.mul c1)) s.mul_left.mul_left (Pi.single i (dir k))).mul (-1 / 80)).le (Q_hi n b c s) ?_)
  --> ⊢ ∀ᵐ (x : ι → ℂ), -1 / 80 * ∑ i, ∑ i_1, (fderiv ℝ (fun x => F i i_1 x * (f x * f x)) x) (Pi.single i (dir i_1)) ≤ 1 / 80 * kin f x + Cou n x * f x ^ 2 - ↑n ^ 2 * b * f x ^ 2
  filter_upwards [ae_inj] with x hx
  --> x : ι → ℂ;  hx : Function.Injective x
  have : f x ^ 2 * ∑ i, ∑ k, (fderiv ℝ (F i k) x (Pi.single i (dir k)) - F i k x ^ 2) ≤ kin f x + ∑ i, ∑ k, fderiv ℝ (fun x => F i k x * (f x * f x)) x (Pi.single i (dir k)) := by
    simp only [kin, Finset.mul_sum, ← Finset.sum_add_distrib]
    --> ⊢ ∑ x_1, ∑ i, f x ^ 2 * ((fderiv ℝ (F x_1 i) x) (Pi.single x_1 (dir i)) - F x_1 i x ^ 2) ≤ ∑ x_1, ∑ x_2, ((fderiv ℝ f x) (Pi.single x_1 (dir x_2)) ^ 2 + (fderiv ℝ (fun x => F x_1 x_2 x * (f x * f x)) x) (Pi.single x_1 (dir x_2)))
    gcongr with i _ k
    --> i : ι;  a✝¹ : i ∈ Finset.univ;  k : Fin 2;  a✝ : k ∈ Finset.univ
    --> ⊢ f x ^ 2 * ((fderiv ℝ (F i k) x) (Pi.single i (dir k)) - F i k x ^ 2) ≤ (fderiv ℝ f x) (Pi.single i (dir k)) ^ 2 + (fderiv ℝ (fun x => F i k x * (f x * f x)) x) (Pi.single i (dir k))
    have a := (c1.differentiable (by simp) x).hasFDerivAt
    --> a : HasFDerivAt f (fderiv ℝ f x) x
    rw [(((d i k).differentiable (by simp) x).hasFDerivAt.fun_mul (a.fun_mul a)).fderiv]
    --> ⊢ … ≤ … + (F i k x • (f x • fderiv ℝ f x + f x • fderiv ℝ f x) + (f x * f x) • fderiv ℝ (F i k) x) (Pi.single i (dir k))
    simp; /-> ⊢ … ≤ … + (F i k x * (f x * (fderiv ℝ f x) (Pi.single i (dir k))) + F i k x * (f x * (fderiv ℝ f x) (Pi.single i (dir k))) + f x * f x * (fderiv ℝ (F i k) x) (Pi.single i (dir k))) -/ nlinarith [sq_nonneg (fderiv ℝ f x (Pi.single i (dir k)) + F i k x * f x)]
  nlinarith [mul_le_mul_of_nonneg_left (h x hx) (sq_nonneg (f x))]

def Anti {N : ℕ} (f : (Fin N → ℂ) → ℝ) := ∀ i j : Fin N, i ≠ j → (i.val < N / 2 ↔ j.val < N / 2) → ∀ x, f (x ∘ Equiv.swap i j) = -f x
def sL : ℂ ≃L[ℝ] Space := ((LinearEquiv.smulOfNeZero ℝ ℂ 40 (by simp)).trans Complex.orthonormalBasisOneI.repr.toLinearEquiv).toContinuousLinearEquiv
lemma sL_norm (z) : ‖sL z‖ = 40 * ‖z‖ := by simp [sL]
def sP (N : ℕ) : (Fin N → ℂ) ≃L[ℝ] (Fin N → Space) := .piCongrRight fun _ => sL
lemma sL_edge (t : Fin 2 → ℝ) : ∑ k, t k • edge k = sL (coL.symm t) := by
  change _ = sL (pt _ _); ext k; /-> k : Fin 2  ⊢ (∑ k, t k • edge k).ofLp k = (sL (pt (t 0) (t 1))).ofLp k -/ fin_cases k <;> simp [edge, sL, pt, hh] <;> ring
lemma bg_eq (n z) : background n (sL z) = pot n z / 40 := by
  simp_rw [background, pot, int_nu, sL_edge, ← map_sub, sL_norm, ← integral_div]; congr; ext; /-> x✝ : Fin 2 → ℝ  ⊢ 1 / (40 * ‖z - coL.symm x✝‖) = 1 / ‖z - coL.symm x✝‖ / 40 -/ ring
lemma cou_eq {N} (n x) : coulomb n (sP N x) = Cou n x / 40 := by
  have e (i) : sP N x i = sL (x i) := rfl
  have : ∑ i, ∑ j ∈ Finset.univ.erase i, 1 / ‖x i - x j‖ = 2 * ∑ i, ∑ j ∈ Finset.Iio i, 1 / ‖x i - x j‖ := by
    have := Finset.sum_sum_Ioi_add_eq_sum_sum_off_diag fun j i => 1 / ‖x i - x j‖
    --> this : ∑ i, ∑ j > i, (1 / ‖x i - x j‖ + 1 / ‖x j - x i‖) = ∑ i, ∑ j ∈ {i}ᶜ, 1 / ‖x i - x j‖
    simp only [Finset.compl_singleton] at this
    --> this : ∑ i, ∑ j > i, (1 / ‖x i - x j‖ + 1 / ‖x j - x i‖) = ∑ x_1, ∑ x_2 ∈ Finset.univ.erase x_1, 1 / ‖x x_1 - x x_2‖
    rw [← this, Finset.sum_comm' (t' := .univ) (s' := Finset.Iio) (by simp)]
    --> ⊢ ∑ y, ∑ x_1 < y, (1 / ‖x x_1 - x y‖ + 1 / ‖x y - x x_1‖) = 2 * ∑ i, ∑ j < i, 1 / ‖x i - x j‖
    simp only [Finset.mul_sum]; congr! 2; rw [norm_sub_rev]; /-> x✝¹ : Fin N;  a✝¹ : x✝¹ ∈ Finset.univ;  x✝ : Fin N;  a✝ : x✝ ∈ Finset.Iio x✝¹  ⊢ 1 / ‖x x✝¹ - x x✝‖ + 1 / ‖x x✝¹ - x x✝‖ = 2 * (1 / ‖x x✝¹ - x x✝‖) -/ ring
  simp_rw [coulomb, Cou, this, int_nu, e, sL_edge, bg_eq, ← map_sub, sL_norm, mul_comm (40 : ℝ), ← div_div, ← Finset.sum_div, integral_div]; /-> ⊢ (∑ i, ∑ i_1 < i, 1 / ‖x i - x i_1‖) / 40 - (∑ i, pot n (x i)) / 40 + (∫ (a : Fin 2 → ℝ) in Icc 0 fun x => ↑n, pot n (coL.symm a)) / 40 / 2 = ((2 * ∑ i, ∑ j < i, 1 / ‖x i - x j‖) / 2 - ∑ i, pot n (x i) + (∫ (a : Fin 2 → ℝ) in Icc 0 fun x => ↑n, pot n (coL.symm a)) / 2) / 40 -/ ring
lemma en_eq (N) : ∃ c : ℝ, 0 < c ∧ ∀ (ψ : (Fin N → Space) → ℝ), ∫ x, ψ (sP N x) ^ 2 = c * ∫ x, ψ x ^ 2 ∧ ∀ n b, Q n (40 * b) (ψ ∘ sP N) = 40 * c * (energy (coulomb n) ψ - n ^ 2 * b * ∫ x, ψ x ^ 2) := by
  obtain ⟨c, p, h, -⟩ := haar_map (sP N)
  --> c : ℝ;  p : 0 < c
  --> h : ∀ (f : (Fin N → Space) → ℝ), ∫ (x : Fin N → ℂ), f ((sP N) x) = c * ∫ (y : Fin N → Space), f y
  refine ⟨c, p, fun ψ => ⟨h (ψ · ^ 2), fun n b => ?_⟩⟩
  --> ψ : (Fin N → Space) → ℝ;  n : ℕ;  b : ℝ
  have e (i k) : sP N (Pi.single i (dir k)) = (40 : ℝ) • Pi.single i (EuclideanSpace.single k 1) := by
    ext j l; /-> j : Fin N;  l : Fin 2  ⊢ ((sP N) (Pi.single i (dir k)) j).ofLp l = ((40 • Pi.single i (EuclideanSpace.single k 1)) j).ofLp l -/ by_cases h : j = i <;> fin_cases k <;> fin_cases l <;> simp [sP, sL, dir, h]
  have a := h fun x => 1600 * ∑ i, ∑ k, fderiv ℝ ψ x (Pi.single i (EuclideanSpace.single k 1)) ^ 2
  --> a : ∫ (x : Fin N → ℂ), 1600 * ∑ i, ∑ k, (fderiv ℝ ψ ((sP N) x)) (Pi.single i (EuclideanSpace.single k 1)) ^ 2 = c * ∫ (y : Fin N → Space), 1600 * ∑ i, ∑ k, (fderiv ℝ ψ y) (Pi.single i (EuclideanSpace.single k 1)) ^ 2
  have d := h fun x => 40 * (coulomb n x * ψ x ^ 2)
  --> d : ∫ (x : Fin N → ℂ), 40 * (coulomb n ((sP N) x) * ψ ((sP N) x) ^ 2) = c * ∫ (y : Fin N → Space), 40 * (coulomb n y * ψ y ^ 2)
  simp only [cou_eq, div_mul_eq_mul_div, integral_const_mul, integral_div] at a d
  --> a : 1600 * ∫ (a : Fin N → ℂ), ∑ i, ∑ k, (fderiv ℝ ψ ((sP N) a)) … ^ 2 = c * (1600 * ∫ (a : Fin N → Space), ∑ i, ∑ k, (fderiv ℝ ψ a) … ^ 2)
  --> d : 40 * ((∫ (a : Fin N → ℂ), Cou n a * ψ ((sP N) a) ^ 2) / 40) = c * (40 * ∫ (a : Fin N → Space), coulomb n a * ψ a ^ 2)
  simp only [Q, kin, ContinuousLinearEquiv.comp_right_fderiv, ContinuousLinearMap.comp_apply, ContinuousLinearEquiv.coe_coe, e, map_smul, smul_eq_mul, mul_pow, ← Finset.mul_sum, integral_const_mul, Function.comp_apply, h (ψ · ^ 2), energy, kinetic]
  linarith
lemma claim_iff (b) : Claim b ↔ ∀ᶠ n : ℕ in atTop, ∀ f : (Fin (n ^ 2) → ℂ) → ℝ, ContDiff ℝ (⊤ : ℕ∞) f → HasCompactSupport f → Anti f → 0 ≤ Q n (40 * b) f := by
  refine eventually_congr (.of_forall fun n => ?_)
  --> n : ℕ
  --> ⊢ (∀ (ψ : (Fin (n ^ 2) → Space) → ℝ), IsState (n ^ 2) (n ^ 2 / 2) ψ → ↑n ^ 2 * b ≤ energy (coulomb n) ψ) ↔ …
  obtain ⟨c, p, h⟩ := en_eq (n ^ 2)
  --> c : ℝ;  p : 0 < c
  --> h : ∀ (ψ : (Fin (n ^ 2) → Space) → ℝ), ∫ (x : Fin (n ^ 2) → ℂ), ψ ((sP (n ^ 2)) x) ^ 2 = c * ∫ (x : Fin (n ^ 2) → Space), ψ x ^ 2 ∧ ∀ (n_1 : ℕ) (b : ℝ), Q n_1 (40 * b) (ψ ∘ ⇑(sP (n ^ 2))) = 40 * c * (energy (coulomb n_1) ψ - ↑n_1 ^ 2 * b * ∫ (x : Fin (n ^ 2) → Space), ψ x ^ 2)
  refine ⟨fun H f d s a => ?_, fun H ψ ⟨d, s, a, o⟩ => ?_⟩
  --> H : ∀ (ψ : (Fin (n ^ 2) → Space) → ℝ), IsState (n ^ 2) (n ^ 2 / 2) ψ → ↑n ^ 2 * b ≤ energy (coulomb n) ψ
  --> f : (Fin (n ^ 2) → ℂ) → ℝ;  d : ContDiff ℝ (↑⊤) f;  s : HasCompactSupport f;  a : Anti f
  · rcases (show 0 ≤ ∫ x, f x ^ 2 by positivity).eq_or_lt' with z | z
    --> z : ∫ (x : Fin (n ^ 2) → ℂ), f x ^ 2 = 0
    · have := ((d.continuous.pow 2).ae_eq_iff_eq volume (continuous_const (y := (0 : ℝ)))).1 ((integral_eq_zero_iff_of_nonneg (f := fun x => f x ^ 2) (fun x => by exact sq_nonneg (f x)) (sq_i d.continuous s)).1 z)
      --> this : f ^ 2 = fun x => 0
      obtain rfl : f = 0 := funext fun x => by simpa using congrFun this x
      --> ⊢ 0 ≤ Q n (40 * b) 0
      simp [Q, kin]
    --> z : 0 < ∫ (x : Fin (n ^ 2) → ℂ), f x ^ 2
    let k := √(c / ∫ x, f x ^ 2)
    let ψ := fun x => k * f ((sP _).symm x)
    have o : ∫ x, ψ x ^ 2 = 1 := mul_left_cancel₀ p.ne' (by
      --> ⊢ c * ∫ (x : Fin (n ^ 2) → Space), ψ x ^ 2 = c * 1
      rw [← (h ψ).1]; simp [ψ, mul_pow, integral_const_mul]; rw [sq_sqrt (by positivity)]; /-> ⊢ (c / ∫ (x : Fin (n ^ 2) → ℂ), f x ^ 2) * ∫ (a : Fin (n ^ 2) → ℂ), f a ^ 2 = c -/ field_simp)
    have l := H ψ ⟨by fun_prop, (s.comp_homeomorph (sP _).symm.toHomeomorph).mul_left, fun i j u v x => by
      --> i j : Fin (n ^ 2);  u : i ≠ j;  v : ↑i < n ^ 2 / 2 ↔ ↑j < n ^ 2 / 2;  x : Fin (n ^ 2) → Space
      --> ⊢ ψ (x ∘ ⇑(Equiv.swap i j)) = -ψ x
      rw [← mul_neg, ← a i j u v]; rfl, o⟩
    --> l : ↑n ^ 2 * b ≤ energy (coulomb n) ψ
    have e : Q n (40 * b) (ψ ∘ sP _) = k ^ 2 * Q n (40 * b) f := by
      rw [show ψ ∘ sP _ = k • f by ext; /-> x✝ : Fin (n ^ 2) → ℂ  ⊢ (ψ ∘ ⇑(sP (n ^ 2))) x✝ = (k • f) x✝ -/ simp [ψ]]
      --> ⊢ Q n (40 * b) (k • f) = k ^ 2 * Q n (40 * b) f
      simp only [Q, kin, fderiv_const_smul_field, Pi.smul_apply, ContinuousLinearMap.smul_apply, smul_eq_mul, mul_pow, ← Finset.mul_sum, mul_left_comm _ (k ^ 2), integral_const_mul]; ring
    --> e : Q n (40 * b) (ψ ∘ ⇑(sP (n ^ 2))) = k ^ 2 * Q n (40 * b) f
    refine nonneg_of_mul_nonneg_right (a := k ^ 2) ?_ (by positivity)
    --> ⊢ 0 ≤ k ^ 2 * Q n (40 * b) f
    rw [← e, (h ψ).2, o]; /-> ⊢ 0 ≤ 40 * c * (energy (coulomb n) ψ - ↑n ^ 2 * b * 1) -/ nlinarith
  --> H : ∀ (f : (Fin (n ^ 2) → ℂ) → ℝ), ContDiff ℝ (↑⊤) f → HasCompactSupport f → Anti f → 0 ≤ Q n (40 * b) f
  --> ψ : (Fin (n ^ 2) → Space) → ℝ;  x✝ : IsState (n ^ 2) (n ^ 2 / 2) ψ;  d : ContDiff ℝ (↑⊤) ψ
  --> s : HasCompactSupport ψ
  --> a : ∀ (i j : Fin (n ^ 2)), i ≠ j → (↑i < n ^ 2 / 2 ↔ ↑j < n ^ 2 / 2) → ∀ (x : Fin (n ^ 2) → Space), ψ (x ∘ ⇑(Equiv.swap i j)) = -ψ x
  --> o : ∫ (x : Fin (n ^ 2) → Space), ψ x ^ 2 = 1  ⊢ ↑n ^ 2 * b ≤ energy (coulomb n) ψ
  · have := H (ψ ∘ sP _) (by fun_prop) (s.comp_homeomorph (sP _).toHomeomorph) fun i j u v x => a i j u v (sP _ x)
    --> this : 0 ≤ Q n (40 * b) (ψ ∘ ⇑(sP (n ^ 2)))
    rw [(h ψ).2, o] at this; /-> this : 0 ≤ 40 * c * (energy (coulomb n) ψ - ↑n ^ 2 * b * 1) -/ nlinarith
end W
end

/-! ## Positive definite kernels and the long range part -/
noncomputable section
namespace W
open MeasureTheory Real Filter Topology Finset ComplexConjugate
open Complex (I)

/-- `f'` is twice the Wirtinger derivative of `f` at `y`. -/
def WD (f : ℂ → ℂ) (f' y : ℂ) := ∃ L : ℂ →L[ℝ] ℂ, HasFDerivAt f L y ∧ L 1 - I * L I = f'
section
variable {f g : ℂ → ℂ} {a b y : ℂ}
lemma WD.const (c y) : WD (fun _ => c) 0 y := ⟨_, hasFDerivAt_const _ _, by simp⟩
lemma WD.add : WD f a y → WD g b y → WD (fun x => f x + g x) (a + b) y
  | ⟨_, h, e⟩, ⟨_, k, d⟩ => ⟨_, h.add k, by subst e d; simp; /-> ⊢ w✝¹ 1 + w✝ 1 - I * (w✝¹ I + w✝ I) = w✝¹ 1 - I * w✝¹ I + (w✝ 1 - I * w✝ I) -/ ring⟩
lemma WD.mul : WD f a y → WD g b y → WD (fun x => f x * g x) (a * g y + f y * b) y
  | ⟨_, h, e⟩, ⟨_, k, d⟩ => ⟨_, h.mul k, by subst e d; simp; /-> ⊢ f y * w✝ 1 + g y * w✝¹ 1 - I * (f y * w✝ I + g y * w✝¹ I) = (w✝¹ 1 - I * w✝¹ I) * g y + f y * (w✝ 1 - I * w✝ I) -/ ring⟩
lemma WD.comp : WD f a y → HasDerivAt g b (f y) → WD (fun x => g (f x)) (b * a) y
  | ⟨_, h, e⟩, k => ⟨_, k.comp_hasFDerivAt y h, by subst e; simp; /-> ⊢ b * w✝ 1 - I * (b * w✝ I) = b * (w✝ 1 - I * w✝ I) -/ ring⟩
lemma WD.eq (h : WD f a y) (e : a = b) : WD f b y := e ▸ h
lemma WD.sum {κ : Type*} [DecidableEq κ] (s : Finset κ) {f : κ → ℂ → ℂ} {a : κ → ℂ} (h : ∀ i ∈ s, WD (f i) (a i) y) : WD (fun x => ∑ i ∈ s, f i x) (∑ i ∈ s, a i) y := by
  induction s using Finset.induction with
  --> h : ∀ i ∈ ∅, WD (f i) (a i) y  ⊢ WD (fun x => ∑ i ∈ ∅, f i x) (∑ i ∈ ∅, a i) y
  | empty => exact .const _ _
  --> i : κ;  n : i ∉ s;  k : (∀ i ∈ s, WD (f i) (a i) y) → WD (fun x => ∑ i ∈ s, f i x) (∑ i ∈ s, a i) y
  --> h : ∀ i_1 ∈ insert i s, WD (f i_1) (a i_1) y
  --> ⊢ WD (fun x => ∑ i ∈ insert i s, f i x) (∑ i ∈ insert i s, a i) y
  | insert i s n k => simp only [sum_insert n]; /-> ⊢ WD (fun x => f i x + ∑ i ∈ s, f i x) (a i + ∑ i ∈ s, a i) y -/ exact (h i (by simp)).add (k fun j l => h j (by simp [l]))
lemma WD.subr {c} : WD f a (y - c) → WD (fun x => f (x - c)) a y
  | ⟨_, h, e⟩ => ⟨_, h.comp y (hasFDerivAt_sub_const c), by subst e; /-> ⊢ (w✝ ∘SL ContinuousLinearMap.id ℝ ℂ) 1 - I * (w✝ ∘SL ContinuousLinearMap.id ℝ ℂ) I = w✝ 1 - I * w✝ I -/ simp⟩
lemma WD.subl {c} : WD f a (c - y) → WD (fun x => f (c - x)) (-a) y
  | ⟨_, h, e⟩ => ⟨_, h.comp y ((hasFDerivAt_id y).const_sub c), by subst e; simp; /-> ⊢ -w✝ 1 + I * w✝ I = I * w✝ I - w✝ 1 -/ ring⟩
end

instance : MeasurableSpace Circle := borel _
instance : BorelSpace Circle := ⟨rfl⟩
def am : Measure Circle := Measure.haarMeasure ⊤
instance : am.IsHaarMeasure := by unfold am; /-> ⊢ (Measure.haarMeasure ⊤).IsHaarMeasure -/ infer_instance
instance : IsProbabilityMeasure am := ⟨Measure.haarMeasure_self⟩
lemma am_i {E : Type*} [NormedAddCommGroup E] {f : Circle → E} (h : Continuous f) : Integrable f am := h.integrable_of_hasCompactSupport (.of_compactSpace _)
def ph (l : ℤ) (u : Circle) : ℂ := (u ^ l : Circle)
@[fun_prop] lemma ph_c (l) : Continuous (ph l) := continuous_subtype_val.comp (continuous_zpow (G := Circle) l)
@[simp] lemma ph_norm (l u) : ‖ph l u‖ = 1 := Circle.norm_coe _
@[simp] lemma ph_zero (u) : ph 0 u = 1 := by simp [ph]
lemma ph_add (l m u) : ph (l + m) u = ph l u * ph m u := by simp only [ph, zpow_add, Circle.coe_mul]
lemma ph_mul (l u v) : ph l (u * v) = ph l u * ph l v := by simp only [ph, mul_zpow, Circle.coe_mul]
lemma ph_conj (l u) : conj (ph l u) = ph (-l) u := by simp only [ph, zpow_neg, Circle.coe_inv_eq_conj]
lemma ph_inv (l u) : ph l u⁻¹ = ph (-l) u := by simp [ph]
lemma ph_exp (l : ℤ) (t) : ph l (Circle.exp t) = Complex.exp ((l * t : ℝ) * I) := by simp [ph, ← Complex.exp_int_mul, mul_assoc]
def m1 : Circle := Circle.exp π
lemma ph_m1 (l) : ph l m1 = (-1) ^ l := by simp [ph, m1]
lemma int_ph (l) : ∫ u, ph l u ∂am = if l = 0 then 1 else 0 := by
  split_ifs with h
  --> h : l = 0  ⊢ ∫ (u : Circle), ph l u ∂am = 1
  · simp [h]
  --> h : ¬l = 0  ⊢ ∫ (u : Circle), ph l u ∂am = 0
  have := integral_mul_left_eq_self (μ := am) (ph l) (Circle.exp (π / l))
  --> this : ∫ (x : Circle), ph l (Circle.exp (π / ↑l) * x) ∂am = ∫ (x : Circle), ph l x ∂am
  simp only [ph_mul, integral_const_mul, ph_exp, mul_div_cancel₀ π (Int.cast_ne_zero.2 h), Complex.exp_pi_mul_I] at this
  --> this : -1 * ∫ (a : Circle), ph l a ∂am = ∫ (a : Circle), ph l a ∂am
  linear_combination -this / 2
def pw (x : ℂ) (u : Circle) : ℂ := Complex.exp (ph (-1) u / 2 * x - ph 1 u / 2 * conj x)
@[fun_prop] lemma pw_c : Continuous fun p : ℂ × Circle => pw p.1 p.2 := by unfold pw; /-> ⊢ Continuous fun p => Complex.exp (ph (-1) p.2 / 2 * p.1 - ph 1 p.2 / 2 * (starRingEnd ℂ) p.1) -/ fun_prop
@[simp] lemma pw_norm (x u) : ‖pw x u‖ = 1 := by simp [pw, Complex.norm_exp, ← ph_conj]; /-> ⊢ (ph 1 u).re / 2 * x.re - -(ph 1 u).im / 2 * x.im - ((ph 1 u).re / 2 * x.re + (ph 1 u).im / 2 * x.im) = 0 -/ ring
lemma pw_conj (x u) : conj (pw x u) = pw (-x) u := by simp [pw, ← Complex.exp_conj, ph_conj, map_ofNat]; /-> ⊢ Complex.exp (ph 1 u / 2 * (starRingEnd ℂ) x - ph (-1) u / 2 * x) = Complex.exp (-(ph (-1) u / 2 * x) + ph 1 u / 2 * (starRingEnd ℂ) x) -/ ring_nf
lemma pw_add (x y u) : pw (x + y) u = pw x u * pw y u := by simp [pw, ← Complex.exp_add]; /-> ⊢ Complex.exp (ph (-1) u / 2 * (x + y) - ph 1 u / 2 * ((starRingEnd ℂ) x + (starRingEnd ℂ) y)) = Complex.exp (ph (-1) u / 2 * x - ph 1 u / 2 * (starRingEnd ℂ) x + (ph (-1) u / 2 * y - ph 1 u / 2 * (starRingEnd ℂ) y)) -/ ring_nf
def Bs (l : ℤ) (x : ℂ) : ℂ := ∫ u, ph l u * pw x u ∂am
lemma Bs_rot (l x n) : Bs l (x * ph 1 n) = ph l n * Bs l x := by
  rw [Bs, ← integral_mul_left_eq_self _ n, Bs, ← integral_const_mul]
  --> ⊢ ∫ (x_1 : Circle), ph l (n * x_1) * pw (x * ph 1 n) (n * x_1) ∂am = ∫ (a : Circle), ph l n * (ph l a * pw x a) ∂am
  congr; ext u; rw [ph_mul, mul_assoc]; unfold pw; congr 3
  --> u : Circle
  --> ⊢ ph (-1) (n * u) / 2 * (x * ph 1 n) - ph 1 (n * u) / 2 * (starRingEnd ℂ) (x * ph 1 n) = ph (-1) u / 2 * x - ph 1 u / 2 * (starRingEnd ℂ) x
  have := ph_add 1 (-1) n
  --> this : ph (1 + -1) n = ph 1 n * ph (-1) n
  simp [ph_mul, ph_conj] at *; /-> this : 1 = ph 1 n * ph (-1) n  ⊢ ph (-1) n * ph (-1) u / 2 * (x * ph 1 n) - ph 1 n * ph 1 u / 2 * ((starRingEnd ℂ) x * ph (-1) n) = … -/ linear_combination -(ph (-1) u / 2 * x - ph 1 u / 2 * conj x) * this
lemma Bs_conj (l x) : conj (Bs l x) = Bs (-l) (-x) := by simp [Bs, ← integral_conj, ph_conj, pw_conj]
lemma Bs_real (l) (x : ℝ) : conj (Bs l x) = Bs l x := by
  rw [Bs_conj, Bs, ← integral_inv_eq_self]; simp [Bs, pw, ph_inv]; congr! 4; /-> x✝ : Circle  ⊢ -(ph 1 x✝ / 2 * ↑x) + ph (-1) x✝ / 2 * ↑x = ph (-1) x✝ / 2 * ↑x - ph 1 x✝ / 2 * ↑x -/ ring
lemma Bs_norm (l x) : ‖Bs l x‖ ≤ 1 := (norm_integral_le_integral_norm _).trans (by simp)
def cC : ℂ →L[ℝ] ℂ := Complex.conjCLE
lemma Bs_der (l x) : HasFDerivAt (Bs l) ((Bs (l - 1) x / 2) • ContinuousLinearMap.id ℝ ℂ - (Bs (l + 1) x / 2) • cC) x := by
  refine (hasFDerivAt_integral_of_dominated_of_fderiv_le (μ := am) (F := fun x u => ph l u * pw x u) (F' := fun x u => (ph (l - 1) u * pw x u / 2) • ContinuousLinearMap.id ℝ ℂ - (ph (l + 1) u * pw x u / 2) • cC)
    univ_mem (.of_forall fun _ => (am_i (by fun_prop)).1) (am_i (by fun_prop)) (am_i (by fun_prop)).1 (.of_forall fun u x _ => ?_) (integrable_const 1) (.of_forall fun u x _ => ?_)).congr_fderiv ?_
  --> u : Circle;  x✝ : x ∈ Set.univ
  --> ⊢ ‖(ph (l - 1) u * pw x u / 2) • ContinuousLinearMap.id ℝ ℂ - (ph (l + 1) u * pw x u / 2) • cC‖ ≤ 1
  · refine (norm_sub_le _ _).trans ?_; simp [norm_smul, cC]; /-> ⊢ 2⁻¹ + 2⁻¹ ≤ 1 -/ norm_num
  --> u : Circle;  x✝ : x ∈ Set.univ
  --> ⊢ HasFDerivAt (fun x => ph l u * pw x u) ((ph (l - 1) u * pw x u / 2) • ContinuousLinearMap.id ℝ ℂ - (ph (l + 1) u * pw x u / 2) • cC) x
  · refine ((((hasFDerivAt_id x).const_mul _).sub (cC.hasFDerivAt.const_mul _)).cexp.const_mul _).congr_fderiv ?_
    --> ⊢ ph l u • Complex.exp (((fun y => ph (-1) u / 2 * id y) - fun y => ph 1 u / 2 * cC y) x) • ((ph (-1) u / 2) • ContinuousLinearMap.id ℝ ℂ - (ph 1 u / 2) • cC) = … - (ph (l + 1) u * pw x u / 2) • cC
    ext v; simp [pw, cC, sub_eq_add_neg l, ph_add]; /-> v : ℂ  ⊢ ph l u * (Complex.exp (ph (-1) u / 2 * x - ph 1 u / 2 * (starRingEnd ℂ) x) * (ph (-1) u / 2 * v - ph 1 u / 2 * (starRingEnd ℂ) v)) = ph l u * ph (-1) u * Complex.exp (ph (-1) u / 2 * x - ph 1 u / 2 * (starRingEnd ℂ) x) / 2 * v - ph l u * ph 1 u * Complex.exp (ph (-1) u / 2 * x - ph 1 u / 2 * (starRingEnd ℂ) x) / 2 * (starRingEnd ℂ) v -/ ring
  --> ⊢ ∫ (a : Circle), (ph (l - 1) a * pw x a / 2) • ContinuousLinearMap.id ℝ ℂ - (ph (l + 1) a * pw x a / 2) • cC ∂am = … - (Bs (l + 1) x / 2) • cC
  · rw [integral_sub (am_i (by fun_prop)) (am_i (by fun_prop))]; /-> ⊢ ∫ (a : Circle), … ∂am - ∫ (a : Circle), (ph (l + 1) a * pw x a / 2) • cC ∂am = … -/ simp only [integral_smul_const, integral_div, Bs]
@[fun_prop] lemma Bs_c (l) : Continuous (Bs l) := continuous_iff_continuousAt.2 fun x => (Bs_der l x).continuousAt
@[fun_prop] lemma Bs_d (l) : ContDiff ℝ 1 (Bs l) := contDiff_one_iff_hasFDerivAt.2 ⟨_, by fun_prop, Bs_der l⟩
def bb (k t : ℝ) (l : ℤ) (x : ℂ) : ℂ := Bs l (k * x) * ga t x
def bd (k t : ℝ) (l : ℤ) (x : ℂ) : ℂ := k * bb k t (l - 1) x - 2 * t * conj x * bb k t l x
lemma ga_C (t x) : (ga t x : ℂ) = Complex.exp (-t * (x * cC x)) := by simp [ga, cC, Complex.mul_conj']
@[fun_prop] lemma bb_d (k t l) : ContDiff ℝ 1 (bb k t l) := by unfold bb; simp only [ga_C]; /-> ⊢ ContDiff ℝ 1 fun x => Bs l (↑k * x) * Complex.exp (-↑t * (x * cC x)) -/ fun_prop
@[fun_prop] lemma bb_c (k t l) : Continuous (bb k t l) := (bb_d k t l).continuous
lemma bb_W (k t l x) : WD (bb k t l) (bd k t l x) x := by
  unfold bd bb; simp only [ga_C]
  --> ⊢ WD (fun x => Bs l (↑k * x) * Complex.exp (-↑t * (x * cC x))) (↑k * (Bs (l - 1) (↑k * x) * Complex.exp (-↑t * (x * cC x))) - 2 * ↑t * (starRingEnd ℂ) x * (Bs l (↑k * x) * Complex.exp (-↑t * (x * cC x)))) x
  refine ⟨_, ((Bs_der l _).comp x ((hasFDerivAt_id x).const_mul (k : ℂ))).mul (((hasFDerivAt_id x).mul cC.hasFDerivAt).const_mul (-t : ℂ)).cexp, ?_⟩
  simp [cC]; ring_nf; simp; ring_nf
def At (k t : ℝ) (l : ℤ) (r : ℝ) : ℝ := (Bs l (k * r : ℝ)).re * exp (-t * r ^ 2)
def Ad (k t : ℝ) (l : ℤ) (r : ℝ) : ℝ := k * At k t (l - 1) r + -(2 * t) * (r * At k t l r)
lemma bb_pol (k t l) (r : ℝ) (n) : bb k t l (r * ph 1 n) = ph l n * At k t l r := by
  rw [bb, ← mul_assoc, Bs_rot, At, Complex.ofReal_mul, Complex.conj_eq_iff_re.1 (Bs_real _ _)]; /-> ⊢ ph l n * Bs l (↑k * ↑r) * ↑(ga t (↑r * ph 1 n)) = ph l n * (Bs l ↑(k * r) * ↑(rexp (-t * r ^ 2))) -/ simp [ga, mul_assoc]
lemma bd_pol (k t l) (r : ℝ) (n) : bd k t l (r * ph 1 n) = ph (l - 1) n * Ad k t l r := by
  simp [bd, Ad, bb_pol, ph_conj, sub_eq_add_neg l, ph_add]; /-> ⊢ ↑k * (ph l n * ph (-1) n * ↑(At k t (l + -1) r)) - 2 * ↑t * (↑r * ph (-1) n) * (ph l n * ↑(At k t l r)) = ph l n * ph (-1) n * (↑k * ↑(At k t (l + -1) r) + -(2 * ↑t * (↑r * ↑(At k t l r)))) -/ ring
lemma bb_conj (k t l x) : conj (bb k t l x) = (-1) ^ (-l) * bb k t (-l) x := by
  have := Bs_rot (-l) (k * x) m1
  --> this : Bs (-l) (↑k * x * ph 1 m1) = ph (-l) m1 * Bs (-l) (↑k * x)
  simp [ph_m1] at this; /-> this : Bs (-l) (-(↑k * x)) = ((-1) ^ l)⁻¹ * Bs (-l) (↑k * x) -/ simp [bb, Bs_conj, this, mul_assoc]
lemma bb_norm (k t l x) : ‖bb k t l x‖ ≤ ga t x := by simpa [bb] using mul_le_of_le_one_left (ga_pos t x).le (Bs_norm _ _)
def dl (c : ℝ) (l : ℤ) : ℂ := c * if l = 0 then 1 else 0
lemma bb_zero (k t l) : bb k t l 0 = dl 1 l := by simp [bb, Bs, pw, int_ph, dl]
lemma pw_ga (k : ℝ) {t} (h : 0 < t) (u) : ∫ x, pw (k * x) u * ga t x = (π / t * exp (-k ^ 2 / (4 * t)) : ℝ) := by
  convert GaussianFourier.integral_cexp_neg_mul_sq_norm_add (b := t) h (k * I) (I * ph 1 u) using 1
  --> ⊢ … = ∫ (v : ℂ), Complex.exp (-↑t * ↑‖v‖ ^ 2 + ↑k * I * ↑(inner ℝ (I * ph 1 u) v))
  · congr; ext x; rw [pw, ga, Complex.ofReal_exp, ← Complex.exp_add, ← ph_conj]; congr 1; /-> x : ℂ  ⊢ (starRingEnd ℂ) (ph 1 u) / 2 * (↑k * x) - ph 1 u / 2 * (starRingEnd ℂ) (↑k * x) + ↑(-t * ‖x‖ ^ 2) = -↑t * ↑‖x‖ ^ 2 + ↑k * I * ↑(inner ℝ (I * ph 1 u) x) -/ apply Complex.ext <;> simp [sq] <;> ring
  --> ⊢ ↑(π / t * rexp (-k ^ 2 / (4 * t))) = (↑π / ↑t) ^ (↑(Module.finrank ℝ ℂ) / 2) * Complex.exp ((↑k * I) ^ 2 * ↑‖I * ph 1 u‖ ^ 2 / (4 * ↑t))
  · simp [mul_pow]
lemma int_bb (k) {t} (h : 0 < t) (l) : ∫ x, bb k t l x = dl (π / t * exp (-k ^ 2 / (4 * t))) l := by
  simp only [bb, Bs, ← integral_mul_const]
  --> ⊢ ∫ (x : ℂ), ∫ (a : Circle), ph l a * pw (↑k * x) a * ↑(ga t x) ∂am = dl (π / t * rexp (-k ^ 2 / (4 * t))) l
  rw [integral_integral_swap]
  --> ⊢ ∫ (y : Circle), ∫ (x : ℂ), ph l y * pw (↑k * x) y * ↑(ga t x) ∂am = dl (π / t * rexp (-k ^ 2 / (4 * t))) l
  · simp only [mul_assoc, integral_const_mul, pw_ga k h, integral_mul_const, int_ph]; /-> ⊢ (if l = 0 then 1 else 0) * ↑(π / t * rexp (-k ^ 2 / (4 * t))) = dl (π / t * rexp (-k ^ 2 / (4 * t))) l -/ exact mul_comm _ _
  --> ⊢ Integrable (Function.uncurry fun x a => ph l a * pw (↑k * x) a * ↑(ga t x)) (volume.prod am)
  · exact ((ga_i h).comp_fst _).mono' (Continuous.aestronglyMeasurable (by unfold Function.uncurry; fun_prop)) (by simp [Function.uncurry])

variable {ι : Type} [Fintype ι] [DecidableEq ι]
lemma form_nn {Ω : Type} [MeasurableSpace Ω] (P : Measure Ω) [IsFiniteMeasure P] (n) (f : ι → Ω → ℂ) (g : ℂ → Ω → ℂ) (mf : ∀ i, Measurable (f i)) (mg : Measurable ↿g) (C) (bf : ∀ i w, ‖f i w‖ ≤ C) (bg : ∀ y w, ‖g y w‖ ≤ C) :
    0 ≤ ∑ i, ∑ j, ∫ w, inner ℝ (f i w) (f j w) ∂P - 2 * ∑ i, ∫ y, ∫ w, inner ℝ (f i w) (g y w) ∂P ∂nu n + ∫ z, ∫ y, ∫ w, inner ℝ (g z w) (g y w) ∂P ∂nu n ∂nu n := by
  have b {u v : ℂ} (a : ‖u‖ ≤ C) (b : ‖v‖ ≤ C) : |inner ℝ u v| ≤ C * C := (abs_real_inner_le_norm _ _).trans (mul_le_mul a b (norm_nonneg _) ((norm_nonneg _).trans a))
  have i0 (w) : Integrable (g · w) (nu n) := .of_bound (Measurable.aestronglyMeasurable (by fun_prop)) C (by simp [bg])
  have i1 (i j) : Integrable (fun w => inner ℝ (f i w) (f j w)) P := bdd_i _ (fun _ => b (bf _ _) (bf _ _)) (by fun_prop)
  have i2 (i) : Integrable (Function.uncurry fun w y => inner ℝ (f i w) (g y w)) (P.prod (nu n)) := bdd_i _ (fun _ => b (bf _ _) (bg _ _)) (by unfold Function.uncurry; /-> i : ι  ⊢ Measurable fun a => (fun w y => inner ℝ (f i w) (g y w)) a.1 a.2 -/ fun_prop)
  have i3 : Integrable (Function.uncurry fun w (y : ℂ × ℂ) => inner ℝ (g y.1 w) (g y.2 w)) (P.prod ((nu n).prod (nu n))) := bdd_i _ (fun _ => b (bg _ _) (bg _ _)) (by unfold Function.uncurry; /-> ⊢ Measurable fun a => (fun w y => inner ℝ (g y.1 w) (g y.2 w)) a.1 a.2 -/ fun_prop)
  refine (HI.mk (integrable_zero _ _ _) (by simp)).le (((HI.sum _ fun i _ => .sum _ fun j _ => hi (i1 i j)).sub ((HI.sum _ fun i _ => ⟨(i2 i).integral_prod_left, integral_integral_swap (i2 i)⟩).mul 2)).add ⟨i3.integral_prod_left, (integral_integral_swap i3).trans (integral_prod _ i3.integral_prod_right)⟩) ?_
  --> ⊢ ∀ᵐ (x : Ω) ∂P, 0 x ≤ ∑ i, ∑ i_1, inner ℝ (f i x) (f i_1 x) - 2 * ∑ i, ∫ (y : ℂ), Function.uncurry (fun w y => inner ℝ (f i w) (g y w)) (x, y) ∂nu n + ∫ (y : ℂ × ℂ), Function.uncurry (fun w y => inner ℝ (g y.1 w) (g y.2 w)) (x, y) ∂(nu n).prod (nu n)
  filter_upwards [i3.prod_right_ae] with w h
  --> w : Ω
  --> h : Integrable (fun y => Function.uncurry (fun w y => inner ℝ (g y.1 w) (g y.2 w)) (w, y)) ((nu n).prod (nu n))
  --> ⊢ 0 w ≤ ∑ i, ∑ i_1, inner ℝ (f i w) (f i_1 w) - 2 * ∑ i, ∫ (y : ℂ), Function.uncurry … (w, y) ∂nu n + ∫ (y : ℂ × ℂ), Function.uncurry … (w, y) ∂(nu n).prod (nu n)
  rw [integral_prod _ h]
  --> ⊢ 0 w ≤ … + ∫ (x : ℂ), ∫ (y : ℂ), Function.uncurry … (w, x, y) ∂nu n ∂nu n
  simp only [Function.uncurry, integral_inner (i0 w), ← inner_sum, ← sum_inner]
  --> ⊢ 0 w ≤ inner ℝ (∑ i, f i w) (∑ i, f i w) - 2 * inner ℝ (∑ i, f i w) (∫ (x : ℂ), g x w ∂nu n) + ∫ (x : ℂ), inner ℝ (g x w) (∫ (x : ℂ), g x w ∂nu n) ∂nu n
  simp only [real_inner_comm _ (g _ w), integral_inner (i0 w), ← real_inner_sub_sub_self]
  --> ⊢ 0 w ≤ inner ℝ (∑ i, f i w - ∫ (x : ℂ), g x w ∂nu n) (∑ i, f i w - ∫ (x : ℂ), g x w ∂nu n)
  exact real_inner_self_nonneg

section
variable (m : ℕ) (s : ℕ → ℤ)
def KK (C : ℕ → ℕ → ℝ) (f : ℤ → ℂ) (p q : ℕ → ℂ) : ℝ := ∑ a ∈ range m, ∑ b ∈ range m, C a b * (p a * conj (q b) * f (s b - s a)).re
lemma KK_hi {Ω : Type} [MeasurableSpace Ω] {P : Measure Ω} (C p q) {f : ℤ → Ω → ℂ} (h : ∀ l, Integrable (f l) P) : HI P (fun w => KK m s C (f · w) p q) (KK m s C (fun l => ∫ w, f l w ∂P) p q) :=
  .sum _ fun a _ => .sum _ fun b _ => HI.mul ⟨((h _).const_mul _).re, by rw [← integral_const_mul]; exact integral_re ((h _).const_mul _)⟩ _
def Del (n t) (x : ι → ℂ) := ∑ i, df n t (x i) + ∫ y, df n t y ∂nu n
lemma pd1 (k) {t} (h : 0 < t) (L : ℕ → ℝ) (n) (x : ι → ℂ) (p : ι → ℕ → ℂ) (c : ℕ → ℂ) (B) (bp : ∀ i, ∀ a < m, ‖p i a‖ ≤ B) (bc : ∀ a < m, ‖c a‖ ≤ B) :
    let K := fun z => KK m s (fun a b => L a * L b) (bb k t · z)
    0 ≤ ∑ i, ∑ j, K (x i - x j) (p i) (p j) - 2 * ∑ i, ∫ y, K (x i - y) (p i) c ∂nu n + ∫ z, ∫ y, K (z - y) c c ∂nu n ∂nu n := by
  intro K
  --> K : ℂ → (ℕ → ℂ) → (ℕ → ℂ) → ℝ
  --> ⊢ 0 ≤ ∑ i, ∑ j, K (x i - x j) (p i) (p j) - 2 * ∑ i, ∫ (y : ℂ), K (x i - y) (p i) c ∂nu n + ∫ (z : ℂ), ∫ (y : ℂ), K (z - y) c c ∂nu n ∂nu n
  let P := am.prod (ProbabilityTheory.stdGaussian ℂ)
  let e (l : ℤ) (z : ℂ) (w : Circle × ℂ) := ph l w.1 * pw (k * z) w.1 * Complex.exp (inner ℝ w.2 (√(2 * t) • z) * I)
  have en (l z w) : ‖e l z w‖ = 1 := by simp only [e, norm_mul, Complex.norm_exp_ofReal_mul_I]; /-> ⊢ ‖ph l w.1‖ * ‖pw (↑k * z) w.1‖ * 1 = 1 -/ simp
  have ei (l z) : ∫ w, e l z w ∂P = bb k t l z := by
    refine (integral_prod_mul (fun u => ph l u * pw (k * z) u) (fun w : ℂ => Complex.exp (inner ℝ w (√(2 * t) • z) * I))).trans ?_
    --> ⊢ (∫ (x : Circle), ph l x * pw (↑k * z) x ∂am) * ∫ (y : ℂ), Complex.exp (↑(inner ℝ y (√(2 * t) • z)) * I) ∂ProbabilityTheory.stdGaussian ℂ = bb k t l z
    rw [← charFun_apply, ProbabilityTheory.charFun_stdGaussian, ← Complex.ofReal_pow, norm_smul, mul_pow, norm_eq_abs, sq_abs, sq_sqrt (by positivity)]
    --> ⊢ (∫ (x : Circle), ph l x * pw (↑k * z) x ∂am) * Complex.exp (-↑(2 * t * ‖z‖ ^ 2) / 2) = bb k t l z
    unfold bb; congr 1; simp [ga]; /-> ⊢ Complex.exp (-(2 * ↑t * ↑‖z‖ ^ 2) / 2) = Complex.exp (-(↑t * ↑‖z‖ ^ 2)) -/ ring_nf
  have em (a b z y w) : e (b - a) (z - y) w = e (-a) z w * conj (e (-b) y w) := by
    simp only [e, map_mul, ph_conj, pw_conj, ← Complex.exp_conj, Complex.conj_ofReal, Complex.conj_I, sub_eq_add_neg, ph_add, mul_add, pw_add, smul_add, smul_neg, inner_add_right, inner_neg_right, Complex.ofReal_add, Complex.ofReal_neg, add_mul, Complex.exp_add]; /-> ⊢ ph b w.1 * ph (-a) w.1 * (pw (↑k * z) w.1 * pw (↑k * -y) w.1) * (Complex.exp (↑(inner ℝ w.2 (√(2 * t) • z)) * I) * Complex.exp (-↑(inner ℝ w.2 (√(2 * t) • y)) * I)) = ph (-a) w.1 * pw (↑k * z) w.1 * Complex.exp (↑(inner ℝ w.2 (√(2 * t) • z)) * I) * (ph (- -b) w.1 * pw (-(↑k * y)) w.1 * Complex.exp (↑(inner ℝ w.2 (√(2 * t) • y)) * -I)) -/ ring_nf
  let F (p : ℕ → ℂ) (z w) := ∑ a ∈ range m, L a * p a * e (-s a) z w
  have b (p : ℕ → ℂ) (h : ∀ a < m, ‖p a‖ ≤ B) (z w) : ‖F p z w‖ ≤ ∑ a ∈ range m, |L a| * B := norm_sum_le_of_le _ fun a k => by
    --> bp : ∀ (i : ι), ∀ a < m, ‖p✝ i a‖ ≤ B
    --> ei : ∀ (l : ℤ) (z : ℂ), ∫ (w : Circle × ℂ), e l z w ∂P = bb k✝ t l z;  p : ℕ → ℂ
    --> h : ∀ a < m, ‖p a‖ ≤ B;  z : ℂ;  w : Circle × ℂ;  a : ℕ;  k : a ∈ range m
    --> ⊢ ‖↑(L a) * p a * e (-s a) z w‖ ≤ |L a| * B
    simp [en]; gcongr; /-> ⊢ ‖p a‖ ≤ B -/ exact h a (mem_range.1 k)
  have key (p q z y) : ∫ w, inner ℝ (F p z w) (F q y w) ∂P = K (z - y) p q := by
    refine ((KK_hi m s (P := P) (fun a b => L a * L b) p q (f := fun l => e l (z - y)) fun l => .of_bound (Continuous.aestronglyMeasurable (by fun_prop)) 1 (by simp [en])).congr (fun w => ?_) (by simp only [ei, K])).e
    --> w : Circle × ℂ
    --> ⊢ KK m s (fun a b => L a * L b) (fun x => e x (z - y) w) p q = inner ℝ (F p z w) (F q y w)
    rw [real_inner_comm, inner_sum]; refine sum_congr rfl fun a _ => ?_
    --> a : ℕ;  x✝ : a ∈ range m
    --> ⊢ ∑ b ∈ range m, (fun a b => L a * L b) a b * (p a * (starRingEnd ℂ) (q b) * (fun x => e x (z - y) w) (s b - s a)).re = inner ℝ (F q y w) (↑(L a) * p a * e (-s a) z w)
    rw [sum_inner]; refine sum_congr rfl fun b _ => ?_
    --> b : ℕ;  x✝ : b ∈ range m  ⊢ … = inner ℝ (↑(L b) * q b * e (-s b) y w) (↑(L a) * p a * e (-s a) z w)
    simp only [em, Complex.inner, ← Complex.re_ofReal_mul]; congr 1; simp; /-> ⊢ ↑(L a) * ↑(L b) * (p a * (starRingEnd ℂ) (q b) * (e (-s a) z w * (starRingEnd ℂ) (e (-s b) y w))) = ↑(L a) * p a * e (-s a) z w * (↑(L b) * (starRingEnd ℂ) (q b) * (starRingEnd ℂ) (e (-s b) y w)) -/ ring
  simpa only [key] using form_nn P n (fun i => F (p i) (x i)) (F c) (fun i => Continuous.measurable (by fun_prop)) (Continuous.measurable (by fun_prop)) _ (fun i => b _ (bp i) _) (b c bc)

def Form (C : ℕ → ℕ → ℝ) (k t : ℝ) (n : ℕ) (x : ι → ℂ) (p : ι → ℕ → ℂ) (c : ℕ → ℂ) : ℝ :=
  ∑ i, ∑ j, KK m s C (bb k t · (x i - x j)) (p i) (p j) - 2 * ∑ i, rho * KK m s C (dl (π / t * exp (-k ^ 2 / (4 * t)))) (p i) c + n ^ 2 * (rho * KK m s C (dl (π / t * exp (-k ^ 2 / (4 * t)))) c c)
lemma Del_le {t t'} (h : 0 < t) (h' : t ≤ t') (n) (x : ι → ℂ) : ∑ i, df n t' (x i) ≤ 2 * t / t' * ∑ i, df n t (x i) ∧ ∫ y, df n t' y ∂nu n ≤ 2 * t / t' * ∫ y, df n t y ∂nu n :=
  ⟨by rw [mul_sum]; exact sum_le_sum fun _ _ => df_le h h' _ _, (hi (df_i (h.trans_le h') n)).le ((hi (df_i h n)).mul _) (.of_forall (df_le h h' _))⟩
lemma pd2 (k) {t0 t} (h0 : 0 < t0) (h1 : t0 ≤ t) (L : ℕ → ℝ) : ∃ B, ∀ n N (x : Fin N → ℂ) (p : Fin N → ℕ → ℂ) (c : ℕ → ℂ), (∀ i, ∀ a < m, ‖p i a‖ ≤ 1) → (∀ a < m, ‖c a‖ ≤ 1) →
    0 ≤ Form m s (fun a b => L a * L b) k t n x p c + B * Del n t0 x := by
  have h := h0.trans_le h1
  --> h : 0 < t
  let B := ∑ a ∈ range m, ∑ b ∈ range m, |L a * L b|
  refine ⟨2 * rho * B * (2 * t0 / t), fun n N x p c bp bc => ?_⟩
  --> n N : ℕ;  x : Fin N → ℂ;  p : Fin N → ℕ → ℂ;  c : ℕ → ℂ;  bp : ∀ (i : Fin N), ∀ a < m, ‖p i a‖ ≤ 1
  --> bc : ∀ a < m, ‖c a‖ ≤ 1
  --> ⊢ 0 ≤ Form m s (fun a b => L a * L b) k t n x p c + 2 * rho * B * (2 * t0 / t) * Del n t0 x
  have a := pd1 m s k h L n x p c 1 bp bc
  --> a : have K := fun z => KK m s (fun a b => L a * L b) fun x => bb k t x z; 0 ≤ ∑ i, ∑ j, K (x i - x j) (p i) (p j) - 2 * ∑ i, ∫ (y : ℂ), K (x i - y) (p i) c ∂nu n + ∫ (z : ℂ), ∫ (y : ℂ), K (z - y) c c ∂nu n ∂nu n
  have key (p : ℕ → ℂ) (bp : ∀ a < m, ‖p a‖ ≤ 1) := conv_le (C := B) (f := fun z => KK m s (fun a b => L a * L b) (bb k t · z) p c) h (by unfold KK; fun_prop) (fun u => by
    --> bp✝ : ∀ (i : Fin N), ∀ a < m, ‖p✝ i a‖ ≤ 1
    --> a : have K := …; 0 ≤ ∑ i, ∑ j, K (x i - x j) (p✝ i) (p✝ j) - 2 * ∑ i, ∫ (y : ℂ), K (x i - y) (p✝ i) c ∂nu n + …
    --> p : ℕ → ℂ;  bp : ∀ a < m, ‖p a‖ ≤ 1;  u : ℂ
    --> ⊢ |KK m s (fun a b => L a * L b) (fun x => bb k t x u) p c| ≤ B * ga t u
    simp only [B, sum_mul]
    --> ⊢ |KK m s (fun a b => L a * L b) (fun x => bb k t x u) p c| ≤ ∑ x ∈ range m, ∑ i ∈ range m, |L x * L i| * ga t u
    refine norm_sum_le_of_le (E := ℝ) _ fun a ha => norm_sum_le_of_le _ fun b hb => ?_
    --> a : ℕ;  ha : a ∈ range m;  b : ℕ;  hb : b ∈ range m
    --> ⊢ ‖(fun a b => L a * L b) a b * (p a * (starRingEnd ℂ) (c b) * (fun x => bb k t x u) (s b - s a)).re‖ ≤ |L a * L b| * ga t u
    rw [norm_eq_abs, abs_mul]; gcongr
    --> ⊢ |(p a * (starRingEnd ℂ) (c b) * (fun x => bb k t x u) (s b - s a)).re| ≤ ga t u
    refine (Complex.abs_re_le_norm _).trans ?_
    --> ⊢ ‖p a * (starRingEnd ℂ) (c b) * (fun x => bb k t x u) (s b - s a)‖ ≤ ga t u
    simp only [norm_mul, Complex.norm_conj]; grw [bp a (mem_range.1 ha), bc b (mem_range.1 hb), bb_norm]; simp) n
  --> key : ∀ (p : ℕ → ℂ), (∀ a < m, ‖p a‖ ≤ 1) → ∀ (x : ℂ), |∫ (y : ℂ), KK m s (fun a b => L a * L b) (fun x_1 => bb k t x_1 (x - y)) p c ∂nu n - rho * ∫ (u : ℂ), KK m s (fun a b => L a * L b) (fun x => bb k t x u) p c| ≤ rho * (B * df n t x)
  simp only [(KK_hi m s _ _ _ fun l => (ga_i h).mono' (bb_c k t l).aestronglyMeasurable (.of_forall (bb_norm k t l))).e, int_bb k h, abs_sub_le_iff] at key
  --> key : ∀ (p : ℕ → ℂ), (∀ a < m, ‖p a‖ ≤ 1) → ∀ (x : ℂ), … - rho * KK m s (fun a b => L a * L b) (fun l => dl (π / t * rexp (-k ^ 2 / (4 * t))) l) p c ≤ rho * (B * df n t x) ∧ rho * KK m s (fun a b => L a * L b) (fun l => dl (π / t * rexp (-k ^ 2 / (4 * t))) l) p c - ∫ (y : ℂ), KK m s (fun a b => L a * L b) (fun x_1 => bb k t x_1 (x - y)) p c ∂nu n ≤ rho * (B * df n t x)
  have b := sum_le_sum (s := univ) fun i _ => (key _ (bp i) (x i)).2
  --> b : ∑ i, (rho * KK m s (fun a b => L a * L b) (fun l => dl (π / t * rexp (-k ^ 2 / (4 * t))) l) (p i) c - ∫ (y : ℂ), KK m s (fun a b => L a * L b) (fun x_1 => bb k t x_1 (x i - y)) (p i) c ∂nu n) ≤ ∑ i, rho * (B * df n t (x i))
  have i := ((hi (df_i h n)).mul B).mul rho
  --> i : HI (nu n) (fun x => rho * (B * df n t x)) (rho * (B * ∫ (x : ℂ), df n t x ∂nu n))
  have j := i.i.mono' ((StronglyMeasurable.integral_prod_right (ν := nu n) (f := fun z y => KK m s (fun a b => L a * L b) (bb k t · (z - y)) c c) (by exact Continuous.stronglyMeasurable (by unfold KK Function.uncurry; fun_prop))).aestronglyMeasurable.sub (aestronglyMeasurable_const (b := rho * KK m s (fun a b => L a * L b) (dl (π / t * exp (-k ^ 2 / (4 * t)))) c c))) (.of_forall fun z => by exact abs_sub_le_iff.2 (key c bc z))
  --> j : Integrable ((fun x => ∫ (y : ℂ), KK m s (fun a b => L a * L b) (fun x_1 => bb k t x_1 (x - y)) c c ∂nu n) - fun x => rho * KK m s (fun a b => L a * L b) (dl (π / t * rexp (-k ^ 2 / (4 * t)))) c c) (nu n)
  have d := ((hi (integrable_add_const_iff.1 j)).sub (hi (integrable_const _))).le i (.of_forall fun z => (key c bc z).1)
  --> d : ∫ (x : ℂ), ∫ (y : ℂ), KK m s (fun a b => L a * L b) (fun x_1 => bb k t x_1 (x - y)) c c ∂nu n ∂nu n - ∫ (x : ℂ), rho * KK m s (fun a b => L a * L b) (fun l => dl (π / t * rexp (-k ^ 2 / (4 * t))) l) c c ∂nu n ≤ rho * (B * ∫ (x : ℂ), df n t x ∂nu n)
  simp only [sum_sub_distrib, ← mul_sum, integral_const, nu_univ, smul_eq_mul, Form, Del] at a b d ⊢
  --> a : 0 ≤ ∑ x_1, ∑ x_2, KK m s (fun a b => L a * L b) (fun x_3 => bb k t x_3 (x x_1 - x x_2)) (p x_1) (p x_2) - 2 * ∑ x_1, ∫ (y : ℂ), KK m s (fun a b => L a * L b) (fun x_2 => bb k t x_2 (x x_1 - y)) (p x_1) c ∂nu n + ∫ (z : ℂ), ∫ (y : ℂ), KK m s (fun a b => L a * L b) (fun x => bb k t x (z - y)) c c ∂nu n ∂nu n
  --> b : rho * ∑ i, … - ∑ x_1, ∫ (y : ℂ), KK m s (fun a b => L a * L b) (fun x_2 => bb k t x_2 (x x_1 - y)) (p x_1) c ∂nu n ≤ rho * (B * ∑ i, df n t (x i))
  --> d : … - ↑n ^ 2 * (rho * …) ≤ …
  --> ⊢ 0 ≤ ∑ i, ∑ j, KK m s (fun a b => L a * L b) (fun x_1 => bb k t x_1 (x i - x j)) (p i) (p j) - 2 * (rho * ∑ i, KK m s (fun a b => L a * L b) (dl (π / t * rexp (-k ^ 2 / (4 * t)))) (p i) c) + ↑n ^ 2 * (rho * KK m s (fun a b => L a * L b) (dl (π / t * rexp (-k ^ 2 / (4 * t)))) c c) + 2 * rho * B * (2 * t0 / t) * (∑ i, df n t0 (x i) + ∫ (y : ℂ), df n t0 y ∂nu n)
  have q : 0 ≤ rho * B := mul_nonneg rho_pos.le (by positivity)
  have := Del_le h0 h1 n x
  --> this : ∑ i, df n t (x i) ≤ 2 * t0 / t * ∑ i, df n t0 (x i) ∧ ∫ (y : ℂ), df n t y ∂nu n ≤ 2 * t0 / t * ∫ (y : ℂ), df n t0 y ∂nu n
  linarith [mul_le_mul_of_nonneg_left this.1 q, mul_le_mul_of_nonneg_left this.2 q, mul_nonneg q (integral_nonneg (μ := nu n) (df_nn n t))]
lemma pd3 (k) {t0 t} (h0 : 0 < t0) (h1 : t0 ≤ t) (L : ℕ → ℕ → ℝ) (R) : ∃ B, ∀ n N (x : Fin N → ℂ) (p : Fin N → ℕ → ℂ) (c : ℕ → ℂ), (∀ i, ∀ a < m, ‖p i a‖ ≤ 1) → (∀ a < m, ‖c a‖ ≤ 1) →
    0 ≤ Form m s (fun a b => ∑ r ∈ range R, L r a * L r b) k t n x p c + B * Del n t0 x := by
  induction R with
  --> ⊢ ∃ B, ∀ (n N : ℕ) (x : Fin N → ℂ) (p : Fin N → ℕ → ℂ) (c : ℕ → ℂ), … → (∀ a < m, ‖c a‖ ≤ 1) → 0 ≤ Form m s (fun a b => ∑ r ∈ range 0, L r a * L r b) k t n x p c + B * Del n t0 x
  | zero => exact ⟨0, by simp [Form, KK]⟩
  | succ R h =>
    --> h : ∃ B, ∀ (n N : ℕ) (x : Fin N → ℂ) (p : Fin N → ℕ → ℂ) (c : ℕ → ℂ), (∀ (i : Fin N), ∀ a < m, ‖p i a‖ ≤ 1) → (∀ a < m, ‖c a‖ ≤ 1) → 0 ≤ Form m s (fun a b => ∑ r ∈ range R, L r a * L r b) k t n x p c + B * Del n t0 x
    --> ⊢ ∃ B, ∀ (n N : ℕ) (x : Fin N → ℂ) (p : Fin N → ℕ → ℂ) (c : ℕ → ℂ), … → (∀ a < m, ‖c a‖ ≤ 1) → 0 ≤ Form m s (fun a b => ∑ r ∈ range (R + 1), L r a * L r b) k t n x p c + B * Del n t0 x
    obtain ⟨A, a⟩ := h
    --> A : ℝ
    --> a : ∀ (n N : ℕ) (x : Fin N → ℂ) (p : Fin N → ℕ → ℂ) (c : ℕ → ℂ), (∀ (i : Fin N), ∀ a < m, ‖p i a‖ ≤ 1) → (∀ a < m, ‖c a‖ ≤ 1) → 0 ≤ Form m s (fun a b => ∑ r ∈ range R, L r a * L r b) k t n x p c + A * Del n t0 x
    obtain ⟨B, b⟩ := pd2 m s k h0 h1 (L R)
    --> B : ℝ
    --> b : ∀ (n N : ℕ) (x : Fin N → ℂ) (p : Fin N → ℕ → ℂ) (c : ℕ → ℂ), (∀ (i : Fin N), ∀ a < m, ‖p i a‖ ≤ 1) → (∀ a < m, ‖c a‖ ≤ 1) → 0 ≤ Form m s (fun a b => L R a * L R b) k t n x p c + B * Del n t0 x
    refine ⟨A + B, fun n N x p c u v => (add_nonneg (a n N x p c u v) (b n N x p c u v)).trans_eq ?_⟩
    --> n N : ℕ;  x : Fin N → ℂ;  p : Fin N → ℕ → ℂ;  c : ℕ → ℂ;  u : ∀ (i : Fin N), ∀ a < m, ‖p i a‖ ≤ 1
    --> v : ∀ a < m, ‖c a‖ ≤ 1
    --> ⊢ Form m s (fun a b => ∑ r ∈ range R, L r a * L r b) k t n x p c + A * Del n t0 x + (Form m s (fun a b => L R a * L R b) k t n x p c + B * Del n t0 x) = … + (A + B) * Del n t0 x
    simp only [Form, KK, sum_range_succ, add_mul, mul_add, sum_add_distrib]; ring
end

lemma Dg_ge {t} (h : 0 < t) (n) (x : Fin (n ^ 2) → ℂ) (u : ℝ) : -n ^ 2 + u * rho * (2 * t * (∑ i, df n t (x i) - ∫ y, df n t y ∂nu n) - u * t * π * n ^ 2) ≤ Dg n t x := by
  have a := pd1 1 0 0 h 1 n x (fun _ _ => 1) (fun _ => (1 - u * t : ℝ)) (max _ _) (fun _ _ _ => le_max_left _ _) (fun _ _ => le_max_right ‖(1 : ℂ)‖ ‖((1 - u * t : ℝ) : ℂ)‖)
  --> a : have K := fun z => KK 1 0 (fun a b => 1 a * 1 b) fun x => bb 0 t x z; 0 ≤ (∑ i, ∑ j, K (x i - x j) (fun x => 1) fun x => 1) - 2 * ∑ i, ∫ (y : ℂ), K (x i - y) (fun x => 1) fun x => ↑(1 - u * t) ∂nu n + ∫ (z : ℂ), ∫ (y : ℂ), K (z - y) (fun x => ↑(1 - u * t)) fun x => ↑(1 - u * t) ∂nu n ∂nu n
  simp [KK, bb, Bs, pw, integral_const_mul, ← mul_sum] at a
  --> a : 0 ≤ ∑ x_1, ∑ j, ga t (x x_1 - x j) - 2 * ((1 - u * t) * ∑ i, ∫ (a : ℂ), ga t (x i - a) ∂nu n) + (1 - u * t) * (1 - u * t) * ∫ (a : ℂ), ∫ (a_1 : ℂ), ga t (a - a_1) ∂nu n ∂nu n
  simp only [← Bg.eq_1] at a
  --> a : 0 ≤ ∑ x_1, ∑ j, ga t (x x_1 - x j) - 2 * ((1 - u * t) * ∑ x_1, Bg n t (x x_1)) + (1 - u * t) * (1 - u * t) * ∫ (a : ℂ), Bg n t a ∂nu n
  rw [Dg]; rw [int_Bg h] at *
  --> a : 0 ≤ … + (1 - u * t) * (1 - u * t) * (rho * (↑n ^ 2 * (π / t) - ∫ (y : ℂ), df n t y ∂nu n))
  --> ⊢ … ≤ ∑ i, ∑ j ∈ univ.erase i, ga t (x i - x j) - 2 * ∑ i, Bg n t (x i) + rho * (↑n ^ 2 * (π / t) - ∫ (y : ℂ), df n t y ∂nu n)
  simp [Bg_eq h, ← mul_sum] at a ⊢
  --> a : 0 ≤ ∑ x_1, ∑ j, ga t (x x_1 - x j) - 2 * ((1 - u * t) * (rho * (↑n ^ 2 * (π / t) - ∑ x_1, df n t (x x_1)))) + …
  --> ⊢ … ≤ ↑n ^ 2 + (∑ x_1, ∑ j, ga t (x x_1 - x j) - ↑n ^ 2 - 2 * (rho * (↑n ^ 2 * (π / t) - ∑ i, df n t (x i))) + …)
  have e : π = π / t * t := by field_simp
  generalize π / t = w at *
  --> w : ℝ
  --> a : 0 ≤ ∑ x_1, ∑ j, ga t (x x_1 - x j) - 2 * ((1 - u * t) * (rho * (↑n ^ 2 * w - ∑ x_1, df n t (x x_1)))) + (1 - u * t) * (1 - u * t) * (rho * (↑n ^ 2 * w - ∫ (y : ℂ), df n t y ∂nu n))
  --> e : π = w * t
  --> ⊢ … ≤ ↑n ^ 2 + (… - 2 * (rho * (↑n ^ 2 * w - ∑ i, df n t (x i))) + rho * (↑n ^ 2 * w - ∫ (y : ℂ), df n t y ∂nu n))
  rw [e]
  --> ⊢ u * rho * (… - u * t * (w * t) * ↑n ^ 2) ≤ …
  linarith [mul_nonneg (mul_nonneg (sq_nonneg (u * t)) rho_pos.le) (integral_nonneg (μ := nu n) (df_nn n t))]
lemma hi_inv {a : ℝ} (h : 0 < a) : HI (volume.restrict (Set.Ioi a)) (fun s => (s ^ 2)⁻¹) a⁻¹ :=
  HI.congr ⟨integrableOn_Ioi_rpow_of_lt (a := -2) (by simp) h, integral_Ioi_rpow_of_lt (by simp) h⟩ (by simp) (by norm_num [rpow_neg_one])
lemma hi_const {a b : ℝ} (h : a ≤ b) (c) : HI (volume.restrict (Set.Ioc a b)) (fun _ => c) ((b - a) * c) := ⟨integrable_const _, by simp [h]⟩
lemma HI.split {a b v : ℝ} {f} (k : HI (volume.restrict (Set.Ioi a)) f v) (h : a ≤ b) : ∃ u, HI (volume.restrict (Set.Ioc a b)) f u ∧ HI (volume.restrict (Set.Ioi b)) f (v - u) := by
  rw [← Set.Ioc_union_Ioi_eq_Ioi h] at k
  --> k : HI (volume.restrict (Set.Ioc a b ∪ Set.Ioi b)) f v
  obtain ⟨i, j⟩ := integrableOn_union.1 k.i
  --> i : IntegrableOn f (Set.Ioc a b) volume;  j : IntegrableOn f (Set.Ioi b) volume
  exact ⟨_, hi i, j, by rw [← k.e, setIntegral_union Set.Ioc_disjoint_Ioi_same measurableSet_Ioi i j]; /-> ⊢ ∫ (x : ℝ) in Set.Ioi b, f x = ((∫ (x : ℝ) in Set.Ioc a b, f x) + ∫ (x : ℝ) in Set.Ioi b, f x) - ∫ (x : ℝ) in Set.Ioc a b, f x -/ simp⟩
def wr (a : ℝ) (z : ℂ) : ℝ := 2 / √π * ∫ s in Set.Ioi a, ga (s ^ 2) z
lemma long {a ε : ℝ} (h : 0 < a) (e : 0 < ε) (C : ℝ) : ∀ᶠ n : ℕ in atTop, ∀ x : Fin (n ^ 2) → ℂ, x.Injective →
    (∑ i, ∑ j ∈ univ.erase i, wr a (x i - x j)) / 2 - n ^ 2 * ((a + rho * π / a + 3 * ε) / √π) + C * Del n (a ^ 2) x ≤ Cou n x := by
  have r := rho_pos
  --> r : 0 < rho
  obtain ⟨K, K0, K1⟩ := exists_pos_lt_mul (show 0 < rho * a ^ 2 by positivity) (√π * C)
  --> K : ℝ;  K0 : 0 < K;  K1 : √π * C < K * (rho * a ^ 2)
  obtain ⟨b, b0, b1⟩ := exists_between (show 0 < min (a / 2) (ε / (4 * K ^ 2 * rho * π)) by positivity)
  --> b : ℝ;  b0 : 0 < b;  b1 : b < min (a / 2) (ε / (4 * K ^ 2 * rho * π))
  obtain ⟨b1, b2⟩ := lt_min_iff.1 b1
  --> b1 : b < a / 2;  b2 : b < ε / (4 * K ^ 2 * rho * π)
  rw [lt_div_iff₀ (by positivity)] at b2
  --> b2 : b * (4 * K ^ 2 * rho * π) < ε
  filter_upwards [int_df (pow_pos b0 2) (show 0 < ε / (4 * K * rho * b ^ 2) by positivity), int_df (pow_pos h 2) (show 0 < ε / (2 * a * rho + K * rho * a ^ 2) by positivity)] with n n1 n2 x hx
  --> n : ℕ;  n1 : ∫ (y : ℂ), df n (b ^ 2) y ∂nu n ≤ ε / (4 * K * rho * b ^ 2) * ↑n ^ 2
  --> n2 : ∫ (y : ℂ), df n (a ^ 2) y ∂nu n ≤ ε / (2 * a * rho + K * rho * a ^ 2) * ↑n ^ 2
  --> x : Fin (n ^ 2) → ℂ;  hx : Function.Injective x
  rw [div_mul_eq_mul_div, le_div_iff₀ (by positivity)] at n1 n2
  --> n1 : (∫ (y : ℂ), df n (b ^ 2) y ∂nu n) * (4 * K * rho * b ^ 2) ≤ ε * ↑n ^ 2
  --> n2 : (∫ (y : ℂ), df n (a ^ 2) y ∂nu n) * (2 * a * rho + K * rho * a ^ 2) ≤ ε * ↑n ^ 2
  obtain ⟨u1, h1, k⟩ := (Cou_eq n hx).split b0.le
  --> u1 : ℝ;  h1 : HI (volume.restrict (Set.Ioc 0 b)) (fun s => Dg n (s ^ 2) x) u1
  --> k : HI (volume.restrict (Set.Ioi b)) (fun s => Dg n (s ^ 2) x) (√π * Cou n x - u1)
  have l2 : b ≤ 2 * b := by linarith
  have l3 : 2 * b ≤ a := by linarith
  obtain ⟨u2, h2, k⟩ := k.split l2
  --> u2 : ℝ;  h2 : HI (volume.restrict (Set.Ioc b (2 * b))) (fun s => Dg n (s ^ 2) x) u2
  --> k : HI (volume.restrict (Set.Ioi (2 * b))) (fun s => Dg n (s ^ 2) x) (√π * Cou n x - u1 - u2)
  obtain ⟨u3, h3, k⟩ := k.split l3
  --> u3 : ℝ;  h3 : HI (volume.restrict (Set.Ioc (2 * b) a)) (fun s => Dg n (s ^ 2) x) u3
  --> k : HI (volume.restrict (Set.Ioi a)) (fun s => Dg n (s ^ 2) x) (√π * Cou n x - u1 - u2 - u3)
  have c1 := (hi_const b0.le (-n ^ 2)).le h1 (ae_restrict_of_forall_mem measurableSet_Ioc fun s m => by simpa using Dg_ge (pow_pos m.1 2) n x 0)
  --> c1 : (b - 0) * -↑n ^ 2 ≤ u1
  have c3 := (hi_const l3 (-n ^ 2)).le h3 (ae_restrict_of_forall_mem measurableSet_Ioc fun s m => by simpa using Dg_ge (pow_pos (show 0 < s by linarith [m.1]) 2) n x 0)
  --> c3 : (a - 2 * b) * -↑n ^ 2 ≤ u3
  have c2 := (hi_const l2 (-n ^ 2 + K / b * rho * ((a ^ 2 * ∑ i, df n (a ^ 2) (x i) - 4 * b ^ 2 * ∫ y, df n (b ^ 2) y ∂nu n) - K / b * (2 * b) ^ 2 * π * n ^ 2))).le h2 (ae_restrict_of_forall_mem measurableSet_Ioc fun s ⟨m, m'⟩ => by
    --> s : ℝ;  x✝ : s ∈ Set.Ioc b (2 * b);  m : b < s;  m' : s ≤ 2 * b
    --> ⊢ -↑n ^ 2 + K / b * rho * (a ^ 2 * ∑ i, df n (a ^ 2) (x i) - 4 * b ^ 2 * ∫ (y : ℂ), df n (b ^ 2) y ∂nu n - K / b * (2 * b) ^ 2 * π * ↑n ^ 2) ≤ Dg n (s ^ 2) x
    have s0 := b0.trans m
    --> s0 : 0 < s
    refine le_trans ?_ (Dg_ge (pow_pos s0 2) n x (K / b))
    --> ⊢ … ≤ -↑n ^ 2 + K / b * rho * (2 * s ^ 2 * (∑ i, df n (s ^ 2) (x i) - ∫ (y : ℂ), df n (s ^ 2) y ∂nu n) - K / b * s ^ 2 * π * ↑n ^ 2)
    gcongr _ + _ * (?_ - _ * ?_ ^ 2 * _ * _)
    --> ⊢ a ^ 2 * ∑ i, df n (a ^ 2) (x i) - 4 * b ^ 2 * ∫ (y : ℂ), df n (b ^ 2) y ∂nu n ≤ 2 * s ^ 2 * (∑ i, df n (s ^ 2) (x i) - ∫ (y : ℂ), df n (s ^ 2) y ∂nu n)
    have p := (Del_le (pow_pos s0 2) (pow_le_pow_left₀ s0.le (m'.trans l3) 2) n x).1
    --> p : ∑ i, df n (a ^ 2) (x i) ≤ 2 * s ^ 2 / a ^ 2 * ∑ i, df n (s ^ 2) (x i)
    have q := (Del_le (pow_pos b0 2) (pow_le_pow_left₀ b0.le m.le 2) n x).2
    --> q : ∫ (y : ℂ), df n (s ^ 2) y ∂nu n ≤ 2 * b ^ 2 / s ^ 2 * ∫ (y : ℂ), df n (b ^ 2) y ∂nu n
    rw [div_mul_eq_mul_div, le_div_iff₀ (by positivity)] at p q; /-> p : (∑ i, df n (a ^ 2) (x i)) * a ^ 2 ≤ 2 * s ^ 2 * ∑ i, df n (s ^ 2) (x i);  q : (∫ (y : ℂ), df n (s ^ 2) y ∂nu n) * s ^ 2 ≤ 2 * b ^ 2 * ∫ (y : ℂ), df n (b ^ 2) y ∂nu n -/ linarith)
  --> c2 : (2 * b - b) * (-↑n ^ 2 + K / b * rho * (a ^ 2 * ∑ i, df n (a ^ 2) (x i) - 4 * b ^ 2 * ∫ (y : ℂ), df n (b ^ 2) y ∂nu n - K / b * (2 * b) ^ 2 * π * ↑n ^ 2)) ≤ u2
  have c4 := ((pair_hi hx _).sub ((hi_inv h).mul (rho * (n ^ 2 * π + 2 * a ^ 2 * ∫ y, df n (a ^ 2) y ∂nu n)))).le k (ae_restrict_of_forall_mem measurableSet_Ioi fun s m => by
    --> s : ℝ;  m : s ∈ Set.Ioi a
    --> ⊢ ∑ i, ∑ j ∈ univ.erase i, ga (s ^ 2) (x i - x j) - rho * (↑n ^ 2 * π + 2 * a ^ 2 * ∫ (y : ℂ), df n (a ^ 2) y ∂nu n) * (s ^ 2)⁻¹ ≤ Dg n (s ^ 2) x
    have s0 := pow_pos (h.trans m) 2
    --> s0 : 0 < s ^ 2
    have q := (Del_le (pow_pos h 2) (pow_le_pow_left₀ h.le (le_of_lt m) 2) n x).2
    --> q : ∫ (y : ℂ), df n (s ^ 2) y ∂nu n ≤ 2 * a ^ 2 / s ^ 2 * ∫ (y : ℂ), df n (a ^ 2) y ∂nu n
    rw [Dg, int_Bg s0]; simp only [Bg_eq s0, ← mul_sum, sum_sub_distrib, sum_const, card_fin, nsmul_eq_mul, Nat.cast_pow]
    --> ⊢ … ≤ ∑ i, ∑ j ∈ univ.erase i, ga (s ^ 2) (x i - x j) - 2 * (rho * (↑n ^ 2 * (π / s ^ 2) - ∑ x_1, df n (s ^ 2) (x x_1))) + rho * (↑n ^ 2 * (π / s ^ 2) - ∫ (y : ℂ), df n (s ^ 2) y ∂nu n)
    linear_combination rho * q + 2 * rho * sum_nonneg (s := univ) fun i _ => df_nn n (s ^ 2) (x i))
  --> c4 : (∑ i, ∑ j ∈ univ.erase i, ∫ (s : ℝ) in Set.Ioi a, ga (s ^ 2) (x i - x j)) - rho * (↑n ^ 2 * π + 2 * a ^ 2 * ∫ (y : ℂ), df n (a ^ 2) y ∂nu n) * a⁻¹ ≤ √π * Cou n x - u1 - u2 - u3
  have d := mul_le_mul_of_nonneg_right K1.le (add_nonneg (sum_nonneg (s := univ) fun i _ => df_nn n (a ^ 2) (x i)) (integral_nonneg (μ := nu n) (df_nn n (a ^ 2))))
  --> d : √π * C * (∑ i, df n (a ^ 2) (x i) + ∫ (x : ℂ), df n (a ^ 2) x ∂nu n) ≤ K * (rho * a ^ 2) * (∑ i, df n (a ^ 2) (x i) + ∫ (x : ℂ), df n (a ^ 2) x ∂nu n)
  simp only [wr, ← mul_sum, Del]
  --> ⊢ (2 / √π * ∑ i, ∑ i_1 ∈ univ.erase i, ∫ (s : ℝ) in Set.Ioi a, ga (s ^ 2) (x i - x i_1)) / 2 - … + C * (∑ i, df n (a ^ 2) (x i) + ∫ (y : ℂ), df n (a ^ 2) y ∂nu n) ≤ Cou n x
  refine le_of_mul_le_mul_left (a := √π) ?_ (by positivity)
  --> ⊢ √π * (… + …) ≤ √π * Cou n x
  linear_combination (norm := skip) c1 + c2 + c3 + c4 + d + n1 + n2 + (n : ℝ) ^ 2 * b2.le
  apply le_of_eq; field_simp; ring
end W
end

/-! ## Taylor models -/
noncomputable section
namespace W
open MeasureTheory Real Finset ComplexConjugate Numerics
open Complex (I)
macro "mr%" h:term:max : term => `(Finset.mem_range.1 $h)
structure TM (t f : ℝ) (c : ℕ → ℝ) : Prop where
  h : |f - ∑ n ∈ range 8, c n * t ^ n| ≤ c 8
section
variable {t f g : ℝ} {c d : ℕ → ℝ}
lemma TM.eq (h : TM t f c) (e : f = g) : TM t g c := e ▸ h
lemma TM.of {e} (h : |f - ∑ n ∈ range 8, c n * t ^ n| ≤ e) : TM t f fun n => if n < 8 then c n else e := ⟨by simpa [sum_range_succ] using h⟩
lemma TM.zero : TM t 0 fun _ => 0 := ⟨by simp⟩
lemma TM.add (h : TM t f c) (k : TM t g d) : TM t (f + g) fun n => c n + d n :=
  ⟨by simp only [add_mul, sum_add_distrib, add_sub_add_comm]; /-> ⊢ |f - ∑ x ∈ range 8, c x * t ^ x + (g - ∑ x ∈ range 8, d x * t ^ x)| ≤ c 8 + d 8 -/ exact (abs_add_le _ _).trans (add_le_add h.h k.h)⟩
lemma TM.smul (h : TM t f c) (x) : TM t (x * f) fun n => sc x n * c n :=
  ⟨by refine le_trans (le_of_eq ?_) (mul_le_mul_of_nonneg_left h.h (abs_nonneg x)); rw [show sc x 8 = |x| from rfl, ← abs_mul]; congr 1; simp [sc, sum_range_succ]; /-> ⊢ x * f - (x * c 0 + x * c 1 * t + x * c 2 * t ^ 2 + x * c 3 * t ^ 3 + x * c 4 * t ^ 4 + x * c 5 * t ^ 5 + x * c 6 * t ^ 6 + x * c 7 * t ^ 7) = x * (f - (c 0 + c 1 * t + c 2 * t ^ 2 + c 3 * t ^ 3 + c 4 * t ^ 4 + c 5 * t ^ 5 + c 6 * t ^ 6 + c 7 * t ^ 7)) -/ ring⟩
lemma TM.sum {N} {f : ℕ → ℝ} {c : ℕ → ℕ → ℝ} (h : ∀ k < N, TM t (f k) (c k)) : TM t (∑ k ∈ range N, f k) fun n => ∑ k ∈ range N, c k n := by
  induction N with
  --> h : ∀ k < 0, TM t (f k) (c k)  ⊢ TM t (∑ k ∈ range 0, f k) fun n => ∑ k ∈ range 0, c k n
  | zero => exact .zero
  --> k : (∀ k < N, TM t (f k) (c k)) → TM t (∑ k ∈ range N, f k) fun n => ∑ k ∈ range N, c k n
  --> h : ∀ k < N + 1, TM t (f k) (c k)
  --> ⊢ TM t (∑ k ∈ range (N + 1), f k) fun n => ∑ k ∈ range (N + 1), c k n
  | succ N k => simp only [sum_range_succ]; /-> ⊢ TM t (∑ k ∈ range N, f k + f N) fun n => ∑ k ∈ range N, c k n + c N n -/ exact (k fun i _ => h i (by omega)).add (h N (by omega))
lemma TM.ite {p} [Decidable p] (h : p → TM t f c) : TM t (if p then f else 0) fun n => if p then c n else 0 := by
  split_ifs with k; /-> k : p  ⊢ TM t f fun n => c n -/ exacts [h k, .zero]
lemma TM.err {e} (h : |f| ≤ e) : TM t f fun n => e * dd n 8 := ⟨by simpa [dd]⟩
lemma TM.near {e} (k : TM t g c) (h : |f - g| ≤ e) : TM t f fun n => c n + e * dd n 8 := (k.add (.err h)).eq (by ring)
lemma TM.pow (h : |t| ≤ 1) (p) : TM t (t ^ p) fun n => dd n (min p 8) := ⟨by
  --> ⊢ |t ^ p - ∑ n ∈ range 8, dd n (min p 8) * t ^ n| ≤ dd 8 (min p 8)
  rcases lt_or_ge p 8 with k | k
  --> k : p < 8
  · simp [dd, k.le, k, k.ne']
  --> k : 8 ≤ p
  · simp [dd, k, pow_le_one₀ _ h]⟩
lemma TM.lin (x y) : TM t (x + y * t) (lin x y) := ⟨by simp [Numerics.lin, sum_range_succ]⟩
lemma TM.rep (k : TM t f c) (h : |t| ≤ 1) : ∃ w : ℕ → ℝ, f = ∑ n ∈ range 9, c n * w n ∧ (∀ n, |w n| ≤ 1) ∧ ∀ n < 8, w n = t ^ n := by
  have k := k.h
  --> k : |f - ∑ n ∈ range 8, c n * t ^ n| ≤ c 8
  refine ⟨fun n => if n < 8 then t ^ n else (f - ∑ n ∈ range 8, c n * t ^ n) / c 8, ?_, fun n => ?_, fun n l => if_pos l⟩
  --> ⊢ f = ∑ n ∈ range 9, c n * (fun n => if n < 8 then t ^ n else (f - ∑ n ∈ range 8, c n * t ^ n) / c 8) n
  · rw [sum_range_succ]; simp only [lt_irrefl, if_false]
    --> ⊢ f = (∑ x ∈ range 8, c x * if x < 8 then t ^ x else …) + c 8 * ((f - ∑ n ∈ range 8, c n * t ^ n) / c 8)
    rw [mul_div_cancel_of_imp' fun z => by simpa [z] using k]; /-> ⊢ f = … + (f - ∑ n ∈ range 8, c n * t ^ n) -/ simp [sum_range_succ]
  --> n : ℕ  ⊢ |(fun n => if n < 8 then t ^ n else (f - ∑ n ∈ range 8, c n * t ^ n) / c 8) n| ≤ 1
  · dsimp only; split_ifs
    --> h✝ : n < 8  ⊢ |t ^ n| ≤ 1
    · simp [pow_le_one₀ _ h]
    --> h✝ : ¬n < 8  ⊢ |(f - ∑ n ∈ range 8, c n * t ^ n) / c 8| ≤ 1
    · rw [abs_div]; /-> ⊢ |f - ∑ n ∈ range 8, c n * t ^ n| / |c 8| ≤ 1 -/ exact div_le_one_of_le₀ (k.trans (le_abs_self _)) (abs_nonneg _)
lemma TM.mul (a : TM t f c) (b : TM t g d) (h : |t| ≤ 1) : TM t (f * g) fun n => ∑ p ∈ range 9, ∑ q ∈ range 9, pm n p q (c p) (d q) := by
  obtain ⟨u, rfl, u1, u2⟩ := a.rep h
  --> u : ℕ → ℝ;  a : TM t (∑ n ∈ range 9, c n * u n) c;  u1 : ∀ (n : ℕ), |u n| ≤ 1
  --> u2 : ∀ n < 8, u n = t ^ n
  --> ⊢ TM t ((∑ n ∈ range 9, c n * u n) * g) fun n => ∑ p ∈ range 9, ∑ q ∈ range 9, pm n p q (c p) (d q)
  obtain ⟨v, rfl, v1, v2⟩ := b.rep h
  --> v : ℕ → ℝ;  b : TM t (∑ n ∈ range 9, d n * v n) d;  v1 : ∀ (n : ℕ), |v n| ≤ 1
  --> v2 : ∀ n < 8, v n = t ^ n  ⊢ TM t ((∑ n ∈ range 9, c n * u n) * ∑ n ∈ range 9, d n * v n) …
  rw [sum_mul_sum]
  --> ⊢ TM t (∑ i ∈ range 9, ∑ j ∈ range 9, c i * u i * (d j * v j)) …
  refine .sum fun p _ => .sum fun q _ => ?_
  --> p : ℕ;  x✝¹ : p < 9;  q : ℕ;  x✝ : q < 9
  --> ⊢ TM t (c p * u p * (d q * v q)) fun n => pm n p q (c p) (d q)
  have : TM t (u p * v q) fun n => dd n (min (p + q) 8) := by
    rcases lt_or_ge (p + q) 8 with k | k
    --> k : p + q < 8
    · rw [u2 p (by omega), v2 q (by omega), ← pow_add]; /-> ⊢ TM t (t ^ (p + q)) fun n => dd n (min (p + q) 8) -/ exact .pow h _
    --> k : 8 ≤ p + q
    · exact ⟨by simp [dd, k, mul_le_one₀, u1, v1]⟩
  simpa [pm, dd, mul_mul_mul_comm (c p) (d q)] using this.smul (c p * d q)
lemma TM.bd (k : TM t f c) (h : |t| ≤ 1) : |f - c 0| + |c 0| ≤ ∑ n ∈ range 9, |c n| := by
  obtain ⟨u, rfl, u1, u2⟩ := k.rep h
  --> u : ℕ → ℝ;  k : TM t (∑ n ∈ range 9, c n * u n) c;  u1 : ∀ (n : ℕ), |u n| ≤ 1
  --> u2 : ∀ n < 8, u n = t ^ n  ⊢ |∑ n ∈ range 9, c n * u n - c 0| + |c 0| ≤ ∑ n ∈ range 9, |c n|
  simp [sum_range_succ' _ 8, u2 0]
  --> ⊢ |∑ k ∈ range 8, c (k + 1) * u (k + 1)| ≤ ∑ k ∈ range 8, |c (k + 1)|
  exact norm_sum_le_of_le (E := ℝ) _ fun n _ => by simpa using mul_le_of_le_one_right (abs_nonneg _) (u1 _)
end
lemma exp_rem {z : ℂ} {x : ℝ} {n : ℕ} (h : ‖z‖ ≤ x) (k : 2 * x ≤ n) : ‖Complex.exp z - ∑ q ∈ range n, z ^ q / q.factorial‖ ≤ rem x n :=
  (Complex.exp_bound' (by rw [div_le_iff₀ (by positivity)]; push_cast; linarith)).trans (by unfold rem; /-> ⊢ ‖z‖ ^ n / ↑n.factorial * 2 ≤ x ^ n / ↑n.factorial * 2 -/ gcongr)
lemma XT_ok {t x : ℝ} (h : |t| ≤ 1) (k : |x| ≤ 4) (p) : TM t (exp (x * t ^ p)) (XT x p) := by
  refine (TM.sum fun q _ => (TM.pow h (p * q)).smul (x ^ q / q.factorial)).near ?_
  --> ⊢ |rexp (x * t ^ p) - ∑ k ∈ range 8, x ^ k / ↑k.factorial * t ^ (p * k)| ≤ rem |x| 8
  rw [← norm_eq_abs, ← Complex.norm_real]
  --> ⊢ ‖↑(rexp (x * t ^ p) - ∑ k ∈ range 8, x ^ k / ↑k.factorial * t ^ (p * k))‖ ≤ rem |x| 8
  convert exp_rem (z := x * t ^ p) (x := |x|) (n := 8) (by simp; grw [h]; simp) (by norm_num; linarith) using 2
  --> ⊢ … = Complex.exp (↑x * ↑t ^ p) - ∑ q ∈ range 8, (↑x * ↑t ^ p) ^ q / ↑q.factorial
  push_cast; congr! 2; /-> a✝ : x✝ ∈ range 8  ⊢ ↑x ^ x✝ / ↑x✝.factorial * ↑t ^ (p * x✝) = (↑x * ↑t ^ p) ^ x✝ / ↑x✝.factorial -/ ring
lemma GT_ok {t b : ℝ} {i} (h : |t| ≤ 1) (k : fit i b ≤ 4) : TM t (exp (-b * (mid i + rad i * t) ^ 2)) (GT i b) :=
  (((XT_ok h (max_le_iff.1 k).1 1).mul (XT_ok h (max_le_iff.1 k).2 2) h).smul (exp (-b * mid i ^ 2))).eq (by simp only [← exp_add]; /-> ⊢ rexp (-b * mid i ^ 2 + (-2 * b * mid i * rad i * t ^ 1 + -b * rad i ^ 2 * t ^ 2)) = rexp (-b * (mid i + rad i * t) ^ 2) -/ ring_nf)
lemma TM.int {t : ℝ} {F f : ℝ → ℝ} {c} (h : |t| ≤ 1) (k : ∀ t, |t| ≤ 1 → TM t (f t) c) (d : ∀ t, HasDerivAt F (f t) t) :
    TM t (F t) fun n => sc (F 0) n * dd n 0 + ∑ q ∈ range 8, sc (c q / (q + 1)) n * dd n (min (q + 1) 8) + c 8 * dd n 8 := by
  refine (((TM.pow h 0).smul (F 0)).add (TM.sum fun q _ => (TM.pow h (q + 1)).smul (c q / (q + 1)))).near ?_
  --> ⊢ |F t - (F 0 * t ^ 0 + ∑ k ∈ range 8, c k / (↑k + 1) * t ^ (k + 1))| ≤ c 8
  have := (convex_Icc (-1 : ℝ) 1).norm_image_sub_le_of_norm_hasDerivWithin_le (f' := fun t => f t - ∑ n ∈ range 8, c n * t ^ n) (x := 0)
    (fun t _ => ((d t).sub (HasDerivAt.fun_sum fun q _ => ((hasDerivAt_pow (q + 1) t).const_mul (c q / (q + 1))).congr_deriv (by simp; field_simp))).hasDerivWithinAt)
    (fun t m => (k t (abs_le.2 m)).h) (show (0 : ℝ) ∈ Set.Icc (-1) 1 by simp) (abs_le.1 h)
  --> this : ‖(F - fun y => ∑ i ∈ range 8, c i / (↑i + 1) * y ^ (i + 1)) t - (F - fun y => ∑ i ∈ range 8, c i / (↑i + 1) * y ^ (i + 1)) 0‖ ≤ c 8 * ‖t - 0‖
  refine le_trans (le_of_eq ?_) (this.trans (mul_le_of_le_one_right ((abs_nonneg _).trans (k t h).h) (by simpa)))
  --> ⊢ … = ‖(F - fun y => ∑ i ∈ range 8, c i / (↑i + 1) * y ^ (i + 1)) t - (F - fun y => ∑ i ∈ range 8, c i / (↑i + 1) * y ^ (i + 1)) 0‖
  simp; congr 1; /-> ⊢ F t - (F 0 + …) = F t - ∑ i ∈ range 8, c i / (↑i + 1) * t ^ (i + 1) - F 0 -/ ring
lemma ET_ok {t : ℝ} {i} (h : |t| ≤ 1) (k : fit i (al ^ 2) ≤ 4) : TM t (1 - erf (al * (mid i + rad i * t))) (ET i) := by
  have := TM.int (F := fun t => 1 - erf (al * (mid i + rad i * t))) h (fun t h => (GT_ok h k).smul (-(2 / √π * (al * rad i)))) fun t =>
    (((((by fun_prop : Continuous fun t => exp (-t ^ 2)).integral_hasStrictDerivAt 0 _).hasDerivAt.comp t ((((hasDerivAt_id t).const_mul (rad i)).const_add (mid i)).const_mul al)).const_mul (2 / √π)).const_sub 1).congr_deriv (by simp [mul_pow]; /-> h : |t✝| ≤ 1  ⊢ 2 / √π * (rexp (-(al ^ 2 * (mid i + rad i * t) ^ 2)) * (al * rad i)) = 2 / √π * (al * rad i) * rexp (-(al ^ 2 * (mid i + rad i * t) ^ 2)) -/ ring)
  --> this : TM t (1 - erf (al * (mid i + rad i * t))) fun n => sc (1 - erf (al * (mid i + rad i * 0))) n * dd n 0 + ∑ q ∈ range 8, sc (sc (-(2 / √π * (al * rad i))) q * GT i (al ^ 2) q / (↑q + 1)) n * dd n (min (q + 1) 8) + sc (-(2 / √π * (al * rad i))) 8 * GT i (al ^ 2) 8 * dd n 8
  simp only [mul_zero, add_zero] at this; /-> this : TM t … fun n => sc (1 - erf (al * mid i)) n * dd n 0 + … + … -/ exact this
lemma erfc_eq (a) {z : ℂ} (h : 0 < ‖z‖) : 2 / √π * ∫ s in Set.Ioi a, ga (s ^ 2) z = (1 - erf (a * ‖z‖)) * ‖z‖⁻¹ := by
  have i := integrable_exp_neg_mul_sq one_pos
  --> i : Integrable (fun x => rexp (-1 * x ^ 2)) volume
  have e := integral_comp_mul_right_Ioi (fun x => exp (-1 * x ^ 2)) a h
  --> e : ∫ (x : ℝ) in Set.Ioi a, rexp (-1 * (x * ‖z‖) ^ 2) = ‖z‖⁻¹ • ∫ (x : ℝ) in Set.Ioi (a * ‖z‖), rexp (-1 * x ^ 2)
  have f := intervalIntegral.integral_interval_add_Ioi (a := 0) (b := a * ‖z‖) i.restrict i.restrict
  --> f : (∫ (x : ℝ) in 0..a * ‖z‖, rexp (-1 * x ^ 2)) + ∫ (x : ℝ) in Set.Ioi (a * ‖z‖), rexp (-1 * x ^ 2) ∂volume = ∫ (x : ℝ) in Set.Ioi 0, rexp (-1 * x ^ 2) ∂volume
  rw [integral_gaussian_Ioi] at f
  --> f : … = √(π / 1) / 2
  rw [eq_sub_of_add_eq' f] at e
  --> e : … = ‖z‖⁻¹ • (√(π / 1) / 2 - ∫ (x : ℝ) in 0..a * ‖z‖, rexp (-1 * x ^ 2))
  simp [mul_pow] at e; simp [ga, erf, e]; field_simp

def ww (u : Circle) : ℂ := ph (-1) u - ph 1 u
lemma ww_succ (l q u) : ph l u * ww u ^ (q + 1) = ph (l - 1) u * ww u ^ q - ph (l + 1) u * ww u ^ q := by
  simp only [sub_eq_add_neg l, ph_add, ww, pow_succ]; /-> ⊢ ph l u * ((ph (-1) u - ph 1 u) ^ q * (ph (-1) u - ph 1 u)) = ph l u * ph (-1) u * (ph (-1) u - ph 1 u) ^ q - ph l u * ph 1 u * (ph (-1) u - ph 1 u) ^ q -/ ring
lemma pw_rem {x X : ℝ} {n : ℕ} (h : |x| ≤ X) (k : 2 * X ≤ n) (u) {c : ℂ} (e : ‖c‖ = 1) : ‖c * pw x u - ∑ q ∈ range n, ((x / 2) ^ q / q.factorial : ℝ) * (c * ww u ^ q)‖ ≤ rem X n := by
  refine le_trans (le_of_eq ?_) (exp_rem (z := x / 2 * ww u) (by simp [ww]; grw [norm_sub_le]; simp; linarith) k)
  --> ⊢ … = ‖Complex.exp (↑x / 2 * ww u) - ∑ q ∈ range n, (↑x / 2 * ww u) ^ q / ↑q.factorial‖
  rw [← one_mul ‖Complex.exp _ - _‖, ← e, ← norm_mul, mul_sub, mul_sum, pw]; congr! 3
  --> ⊢ Complex.exp (ph (-1) u / 2 * ↑x - ph 1 u / 2 * (starRingEnd ℂ) ↑x) = Complex.exp (↑x / 2 * ww u)
  · simp [ww]; /-> ⊢ Complex.exp (ph (-1) u / 2 * ↑x - ph 1 u / 2 * ↑x) = Complex.exp (↑x / 2 * (ph (-1) u - ph 1 u)) -/ ring_nf
  --> a✝ : x✝ ∈ range n
  --> ⊢ ↑((x / 2) ^ x✝ / ↑x✝.factorial) * (c * ww u ^ x✝) = c * ((↑x / 2 * ww u) ^ x✝ / ↑x✝.factorial)
  · push_cast; /-> ⊢ (↑x / 2) ^ x✝ / ↑x✝.factorial * (c * ww u ^ x✝) = c * ((↑x / 2 * ww u) ^ x✝ / ↑x✝.factorial) -/ ring
lemma quad {M : ℕ} (q : ℕ) (l : ℤ) (h : l.natAbs + q < M) : ∑ m ∈ range M, ph l (Circle.exp (2 * π * m / M)) * ww (Circle.exp (2 * π * m / M)) ^ q = M * ∫ u, ph l u * ww u ^ q ∂am := by
  induction q generalizing l with
  | zero =>
    --> h : l.natAbs + 0 < M
    --> ⊢ ∑ m ∈ range M, ph l (Circle.exp (2 * π * ↑m / ↑M)) * ww (Circle.exp (2 * π * ↑m / ↑M)) ^ 0 = ↑M * ∫ (u : Circle), ph l u * ww u ^ 0 ∂am
    by_cases z : l = 0
    --> z : l = 0
    · simp [z]
    --> z : ¬l = 0
    have p := Complex.isPrimitiveRoot_exp M (by omega)
    --> p : IsPrimitiveRoot (Complex.exp (2 * ↑π * I / ↑M)) M
    have e (m : ℕ) : ph l (Circle.exp (2 * π * m / M)) = (Complex.exp (2 * π * I / M) ^ l) ^ m := by
      rw [ph_exp, ← Complex.exp_int_mul, ← Complex.exp_nat_mul]; push_cast; /-> ⊢ Complex.exp (↑l * (2 * ↑π * ↑m / ↑M) * I) = Complex.exp (↑m * (↑l * (2 * ↑π * I / ↑M))) -/ ring_nf
    simp [int_ph, z, e]
    --> ⊢ ∑ x ∈ range M, (Complex.exp (2 * ↑π * I / ↑M) ^ l) ^ x = 0
    rw [geom_sum_eq fun k => z (Int.eq_zero_of_dvd_of_natAbs_lt_natAbs ((p.zpow_eq_one_iff_dvd l).1 k) (by omega)), ← zpow_natCast, zpow_comm, p.zpow_eq_one]; /-> ⊢ (1 ^ l - 1) / (Complex.exp (2 * ↑π * I / ↑M) ^ l - 1) = 0 -/ simp
  | succ q k =>
    --> k : ∀ (l : ℤ), l.natAbs + q < M → ∑ m ∈ range M, ph l (Circle.exp (2 * π * ↑m / ↑M)) * ww (Circle.exp (2 * π * ↑m / ↑M)) ^ q = ↑M * ∫ (u : Circle), ph l u * ww u ^ q ∂am
    --> h : l.natAbs + (q + 1) < M
    --> ⊢ ∑ m ∈ range M, ph l (Circle.exp (2 * π * ↑m / ↑M)) * ww (Circle.exp (2 * π * ↑m / ↑M)) ^ (q + 1) = ↑M * ∫ (u : Circle), ph l u * ww u ^ (q + 1) ∂am
    simp only [ww_succ, sum_sub_distrib]
    --> ⊢ ∑ x ∈ range M, ph (l - 1) (Circle.exp (2 * π * ↑x / ↑M)) * ww (Circle.exp (2 * π * ↑x / ↑M)) ^ q - ∑ x ∈ range M, ph (l + 1) (Circle.exp (2 * π * ↑x / ↑M)) * ww (Circle.exp (2 * π * ↑x / ↑M)) ^ q = ↑M * ∫ (u : Circle), ph (l - 1) u * ww u ^ q - ph (l + 1) u * ww u ^ q ∂am
    rw [integral_sub (am_i (by unfold ww; fun_prop)) (am_i (by unfold ww; fun_prop)), k _ (by omega), k _ (by omega), mul_sub]
def BM (i : ℕ) (l : ℤ) (x : ℂ) : ℂ := ∑ m ∈ range (MT i), ph l (Circle.exp (th i m)) * pw x (Circle.exp (th i m))
lemma BM_near {i l} {x X : ℝ} (h : |x| ≤ X) (k : 2 * X ≤ nt i) (e : Int.natAbs l ≤ LO) : ‖MT i * Bs l x - BM i l x‖ ≤ MT i * (2 * rem X (nt i)) := by
  have a := norm_integral_le_of_norm_le_const (μ := am) (.of_forall fun u => pw_rem h k u (ph_norm l u))
  --> a : ‖∫ (x_1 : Circle), ph l x_1 * pw (↑x) x_1 - ∑ q ∈ range (nt i), ↑((x / 2) ^ q / ↑q.factorial) * (ph l x_1 * ww x_1 ^ q) ∂am‖ ≤ rem X (nt i) * am.real Set.univ
  have b := norm_sum_le_of_le (range (MT i)) fun m _ => pw_rem h k (Circle.exp (th i m)) (ph_norm l (Circle.exp (th i m)))
  --> b : ‖∑ b ∈ range (MT i), (ph l (Circle.exp (th i b)) * pw (↑x) (Circle.exp (th i b)) - ∑ q ∈ range (nt i), ↑((x / 2) ^ q / ↑q.factorial) * (ph l (Circle.exp (th i b)) * ww (Circle.exp (th i b)) ^ q))‖ ≤ ∑ b ∈ range (MT i), rem X (nt i)
  rw [integral_sub (am_i (by fun_prop)) (am_i (by unfold ww; fun_prop)), integral_finset_sum _ fun _ _ => am_i (by unfold ww; fun_prop)] at a
  --> a : ‖∫ (a : Circle), ph l a * pw (↑x) a ∂am - ∑ i ∈ range (nt i), ∫ (a : Circle), ↑((x / 2) ^ i / ↑i.factorial) * (ph l a * ww a ^ i) ∂am‖ ≤ rem X (nt i) * am.real Set.univ
  convert norm_sub_le_of_le (norm_mul_le_of_le (le_refl ‖(MT i : ℂ)‖) a) b using 1
  --> ⊢ ‖↑(MT i) * Bs l ↑x - BM i l ↑x‖ = ‖↑(MT i) * (∫ (a : Circle), ph l a * pw (↑x) a ∂am - ∑ i ∈ range (nt i), ∫ (a : Circle), ↑((x / 2) ^ i / ↑i.factorial) * (ph l a * ww a ^ i) ∂am) - ∑ b ∈ range (MT i), (ph l (Circle.exp (th i b)) * pw (↑x) (Circle.exp (th i b)) - ∑ q ∈ range (nt i), ↑((x / 2) ^ q / ↑q.factorial) * (ph l (Circle.exp (th i b)) * ww (Circle.exp (th i b)) ^ q))‖
  · rw [sum_sub_distrib, sum_comm, mul_sub, sub_sub_sub_comm, mul_sum, ← sum_sub_distrib, sum_eq_zero (s := range (nt i)), sub_zero]; /-> ⊢ ‖↑(MT i) * Bs l ↑x - BM i l ↑x‖ = ‖↑(MT i) * … - ∑ x_1 ∈ range (MT i), ph l (Circle.exp (th i x_1)) * pw (↑x) (Circle.exp (th i x_1))‖ -/ rfl
    --> ⊢ ∀ x_1 ∈ range (nt i), ↑(MT i) * ∫ (a : Circle), ↑((x / 2) ^ x_1 / ↑x_1.factorial) * (ph l a * ww a ^ x_1) ∂am - ∑ x_2 ∈ range (MT i), ↑((x / 2) ^ x_1 / ↑x_1.factorial) * (ph l (Circle.exp (th i x_2)) * ww (Circle.exp (th i x_2)) ^ x_1) = 0
    intro q m
    --> q : ℕ;  m : q ∈ range (nt i)
    --> ⊢ ↑(MT i) * ∫ (a : Circle), ↑((x / 2) ^ q / ↑q.factorial) * (ph l a * ww a ^ q) ∂am - ∑ x_1 ∈ range (MT i), ↑((x / 2) ^ q / ↑q.factorial) * (ph l (Circle.exp (th i x_1)) * ww (Circle.exp (th i x_1)) ^ q) = 0
    unfold th; rw [← mul_sum, quad _ _ (by have := mr% m; unfold MT; omega), integral_const_mul]; /-> ⊢ ↑(MT i) * (↑((x / 2) ^ q / ↑q.factorial) * ∫ (a : Circle), ph l a * ww a ^ q ∂am) - ↑((x / 2) ^ q / ↑q.factorial) * (↑(MT i) * ∫ (u : Circle), ph l u * ww u ^ q ∂am) = 0 -/ ring
  --> ⊢ ↑(MT i) * (2 * rem X (nt i)) = ‖↑(MT i)‖ * (rem X (nt i) * am.real Set.univ) + ∑ b ∈ range (MT i), rem X (nt i)
  · simp; /-> ⊢ ↑(MT i) * (2 * rem X (nt i)) = ↑(MT i) * rem X (nt i) + ↑(MT i) * rem X (nt i) -/ ring
lemma JD_eq (i k n l) : JD i k n l = (∑ m ∈ range (MT (ik i k)), pw (ka k * mid i : ℝ) (Circle.exp (th (ik i k) m)) * (ph (l + n - LO - 8) (Circle.exp (th (ik i k) m)) * ww (Circle.exp (th (ik i k) m)) ^ n)).re := by
  induction n generalizing l with
  | zero =>
    --> ⊢ JD i k 0 l = (∑ m ∈ range (MT (ik i k)), … * (ph (↑l + ↑0 - ↑LO - 8) (Circle.exp (th (ik i k) m)) * ww (Circle.exp (th (ik i k) m)) ^ 0)).re
    rw [JD, if_pos rfl, J0, Complex.re_sum]; congr! 1
    --> a✝ : x✝ ∈ range (MT (ik i k))
    --> ⊢ cos ((↑l - ↑LO - 8) * th (ik i k) x✝ - ka k * mid i * sn (ik i k) x✝) = (pw (↑(ka k * mid i)) (Circle.exp (th (ik i k) x✝)) * (ph (↑l + ↑0 - ↑LO - 8) (Circle.exp (th (ik i k) x✝)) * ww (Circle.exp (th (ik i k) x✝)) ^ 0)).re
    simp [sn, pw, ph_exp, ← Complex.exp_add, Complex.exp_re, Complex.exp_im]; /-> ⊢ cos ((↑l - ↑LO - 8) * th (ik i k) x✝ - ka k * mid i * sin (th (ik i k) x✝)) = cos (-sin (th (ik i k) x✝) / 2 * (ka k * mid i) - sin (th (ik i k) x✝) / 2 * (ka k * mid i) + (↑l - ↑LO - 8) * th (ik i k) x✝) -/ ring_nf
  | succ n h =>
    --> h : ∀ (l : ℕ), JD i k n l = (∑ m ∈ range (MT (ik i k)), pw (↑(ka k * mid i)) (Circle.exp (th (ik i k) m)) * (ph (↑l + ↑n - ↑LO - 8) (Circle.exp (th (ik i k) m)) * ww (Circle.exp (th (ik i k) m)) ^ n)).re
    --> ⊢ JD i k (n + 1) l = (∑ m ∈ range (MT (ik i k)), … * (ph (↑l + ↑(n + 1) - ↑LO - 8) (Circle.exp (th (ik i k) m)) * ww (Circle.exp (th (ik i k) m)) ^ (n + 1))).re
    rw [JD, if_neg (by omega)]; simp only [Nat.add_sub_cancel, h, ww_succ, mul_sub, sum_sub_distrib, Complex.sub_re]
    congr! 6 <;> omega
lemma JT_ok {i k l} {t : ℝ} (h : |t| ≤ 1) (e : l ≤ 2 * LO) (a : |ka k * rad i| ≤ 4) (b : 2 * (|ka k| * ed (i + 1)) ≤ nt (ik i k)) (c : |mid i + rad i * t| ≤ ed (i + 1)) :
    TM t (Bs (l - LO) (ka k * (mid i + rad i * t) : ℝ)).re (JT i k l) := by
  refine TM.of ?_
  --> ⊢ |… - ∑ n ∈ range 8, (ka k * rad i / 2) ^ n / ↑n.factorial * JD i k n (l + 8 - n) / ↑(MT (ik i k)) * t ^ n| ≤ 2 * rem (|ka k| * ed (i + 1)) (nt (ik i k)) + rem |ka k * rad i| 8
  have p := BM_near (l := l - LO) (x := ka k * (mid i + rad i * t)) (by rw [abs_mul]; gcongr) b (by omega)
  --> p : ‖↑(MT (ik i k)) * Bs (↑l - ↑LO) ↑(ka k * (mid i + rad i * t)) - BM (ik i k) (↑l - ↑LO) ↑(ka k * (mid i + rad i * t))‖ ≤ ↑(MT (ik i k)) * (2 * rem (|ka k| * ed (i + 1)) (nt (ik i k)))
  have q := norm_sum_le_of_le (range (MT (ik i k))) fun m _ => pw_rem (x := ka k * rad i * t) (X := |ka k * rad i|) (n := 8) (by grw [abs_mul, h, mul_one]) (by push_cast; linarith) (Circle.exp (th (ik i k) m))
    (c := pw (ka k * mid i : ℝ) (Circle.exp (th (ik i k) m)) * ph (l - LO) (Circle.exp (th (ik i k) m))) (by simp)
  have r := (Complex.abs_re_le_norm _).trans (norm_add_le_of_le p q)
  rw [sum_sub_distrib, sum_comm, show BM _ _ _ = _ from ?_, sub_add_sub_cancel] at r
  swap
  --> ⊢ BM (ik i k) (↑l - ↑LO) ↑(ka k * (mid i + rad i * t)) = ∑ x ∈ range (MT (ik i k)), pw (↑(ka k * mid i)) (Circle.exp (th (ik i k) x)) * ph (↑l - ↑LO) (Circle.exp (th (ik i k) x)) * pw (↑(ka k * rad i * t)) (Circle.exp (th (ik i k) x))
  · refine sum_congr rfl fun m _ => ?_
    --> m : ℕ;  x✝ : m ∈ range (MT (ik i k))
    --> ⊢ ph (↑l - ↑LO) (Circle.exp (th (ik i k) m)) * pw (↑(ka k * (mid i + rad i * t))) (Circle.exp (th (ik i k) m)) = pw (↑(ka k * mid i)) (Circle.exp (th (ik i k) m)) * ph (↑l - ↑LO) (Circle.exp (th (ik i k) m)) * pw (↑(ka k * rad i * t)) (Circle.exp (th (ik i k) m))
    simp [mul_add, pw_add, mul_assoc]; /-> ⊢ … * (pw (↑(ka k) * ↑(mid i)) (Circle.exp (th (ik i k) m)) * pw (↑(ka k) * (↑(rad i) * ↑t)) (Circle.exp (th (ik i k) m))) = pw (↑(ka k) * ↑(mid i)) (Circle.exp (th (ik i k) m)) * (… * pw (↑(ka k) * (↑(rad i) * ↑t)) (Circle.exp (th (ik i k) m))) -/ ring
  --> r : |(↑(MT (ik i k)) * Bs (↑l - ↑LO) ↑(ka k * (mid i + rad i * t)) - ∑ y ∈ range 8, ∑ x ∈ range (MT (ik i k)), ↑((ka k * rad i * t / 2) ^ y / ↑y.factorial) * (pw (↑(ka k * mid i)) (Circle.exp (th (ik i k) x)) * ph (↑l - ↑LO) (Circle.exp (th (ik i k) x)) * ww (Circle.exp (th (ik i k) x)) ^ y)).re| ≤ ↑(MT (ik i k)) * (2 * rem (|ka k| * ed (i + 1)) (nt (ik i k))) + ∑ b ∈ range (MT (ik i k)), rem |ka k * rad i| 8
  have M : (0 : ℝ) < MT (ik i k) := by unfold MT; /-> ⊢ 0 < ↑(nt (ik i k) + LO + 1) -/ positivity
  refine le_of_mul_le_mul_left ((le_of_eq ?_).trans (r.trans_eq (by simp; ring))) (abs_pos.2 M.ne')
  --> ⊢ |↑(MT (ik i k))| * … = |(↑(MT (ik i k)) * Bs (↑l - ↑LO) ↑(ka k * (mid i + rad i * t)) - ∑ y ∈ range 8, ∑ x ∈ range (MT (ik i k)), ↑((ka k * rad i * t / 2) ^ y / ↑y.factorial) * (pw (↑(ka k * mid i)) (Circle.exp (th (ik i k) x)) * ph (↑l - ↑LO) (Circle.exp (th (ik i k) x)) * ww (Circle.exp (th (ik i k) x)) ^ y)).re|
  rw [← abs_mul, mul_sub, mul_sum, Complex.sub_re, Complex.re_sum]; congr 2
  --> ⊢ ↑(MT (ik i k)) * … = (↑(MT (ik i k)) * …).re
  · simp
  --> ⊢ ∑ i_1 ∈ range 8, ↑(MT (ik i k)) * ((ka k * rad i / 2) ^ i_1 / ↑i_1.factorial * JD i k i_1 (l + 8 - i_1) / ↑(MT (ik i k)) * t ^ i_1) = ∑ i_1 ∈ range 8, (∑ x ∈ range (MT (ik i k)), ↑((ka k * rad i * t / 2) ^ i_1 / ↑i_1.factorial) * (… * ww (Circle.exp (th (ik i k) x)) ^ i_1)).re
  refine sum_congr rfl fun n m => ?_
  --> n : ℕ;  m : n ∈ range 8
  --> ⊢ ↑(MT (ik i k)) * ((ka k * rad i / 2) ^ n / ↑n.factorial * JD i k n (l + 8 - n) / ↑(MT (ik i k)) * t ^ n) = (∑ x ∈ range (MT (ik i k)), ↑((ka k * rad i * t / 2) ^ n / ↑n.factorial) * (… * ww (Circle.exp (th (ik i k) x)) ^ n)).re
  rw [← mul_sum, Complex.re_ofReal_mul, JD_eq, show ((l + 8 - n : ℕ) + n - LO - 8 : ℤ) = l - LO by have := mr% m; /-> this : n < 8 -/ omega]
  simp only [mul_assoc]; field_simp; /-> ⊢ (ka k * rad i / 2) ^ n * (∑ x ∈ range (MT (ik i k)), … * ww (Circle.exp (th (ik i k) x)) ^ n).re * t ^ n = (∑ x ∈ range (MT (ik i k)), pw (↑(ka k * mid i)) (Circle.exp (th (ik i k) x)) * ph (↑l - ↑LO) (Circle.exp (th (ik i k) x)) * ww (Circle.exp (th (ik i k) x)) ^ n).re * (ka k * rad i * t / 2) ^ n -/ ring

variable [LF]
def AOK (i : ℕ) (t s r : ℝ) := ∀ k < NK, ∀ l ≤ 2 * LO, TM t (s * At (ka k) (be k) ((l : ℕ) - LO) r) (A0 i k l) ∧ TM t (r * (s * At (ka k) (be k) (l - LO) r)) (AR i k l)
lemma tail_ok {s r : ℝ} (h : ed NI ≤ r) (s0 : 0 ≤ s) (s1 : s ≤ exp (a1 ^ 2 * (r ^ 2 - ed NI ^ 2))) : AOK NI 0 s r := by
  obtain ⟨-, -, -, R, H⟩ := LF.f18
  --> R : 0 < ed NI;  H : ∀ k < NK, 1 ≤ 2 * (be k - a1 ^ 2) * ed NI ^ 2 ∧ al ^ 2 ≤ be k
  intro k hk l _
  --> k : ℕ;  hk : k < NK;  l : ℕ;  a✝ : l ≤ 2 * LO
  --> ⊢ TM 0 (s * At (ka k) (be k) (↑l - ↑LO) r) (A0 NI k l) ∧ TM 0 (r * (s * At (ka k) (be k) (↑l - ↑LO) r)) (AR NI k l)
  have r0 := R.trans_le h
  --> r0 : 0 < r
  have a : |r * (s * At (ka k) (be k) (l - LO) r)| ≤ ed NI * exp (-be k * ed NI ^ 2) := by
    simp only [At, abs_mul, abs_exp, abs_of_nonneg s0, abs_of_pos r0]
    --> ⊢ r * (s * (|(Bs (↑l - ↑LO) ↑(ka k * r)).re| * rexp (-be k * r ^ 2))) ≤ ed NI * rexp (-be k * ed NI ^ 2)
    have : r ≤ ed NI * exp ((r ^ 2 - ed NI ^ 2) * (1 / (2 * ed NI ^ 2))) := by
      grw [← add_one_le_exp]; field_simp; /-> ⊢ r * ed NI * 2 ≤ r ^ 2 - ed NI ^ 2 + ed NI ^ 2 * 2 -/ nlinarith [sq_nonneg (r - ed NI)]
    have b : 1 / (2 * ed NI ^ 2) ≤ be k - a1 ^ 2 := by field_simp; /-> ⊢ 1 ≤ 2 * ed NI ^ 2 * (be k - a1 ^ 2) -/ linarith [H k hk]
    grw [Complex.abs_re_le_norm, Bs_norm, s1]; nth_grw 1 [this]
    --> ⊢ ed NI * rexp ((r ^ 2 - ed NI ^ 2) * (1 / (2 * ed NI ^ 2))) * (rexp (a1 ^ 2 * (r ^ 2 - ed NI ^ 2)) * (1 * rexp (-be k * r ^ 2))) ≤ ed NI * rexp (-be k * ed NI ^ 2)
    simp only [one_mul, mul_assoc, ← exp_add]; gcongr; /-> ⊢ (r ^ 2 - ed NI ^ 2) * (1 / (2 * ed NI ^ 2)) + (a1 ^ 2 * (r ^ 2 - ed NI ^ 2) + -be k * r ^ 2) ≤ -be k * ed NI ^ 2 -/ nlinarith [pow_le_pow_left₀ R.le h 2]
  unfold AR A0; simp only [lt_irrefl, if_false]
  --> ⊢ (TM 0 (s * At (ka k) (be k) (↑l - ↑LO) r) fun n => rexp (-be k * ed NI ^ 2) * dd n 8) ∧ TM 0 … fun n => ed NI * rexp (-be k * ed NI ^ 2) * dd n 8
  refine ⟨.err ?_, .err a⟩
  --> ⊢ |s * At (ka k) (be k) (↑l - ↑LO) r| ≤ rexp (-be k * ed NI ^ 2)
  grw [abs_mul, abs_of_pos r0] at a; nth_grw 1 [← h] at a; /-> a : ed NI * |s * At (ka k) (be k) (↑l - ↑LO) r| ≤ ed NI * rexp (-be k * ed NI ^ 2) -/ exact le_of_mul_le_mul_left a R
lemma cover {z : ℂ} (h : 0 < ‖z‖) : ∃ i < NI + 1, ∃ t s w, |t| ≤ 1 ∧ 0 < s ∧ AOK i t s ‖z‖ ∧ AOK i t 1 ‖z‖ ∧ TM t w (WT i) ∧ w ≤ s * wr al z := by
  obtain ⟨e0, a0, a2, R, -⟩ := LF.f18
  --> e0 : ed 0 = 0;  a0 : 0 < al;  a2 : al < a1;  R : 0 < ed NI
  have nn (a : ℝ) : 0 ≤ ∫ s in Set.Ioi a, ga (s ^ 2) z := integral_nonneg fun _ => (ga_pos _ _).le
  have (n : ℕ) : ed n ≤ ‖z‖ ∨ ∃ i < n, ed i ≤ ‖z‖ ∧ ‖z‖ < ed (i + 1) := by
    induction n with
    --> ⊢ ed 0 ≤ ‖z‖ ∨ ∃ i < 0, ed i ≤ ‖z‖ ∧ ‖z‖ < ed (i + 1)
    | zero => simp [e0]
    --> k : ed n ≤ ‖z‖ ∨ ∃ i < n, ed i ≤ ‖z‖ ∧ ‖z‖ < ed (i + 1)
    --> ⊢ ed (n + 1) ≤ ‖z‖ ∨ ∃ i < n + 1, ed i ≤ ‖z‖ ∧ ‖z‖ < ed (i + 1)
    | succ n k => grind
  obtain l | ⟨i, hi, l, u⟩ := this NI
  --> l : ed NI ≤ ‖z‖
  · refine ⟨NI, by omega, 0, _, _, by simp, exp_pos _, tail_ok l (exp_pos _).le le_rfl, tail_ok l zero_le_one (one_le_exp (by bound)), by unfold WT; simp only [lt_irrefl, if_false]; exact .lin _ _, ?_⟩
    --> ⊢ 2 / √π * ((a1 - al) * rexp (-a1 ^ 2 * ed NI ^ 2)) + 0 * 0 ≤ rexp (a1 ^ 2 * (‖z‖ ^ 2 - ed NI ^ 2)) * wr al z
    obtain ⟨u, p, q⟩ := (hi (gs_i (norm_pos_iff.1 h)).restrict).split a2.le
    --> u : ℝ;  p : HI (volume.restrict (Set.Ioc al a1)) (fun s => ga (s ^ 2) z) u
    --> q : HI (volume.restrict (Set.Ioi a1)) (fun s => ga (s ^ 2) z) ((∫ (x : ℝ) in Set.Ioi al, ga (x ^ 2) z) - u)
    have := (hi_const a2.le (ga (a1 ^ 2) z)).le p (ae_restrict_of_forall_mem measurableSet_Ioc fun s ⟨m, n⟩ => by unfold ga; gcongr; /-> s : ℝ;  x✝ : s ∈ Set.Ioc al a1;  m : al < s;  n : s ≤ a1  ⊢ 0 ≤ s -/ linarith)
    --> this : (a1 - al) * ga (a1 ^ 2) z ≤ u
    have m := nn a1
    --> m : 0 ≤ ∫ (s : ℝ) in Set.Ioi a1, ga (s ^ 2) z
    rw [q.e, sub_nonneg] at m
    --> m : u ≤ ∫ (x : ℝ) in Set.Ioi al, ga (x ^ 2) z
    grw [wr, ← m, ← this]
    --> ⊢ … ≤ … * (2 / √π * ((a1 - al) * ga (a1 ^ 2) z))
    simp [ga, mul_sub, exp_sub, exp_neg]; field_simp; /-> ⊢ a1 - al ≤ a1 - al -/ rfl
  --> i : ℕ;  hi : i < NI;  l : ed i ≤ ‖z‖;  u : ‖z‖ < ed (i + 1)
  obtain ⟨m0, f, H⟩ := LF.f19 i hi
  --> m0 : 0 < mid i;  f : fit i (al ^ 2) ≤ 4
  --> H : ∀ k < NK, fit i (be k) ≤ 4 ∧ |ka k * rad i| ≤ 4 ∧ 2 * (|ka k| * ed (i + 1)) ≤ ↑(nt (ik i k))
  have r0 : 0 < rad i := by unfold rad; /-> ⊢ 0 < (ed (i + 1) - ed i) / 2 -/ linarith
  obtain ⟨t, e⟩ : ∃ t, mid i + rad i * t = ‖z‖ := ⟨(‖z‖ - mid i) / rad i, by field_simp; /-> ⊢ mid i + (‖z‖ - mid i) = ‖z‖ -/ ring⟩
  have ht : |t| ≤ 1 := by unfold mid rad at *; rw [abs_le]; /-> m0 : 0 < (ed (i + 1) + ed i) / 2;  H : ∀ k < NK, fit i (be k) ≤ 4 ∧ |ka k * ((ed (i + 1) - ed i) / 2)| ≤ 4 ∧ …;  r0 : 0 < (ed (i + 1) - ed i) / 2;  e : (ed (i + 1) + ed i) / 2 + (ed (i + 1) - ed i) / 2 * t = ‖z‖  ⊢ -1 ≤ t ∧ t ≤ 1 -/ constructor <;> nlinarith
  have A : AOK i t 1 ‖z‖ := fun k hk l hl => by
    --> k : ℕ;  hk : k < NK;  l : ℕ;  hl : l ≤ 2 * LO
    --> ⊢ TM t (1 * At (ka k) (be k) (↑l - ↑LO) ‖z‖) (A0 i k l) ∧ TM t (‖z‖ * (1 * At (ka k) (be k) (↑l - ↑LO) ‖z‖)) (AR i k l)
    obtain ⟨a, b, c⟩ := H k hk
    --> a : fit i (be k) ≤ 4;  b : |ka k * rad i| ≤ 4;  c : 2 * (|ka k| * ed (i + 1)) ≤ ↑(nt (ik i k))
    have : TM t (1 * At (ka k) (be k) (l - LO) ‖z‖) (A0 i k l) := by
      unfold A0; simp only [if_pos hi, one_mul, ← e]; /-> ⊢ TM t (At (ka k) (be k) (↑l - ↑LO) (mid i + rad i * t)) fun n => ∑ p ∈ range 9, ∑ q ∈ range 9, pm n p q (JT i k l p) (GK i k q) -/ exact (JT_ok ht hl b c (by simp [e, u.le])).mul (GT_ok ht a) ht
    unfold AR; simp only [if_pos hi]; /-> ⊢ … ∧ TM t … fun n => ∑ p ∈ range 9, ∑ q ∈ range 9, pm n p q (RT i p) (A0 i k l q) -/ exact ⟨this, ((TM.lin _ _).eq e).mul this ht⟩
  obtain ⟨v, a, b⟩ : ∃ v, TM t v (IT i) ∧ v ≤ ‖z‖⁻¹ := by
    unfold IT; split_ifs with k
    --> k : i = 0  ⊢ ∃ v, (TM t v fun n => lin (1 / ed 1) 0 n) ∧ v ≤ ‖z‖⁻¹
    · subst k; /-> hi : 0 < NI;  l : ed 0 ≤ ‖z‖;  u : ‖z‖ < ed (0 + 1);  m0 : 0 < mid 0;  f : fit 0 (al ^ 2) ≤ 4;  H : ∀ k < NK, fit 0 (be k) ≤ 4 ∧ |ka k * rad 0| ≤ 4 ∧ 2 * (|ka k| * ed (0 + 1)) ≤ ↑(nt (ik 0 k));  r0 : 0 < rad 0;  e : mid 0 + rad 0 * t = ‖z‖;  A : AOK 0 t 1 ‖z‖ -/ exact ⟨_, .lin _ _, by simp; /-> ⊢ (ed 1)⁻¹ ≤ ‖z‖⁻¹ -/ gcongr⟩
    --> k : ¬i = 0  ⊢ ∃ v, (TM t v fun n => if n < 8 then (-rad i / mid i) ^ n / mid i else 0) ∧ v ≤ ‖z‖⁻¹
    refine ⟨∑ n ∈ range 8, (-rad i / mid i) ^ n / mid i * t ^ n, .of (by simp), ?_⟩
    --> ⊢ ∑ n ∈ range 8, (-rad i / mid i) ^ n / mid i * t ^ n ≤ ‖z‖⁻¹
    rw [← one_div, le_div_iff₀ h, ← e]
    --> ⊢ (∑ n ∈ range 8, (-rad i / mid i) ^ n / mid i * t ^ n) * (mid i + rad i * t) ≤ 1
    refine le_trans (le_of_eq ?_) (sub_le_self 1 (by positivity : 0 ≤ (rad i * t / mid i) ^ 8))
    --> ⊢ (∑ n ∈ range 8, (-rad i / mid i) ^ n / mid i * t ^ n) * (mid i + rad i * t) = 1 - (rad i * t / mid i) ^ 8
    simp [sum_range_succ]; field_simp; /-> ⊢ (mid i * (mid i * (mid i * (mid i * (mid i * (mid i * (mid i + -(rad i * t)) + rad i ^ 2 * t ^ 2) + -(rad i ^ 3 * t ^ 3)) + rad i ^ 4 * t ^ 4) + -(rad i ^ 5 * t ^ 5)) + rad i ^ 6 * t ^ 6) + -(rad i ^ 7 * t ^ 7)) * (mid i + rad i * t) = mid i ^ 8 - rad i ^ 8 * t ^ 8 -/ ring
  refine ⟨i, by omega, t, 1, _, ht, one_pos, A, A, by unfold WT; simp only [if_pos hi]; exact (ET_ok ht f).mul a ht, ?_⟩
  --> ⊢ (1 - erf (al * (mid i + rad i * t))) * v ≤ 1 * wr al z
  have : 0 ≤ wr al z := mul_nonneg (by positivity) (nn _)
  rw [wr, erfc_eq _ h] at *; rw [e, one_mul]
  --> this : 0 ≤ (1 - erf (al * ‖z‖)) * ‖z‖⁻¹  ⊢ (1 - erf (al * ‖z‖)) * v ≤ (1 - erf (al * ‖z‖)) * ‖z‖⁻¹
  exact mul_le_mul_of_nonneg_left b (nonneg_of_mul_nonneg_left this (by positivity))
end W
end

/-! ## The marks and the divergence of the vector field -/
noncomputable section
namespace W
open Finset ComplexConjugate Numerics
variable [LF] {g : ℕ → ℂ} {a b d e v u : ℕ}
def S (a : ℕ) : ℤ := sp a - 20
def GOK (g : ℕ → ℂ) := ∀ v < nv, g (cv v) = conj (g v) ∧ g (hd v) = 1
def Qq (g : ℕ → ℂ) (v : ℕ) : ℂ := ∑ u ∈ range nv, eta v u * (g u * g (cv u))
def zf (g : ℕ → ℂ) (v : ℕ) : ℂ := g v * (Qq g v)⁻¹
def Zf (g : ℕ → ℂ) (v : ℕ) : ℂ := zf g v + -dd (hd v) v
def mu (g : ℕ → ℂ) (a : ℕ) : ℂ := ∏ v ∈ range nv, Zf g v ^ ex a v
def ev (d : ℕ) (p : ℕ → ℝ) (g : ℕ → ℂ) : ℂ := ∑ a ∈ range (NN d), p a * mu g a
lemma NN_le (e d) (h : e < d ∧ d < 7 := by omega) : NN e ≤ NN d := LF.f0.2.2.2.2 d h.2 e h.1
lemma nv_lt : nv < NN 1 ∧ NN 1 ≤ NN 2 ∧ NN 2 ≤ NN 3 ∧ NN 3 ≤ NN 4 ∧ NN 4 ≤ NN 6 := ⟨LF.f0.2.1, NN_le _ _, NN_le _ _, NN_le _ _, NN_le _ _⟩
macro "nn" : tactic => `(tactic| (have := nv_lt; (try simp only [Finset.mem_range] at *); omega))
@[simp] lemma mu_0 : mu g 0 = 1 := prod_eq_one fun v h => by simp [LF.f1 v (mr% h)]
lemma mu_1 (h : u < nv) : mu g (u + 1) = Zf g u := by
  rw [mu, prod_congr rfl fun v k => by rw [(LF.f1 v (mr% k)).2 u h]]; /-> ⊢ (∏ v ∈ range nv, Zf g v ^ if u = v then 1 else 0) = Zf g u -/ simp [h]
lemma mu_ml (ha : a < NN d) (hb : b < NN e) (h : d + e < 7) : mu g (ml a b) = mu g a * mu g b := by
  simp only [mu, ← prod_mul_distrib, ← pow_add]
  --> ⊢ ∏ v ∈ range nv, Zf g v ^ ex (ml a b) v = ∏ x ∈ range nv, Zf g x ^ (ex a x + ex b x)
  exact prod_congr rfl fun v k => by rw [(LF.f2 d (by omega) e (by omega) a ha b hb).2.2 v (mr% k)]
lemma ml_lt (ha : a < NN d) (hb : b < NN e) (h : d + e < 7) : ml a b < NN (d + e) := (LF.f2 d (by omega) e (by omega) a ha b hb).1
@[to_additive] lemma prod_invol {M : Type} [CommMonoid M] {N} (c : ℕ → ℕ) (h : ∀ a < N, c a < N ∧ c (c a) = a) {f g : ℕ → M} (k : ∀ a < N, f (c a) = g a) : ∏ a ∈ range N, f a = ∏ a ∈ range N, g a := by
  symm; /-> ⊢ ∏ a ∈ range N, g a = ∏ a ∈ range N, f a -/ apply prod_nbij' c c <;> simp +contextual [h, k]
lemma cv_inv : ∀ a < nv, cv a < nv ∧ cv (cv a) = a := fun a h => by simp [LF.f5 a h]
lemma Qq_eq (h : hd v = hd u) : Qq g v = Qq g u := by simp only [Qq, eta, h]
lemma eta_nn (v u) : 0 ≤ eta v u := by unfold eta; /-> ⊢ 0 ≤ if hd u = hd v ∧ u ≤ cv u then 1 / 2 else 0 -/ positivity
lemma GOK.Qq (G : GOK g) (h : v < nv) : ∃ q : ℝ, Qq g v = q ∧ 1 / 2 ≤ q ∧ (hd v ≠ v → ‖g v‖ ≤ q) := by
  have f := LF.f5 v h
  --> f : cv v < nv ∧ cv (cv v) = v ∧ hd v < nv ∧ hd (hd v) = hd v ∧ hd (cv v) = hd v ∧ cv (hd v) = hd v ∧ ns (cv v) = ns v ∧ ns (hd v) = ns v ∧ ns v < nv ∧ cj (v + 1) = cv v + 1
  have n (u) : 0 ≤ eta v u * ‖g u‖ ^ 2 := mul_nonneg (eta_nn _ _) (sq_nonneg _)
  refine ⟨∑ u ∈ range nv, eta v u * ‖g u‖ ^ 2, ?_, le_trans ?_ (single_le_sum (fun u _ => n u) (mem_range.2 f.2.2.1)), fun k => ?_⟩
  --> ⊢ W.Qq g v = ↑(∑ u ∈ range nv, eta v u * ‖g u‖ ^ 2)
  · push_cast; /-> ⊢ W.Qq g v = ∑ x ∈ range nv, ↑(eta v x) * ↑‖g x‖ ^ 2 -/ exact sum_congr rfl fun u k => by simp [G u (mr% k), Complex.mul_conj']
  --> ⊢ 1 / 2 ≤ eta v (hd v) * ‖g (hd v)‖ ^ 2
  · simp [eta, f, G v h]
  --> k : hd v ≠ v  ⊢ ‖g v‖ ≤ ∑ u ∈ range nv, eta v u * ‖g u‖ ^ 2
  rcases le_total v (cv v) with l | l
  --> l : v ≤ cv v
  · refine le_trans ?_ (add_le_sum (fun u _ => n u) (mem_range.2 f.2.2.1) (mem_range.2 h) k)
    --> ⊢ ‖g v‖ ≤ eta v (hd v) * ‖g (hd v)‖ ^ 2 + eta v v * ‖g v‖ ^ 2
    simp [eta, f, G v h, l]; /-> ⊢ ‖g v‖ ≤ 2⁻¹ + 2⁻¹ * ‖g v‖ ^ 2 -/ nlinarith [sq_nonneg (‖g v‖ - 1)]
  --> l : cv v ≤ v
  · refine le_trans ?_ (add_le_sum (fun u _ => n u) (mem_range.2 f.2.2.1) (mem_range.2 f.1) (by grind))
    --> ⊢ ‖g v‖ ≤ eta v (hd v) * ‖g (hd v)‖ ^ 2 + eta v (cv v) * ‖g (cv v)‖ ^ 2
    simp [eta, f, G v h, l]; nlinarith [sq_nonneg (‖g v‖ - 1)]
lemma GOK.ne (G : GOK g) (h : v < nv) : W.Qq g v ≠ 0 := by obtain ⟨q, a, b, -⟩ := G.Qq h; simp [a]; /-> q : ℝ;  a : W.Qq g v = ↑q;  b : 1 / 2 ≤ q  ⊢ ¬q = 0 -/ linarith
lemma GOK.norm (G : GOK g) (a) : ‖mu g a‖ ≤ 1 := by
  simp only [mu, norm_prod, norm_pow]
  --> ⊢ ∏ x ∈ range nv, ‖Zf g x‖ ^ ex a x ≤ 1
  refine prod_le_one (by intros; positivity) fun v h => pow_le_one₀ (norm_nonneg _) ?_
  --> v : ℕ;  h : v ∈ range nv  ⊢ ‖Zf g v‖ ≤ 1
  obtain ⟨q, a, b, c⟩ := G.Qq (mr% h)
  --> q : ℝ;  a : W.Qq g v = ↑q;  b : 1 / 2 ≤ q;  c : hd v ≠ v → ‖g v‖ ≤ q
  have p : 0 < q := by linarith
  by_cases k : hd v = v
  --> k : hd v = v
  · have := (G v (mr% h)).2
    --> this : g (hd v) = 1
    rw [k] at this
    --> this : g v = 1
    simp [Zf, zf, a, k, dd, this]; norm_cast; simp [abs_le, p.le]; field_simp; /-> ⊢ 1 ≤ q * (1 + 1) -/ linarith
  --> k : ¬hd v = v
  · simp [Zf, zf, a, k, dd, abs_of_pos p]; field_simp; /-> ⊢ ‖g v‖ ≤ q -/ exact c k
lemma GOK.cj (G : GOK g) (h : a < NN 6) : mu g (cj a) = conj (mu g a) := by
  simp only [mu, map_prod]
  --> ⊢ ∏ v ∈ range nv, Zf g v ^ ex (Numerics.cj a) v = ∏ x ∈ range nv, (starRingEnd ℂ) (Zf g x ^ ex a x)
  refine prod_invol cv cv_inv fun v k => ?_
  --> v : ℕ;  k : v < nv  ⊢ Zf g (cv v) ^ ex (Numerics.cj a) (cv v) = (starRingEnd ℂ) (Zf g v ^ ex a v)
  obtain ⟨q, b, -⟩ := G.Qq k
  --> q : ℝ;  b : W.Qq g v = ↑q
  have f := LF.f5 v k
  --> f : cv v < nv ∧ cv (cv v) = v ∧ hd v < nv ∧ hd (hd v) = hd v ∧ hd (cv v) = hd v ∧ cv (hd v) = hd v ∧ ns (cv v) = ns v ∧ ns (hd v) = ns v ∧ ns v < nv ∧ Numerics.cj (v + 1) = cv v + 1
  have : hd (cv v) = cv v ↔ hd v = v := by grind
  simp [(LF.f3 6 (by omega) a h).2.2.2 v k, Zf, zf, Qq_eq f.2.2.2.2.1, b, G v k, dd, this]
section
variable {p q : ℕ → ℝ} {x : ℝ}
lemma ev_add : ev d (fun c => p c + q c) g = ev d p g + ev d q g := by simp [ev, add_mul, sum_add_distrib]
lemma ev_sub : ev d (fun c => p c - q c) g = ev d p g - ev d q g := by simp [ev, sub_mul]
lemma ev_smul : ev d (fun c => x * p c) g = x * ev d p g := by simp [ev, mul_sum, mul_assoc]
lemma ev_sum {s : Finset ℕ} {p : ℕ → ℕ → ℝ} : ev d (fun c => ∑ k ∈ s, p k c) g = ∑ k ∈ s, ev d (p k) g := by simp [ev, sum_mul]; /-> ⊢ ∑ x ∈ range (NN d), ∑ i ∈ s, ↑(p i x) * mu g x = ∑ k ∈ s, ∑ a ∈ range (NN d), ↑(p k a) * mu g a -/ exact sum_comm
lemma ev_ite (h : a < NN d) : ev d (fun c => if a = c then x else 0) g = x * mu g a := by simp [ev, apply_ite, h]
lemma sum2 {M : Type} [AddCommMonoid M] {m n} {f g : ℕ → ℕ → M} (h : ∀ a < m, ∀ b < n, f a b = g a b) : ∑ a ∈ range m, ∑ b ∈ range n, f a b = ∑ a ∈ range m, ∑ b ∈ range n, g a b :=
  sum_congr rfl fun a i => sum_congr rfl fun b j => h a (mr% i) b (mr% j)
lemma ev_mul {f} (h : d + e = f ∧ f < 7) : ev f (fun c => ∑ a ∈ range (NN d), ∑ b ∈ range (NN e), if ml a b = c then p a * q b else 0) g = ev d p g * ev e q g := by
  obtain ⟨rfl, h⟩ := h
  --> h : d + e < 7  ⊢ ev (d + e) … g = ev d p g * ev e q g
  simp only [ev_sum]; rw [ev, ev, sum_mul_sum]
  --> ⊢ ∑ x ∈ range (NN d), ∑ k ∈ range (NN e), ev (d + e) (fun c => if ml x k = c then p x * q k else 0) g = ∑ i ∈ range (NN d), ∑ j ∈ range (NN e), ↑(p i) * mu g i * (↑(q j) * mu g j)
  refine sum2 fun a i b j => ?_
  --> a : ℕ;  i : a < NN d;  b : ℕ;  j : b < NN e
  --> ⊢ ev (d + e) (fun c => if ml a b = c then p a * q b else 0) g = ↑(p a) * mu g a * (↑(q b) * mu g b)
  rw [ev_ite (ml_lt i j h), mu_ml i j h]; push_cast; /-> ⊢ ↑(p a) * ↑(q b) * (mu g a * mu g b) = ↑(p a) * mu g a * (↑(q b) * mu g b) -/ ring
lemma ev_up (h : d < e ∧ e < 7) : ev e (fun c => ∑ a ∈ range (NN d), if a = c then p a else 0) g = ev d p g :=
  ev_sum.trans (sum_congr rfl fun a k => ev_ite ((mr% k).trans_le (NN_le _ _)))
end
lemma ev_zp (h : v < nv) (k : NN 1 ≤ NN d) : ev d (zp v) g = zf g v := by
  have a : v + 1 < NN d := by nn
  have e (x) : (fun c => dd c x) = fun c => if x = c then 1 else 0 := by simp [dd, eq_comm]
  unfold zp; rw [ev_add, ev_smul, e, e, ev_ite a, ev_ite (by omega), mu_1 h]; /-> ⊢ ↑1 * Zf g v + ↑(dd (hd v) v) * (↑1 * mu g 0) = zf g v -/ simp [Zf]
lemma ev_zz (h : v < nv) (k : u < nv) : ev 2 (zz v u) g = zf g v * zf g (cv u) := by
  unfold zz; /-> ⊢ ev 2 (fun c => ∑ a ∈ range (NN 1), ∑ b ∈ range (NN 1), if ml a b = c then zp v a * zp (cv u) b else 0) g = zf g v * zf g (cv u) -/ rw [ev_mul (by omega), ev_zp h le_rfl, ev_zp (cv_inv u k).1 le_rfl]
lemma GOK.hd (G : GOK g) (h : v < nv) (k : NN 1 ≤ NN d) : ev d (zp (hd v)) g = (W.Qq g v)⁻¹ := by
  have f := LF.f5 v h
  --> f : cv v < nv ∧ cv (cv v) = v ∧ Numerics.hd v < nv ∧ Numerics.hd (Numerics.hd v) = Numerics.hd v ∧ Numerics.hd (cv v) = Numerics.hd v ∧ cv (Numerics.hd v) = Numerics.hd v ∧ ns (cv v) = ns v ∧ ns (Numerics.hd v) = ns v ∧ ns v < nv ∧ Numerics.cj (v + 1) = cv v + 1
  rw [ev_zp f.2.2.1 k, zf, Qq_eq f.2.2.2.1, (G v h).2, one_mul]
lemma eta_z (h : u < nv) (v) : eta v u = 0 ∧ eta v (cv u) = 0 ∨ hd u = hd v ∧ Qq g u = Qq g v ∧ Qq g (cv u) = Qq g v := by
  by_cases k : hd u = hd v
  --> k : hd u = hd v
  · exact .inr ⟨k, Qq_eq k, Qq_eq (by simp [LF.f5 u h, k])⟩
  --> k : ¬hd u = hd v
  · simp [eta, LF.f5 u h, k]
lemma GOK.rl (G : GOK g) (h : v < nv) : ev 2 (rl v) g = 0 := by
  unfold Numerics.rl; rw [ev_sub, ev_sum, G.hd h (by nn), sub_eq_zero]
  --> ⊢ ∑ k ∈ range nv, ev 2 (fun c => eta v k * zz k k c) g = (W.Qq g v)⁻¹
  trans W.Qq g v * (W.Qq g v)⁻¹ ^ 2
  --> ⊢ ∑ k ∈ range nv, ev 2 (fun c => eta v k * zz k k c) g = W.Qq g v * (W.Qq g v)⁻¹ ^ 2
  · nth_rw 1 [W.Qq, sum_mul]; refine sum_congr rfl fun u k => ?_
    --> u : ℕ;  k : u ∈ range nv
    --> ⊢ ev 2 (fun c => eta v u * zz u u c) g = ↑(eta v u) * (g u * g (cv u)) * (W.Qq g v)⁻¹ ^ 2
    rw [ev_smul, ev_zz (mr% k) (mr% k)]
    --> ⊢ ↑(eta v u) * (zf g u * zf g (cv u)) = ↑(eta v u) * (g u * g (cv u)) * (W.Qq g v)⁻¹ ^ 2
    rcases eta_z (g := g) (mr% k) v with l | l <;> simp [l, zf]; /-> l : Numerics.hd u = Numerics.hd v ∧ W.Qq g u = W.Qq g v ∧ W.Qq g (cv u) = W.Qq g v  ⊢ ↑(eta v u) * (g u * (W.Qq g v)⁻¹ * (g (cv u) * (W.Qq g v)⁻¹)) = ↑(eta v u) * (g u * g (cv u)) * (W.Qq g v ^ 2)⁻¹ -/ ring
  --> ⊢ W.Qq g v * (W.Qq g v)⁻¹ ^ 2 = (W.Qq g v)⁻¹
  · have := G.ne h; /-> this : W.Qq g v ≠ 0 -/ field_simp
lemma GOK.La (G : GOK g) : ∑ v ∈ range nv, ev 4 (La v) g * g v = ∑ v ∈ range nv, (ev 3 (l1 v) g * ev 1 (zp v) g + ev 3 (l2 v) g) := by
  unfold Numerics.La
  --> ⊢ ∑ v ∈ range nv, ev 4 (fun c => (∑ a ∈ range (NN 3), ∑ b ∈ range (NN 1), if ml a b = c then l1 v a * zp (Numerics.hd v) b else 0) + ∑ u ∈ range nv, eta u v * ∑ a ∈ range (NN 3), ∑ b ∈ range (NN 1), if ml a b = c then l2 u a * zp (cv v) b else 0) g * g v = …
  simp only [ev_add, ev_sum (s := range nv), ev_smul, ev_mul (show 3 + 1 = 4 ∧ 4 < 7 by omega), add_mul, sum_add_distrib, sum_mul]
  --> ⊢ ∑ x ∈ range nv, ev 3 (l1 x) g * ev 1 (zp (Numerics.hd x)) g * g x + ∑ x ∈ range nv, ∑ i ∈ range nv, ↑(eta i x) * (ev 3 (l2 i) g * ev 1 (zp (cv x)) g) * g x = ∑ x ∈ range nv, ev 3 (l1 x) g * ev 1 (zp x) g + ∑ x ∈ range nv, ev 3 (l2 x) g
  rw [sum_comm]; congr! 2 with v h v h
  --> v : ℕ;  h : v ∈ range nv
  --> ⊢ ev 3 (l1 v) g * ev 1 (zp (Numerics.hd v)) g * g v = ev 3 (l1 v) g * ev 1 (zp v) g
  · rw [G.hd (mr% h) le_rfl, ev_zp (mr% h) le_rfl, zf]; /-> ⊢ ev 3 (l1 v) g * (W.Qq g v)⁻¹ * g v = ev 3 (l1 v) g * (g v * (W.Qq g v)⁻¹) -/ ring
  --> v : ℕ;  h : v ∈ range nv
  --> ⊢ ∑ x ∈ range nv, ↑(eta v x) * (ev 3 (l2 v) g * ev 1 (zp (cv x)) g) * g x = ev 3 (l2 v) g
  conv_rhs => rw [← div_mul_cancel₀ (ev 3 _ _) (G.ne (mr% h))]; arg 2; rw [W.Qq]
  --> ⊢ … = ev 3 (l2 v) g / W.Qq g v * ∑ u ∈ range nv, ↑(eta v u) * (g u * g (cv u))
  rw [mul_sum]; refine sum_congr rfl fun u k => ?_
  --> u : ℕ;  k : u ∈ range nv
  --> ⊢ ↑(eta v u) * (ev 3 (l2 v) g * ev 1 (zp (cv u)) g) * g u = ev 3 (l2 v) g / W.Qq g v * (↑(eta v u) * (g u * g (cv u)))
  rw [ev_zp (cv_inv u (mr% k)).1 le_rfl]
  --> ⊢ ↑(eta v u) * (ev 3 (l2 v) g * zf g (cv u)) * g u = ev 3 (l2 v) g / W.Qq g v * (↑(eta v u) * (g u * g (cv u)))
  rcases eta_z (g := g) (mr% k) v with l | l <;> simp [l, zf]; /-> l : Numerics.hd u = Numerics.hd v ∧ W.Qq g u = W.Qq g v ∧ W.Qq g (cv u) = W.Qq g v  ⊢ ↑(eta v u) * (ev 3 (l2 v) g * (g (cv u) * (W.Qq g v)⁻¹)) * g u = … -/ ring
lemma Zf_W {F : ℂ → ℕ → ℂ} {F' : ℕ → ℂ} {y} (G : GOK (F y)) (h : v < nv) (D : ∀ u < nv, hd u = hd v → WD (F · u) (F' u) y) :
    WD (fun x => Zf (F x) v) (∑ u ∈ range nv, ev 2 (Jp v u) (F y) * F' u) y := by
  have a : WD (fun x => Qq (F x) v) (∑ u ∈ range nv, (eta v u * (F y (cv u) * F' u) + eta v u * (F y u * F' (cv u)))) y := .sum _ fun u k => by
    --> u : ℕ;  k : u ∈ range nv
    --> ⊢ WD (fun x => ↑(eta v u) * (F x u * F x (cv u))) (↑(eta v u) * (F y (cv u) * F' u) + ↑(eta v u) * (F y u * F' (cv u))) y
    have f := LF.f5 u (mr% k)
    --> f : cv u < nv ∧ cv (cv u) = u ∧ hd u < nv ∧ hd (hd u) = hd u ∧ hd (cv u) = hd u ∧ cv (hd u) = hd u ∧ ns (cv u) = ns u ∧ ns (hd u) = ns u ∧ ns u < nv ∧ cj (u + 1) = cv u + 1
    rcases eta_z (g := 0) (mr% k) v with l | l
    --> l : eta v u = 0 ∧ eta v (cv u) = 0
    · simpa [l] using WD.const 0 y
    --> l : hd u = hd v ∧ Qq 0 u = Qq 0 v ∧ Qq 0 (cv u) = Qq 0 v
    exact ((WD.const _ _).mul ((D u (mr% k) l.1).mul (D _ f.1 (by omega)))).eq (by ring)
  rw [sum_add_distrib, add_comm, sum_invol cv cv_inv (g := fun u => eta v (cv u) * (F y (cv u) * F' u)) (by simp +contextual [cv_inv]), ← sum_add_distrib] at a
  --> a : WD (fun x => Qq (F x) v) (∑ x ∈ range nv, (↑(eta v (cv x)) * (F y (cv x) * F' x) + ↑(eta v x) * (F y (cv x) * F' x))) y
  refine (((D v h rfl).mul (a.comp (hasDerivAt_inv (G.ne h)))).add (.const _ _)).eq ?_
  --> ⊢ F' v * (Qq (F y) v)⁻¹ + F y v * (-(Qq (F y) v ^ 2)⁻¹ * ∑ x ∈ range nv, (↑(eta v (cv x)) * (F y (cv x) * F' x) + ↑(eta v x) * (F y (cv x) * F' x))) + 0 = ∑ u ∈ range nv, ev 2 (Jp v u) (F y) * F' u
  rw [add_zero, mul_sum, mul_sum, show F' v = ∑ u ∈ range nv, dd v u * F' u by simp [dd, apply_ite, h], sum_mul, ← sum_add_distrib]
  --> ⊢ ∑ x ∈ range nv, (↑(dd v x) * F' x * (Qq (F y) v)⁻¹ + F y v * (-(Qq (F y) v ^ 2)⁻¹ * …)) = …
  refine sum_congr rfl fun u k => ?_
  --> u : ℕ;  k : u ∈ range nv
  --> ⊢ ↑(dd v u) * F' u * (Qq (F y) v)⁻¹ + F y v * (-(Qq (F y) v ^ 2)⁻¹ * (↑(eta v (cv u)) * (F y (cv u) * F' u) + ↑(eta v u) * (F y (cv u) * F' u))) = ev 2 (Jp v u) (F y) * F' u
  unfold Jp; rw [ev_sub, ev_smul, ev_smul, G.hd h (by nn), ev_zz h (mr% k)]
  --> ⊢ … = (↑(dd v u) * (Qq (F y) v)⁻¹ - ↑(eta v u + eta v (cv u)) * (zf (F y) v * zf (F y) (cv u))) * F' u
  rcases eta_z (g := F y) (mr% k) v with l | l <;> simp [l, zf] <;> ring
lemma WD.prod {y} (s : Finset ℕ) {f : ℕ → ℂ → ℂ} {a : ℕ → ℂ} (h : ∀ i ∈ s, WD (f i) (a i) y) : WD (fun x => ∏ i ∈ s, f i x) (∑ i ∈ s, (∏ j ∈ s.erase i, f j y) * a i) y := by
  choose! L p q using h
  --> L : ℕ → ℂ →L[ℝ] ℂ;  p : ∀ i ∈ s, HasFDerivAt (f i) (L i) y
  --> q : ∀ i ∈ s, (L i) 1 - Complex.I * (L i) Complex.I = a i
  refine ⟨_, .finset_prod p, ?_⟩
  --> ⊢ (∑ i ∈ s, (∏ j ∈ s.erase i, f j y) • L i) 1 - Complex.I * (∑ i ∈ s, (∏ j ∈ s.erase i, f j y) • L i) Complex.I = ∑ i ∈ s, (∏ j ∈ s.erase i, f j y) * a i
  simp only [ContinuousLinearMap.sum_apply, mul_sum, ← sum_sub_distrib]
  --> ⊢ ∑ x ∈ s, (((∏ j ∈ s.erase x, f j y) • L x) 1 - Complex.I * ((∏ j ∈ s.erase x, f j y) • L x) Complex.I) = …
  refine sum_congr rfl fun i k => ?_
  --> i : ℕ;  k : i ∈ s
  --> ⊢ ((∏ j ∈ s.erase i, f j y) • L i) 1 - Complex.I * ((∏ j ∈ s.erase i, f j y) • L i) Complex.I = (∏ j ∈ s.erase i, f j y) * a i
  simp [← q i k]; /-> ⊢ (∏ j ∈ s.erase i, f j y) * (L i) 1 - Complex.I * ((∏ j ∈ s.erase i, f j y) * (L i) Complex.I) = (∏ j ∈ s.erase i, f j y) * ((L i) 1 - Complex.I * (L i) Complex.I) -/ ring
lemma F_W {F : ℂ → ℕ → ℂ} {F' : ℕ → ℂ} {y} (G : GOK (F y)) (D : ∀ u < nv, WD (F · u) (F' u) y) :
    WD (fun x => ev 3 GF (F x)) (∑ u ∈ range nv, ev 4 (DF u) (F y) * F' u) y := by
  refine (WD.sum _ fun a _ => (WD.const _ _).mul (WD.prod _ fun v h => (Zf_W G (mr% h) fun u k _ => D u k).comp (hasDerivAt_pow (ex a v) _))).eq ?_
  --> ⊢ ∑ i ∈ range (NN 3), (0 * ∏ i_1 ∈ range nv, Zf (F y) i_1 ^ ex i i_1 + ↑(GF i) * ∑ i_1 ∈ range nv, (∏ j ∈ (range nv).erase i_1, Zf (F y) j ^ ex i j) * (↑(ex i i_1) * Zf (F y) i_1 ^ (ex i i_1 - 1) * ∑ u ∈ range nv, ev 2 (Jp i_1 u) (F y) * F' u)) = ∑ u ∈ range nv, ev 4 (DF u) (F y) * F' u
  unfold DF
  --> ⊢ … = ∑ u ∈ range nv, ev 4 (fun c => ∑ v ∈ range nv, ∑ a ∈ range (NN 2), ∑ b ∈ range (NN 2), if ml a b = c then dF v a * Jp v u b else 0) (F y) * F' u
  simp only [ev_sum (s := range nv), ev_mul (show 2 + 2 = 4 ∧ 4 < 7 by omega)]
  --> ⊢ ∑ i ∈ range (NN 3), (… + ↑(GF i) * ∑ i_1 ∈ range nv, (∏ i_2 ∈ (range nv).erase i_1, Zf (F y) i_2 ^ ex i i_2) * …) = ∑ x ∈ range nv, (∑ x_1 ∈ range nv, ev 2 (dF x_1) (F y) * ev 2 (Jp x_1 x) (F y)) * F' x
  unfold dF
  --> ⊢ … = ∑ x ∈ range nv, (∑ x_1 ∈ range nv, ev 2 (fun c => ∑ a ∈ range (NN 3), if dn a x_1 = c then GF a * ↑(ex a x_1) else 0) (F y) * ev 2 (Jp x_1 x) (F y)) * F' x
  simp only [ev_sum, mul_sum, sum_mul, zero_mul, zero_add]
  --> ⊢ ∑ x ∈ range (NN 3), ∑ x_1 ∈ range nv, ∑ i ∈ range nv, ↑(GF x) * ((∏ i ∈ (range nv).erase x_1, Zf (F y) i ^ ex x i) * (↑(ex x x_1) * Zf (F y) x_1 ^ (ex x x_1 - 1) * (ev 2 (Jp x_1 i) (F y) * F' i))) = ∑ x ∈ range nv, ∑ x_1 ∈ range nv, ∑ i ∈ range (NN 3), ev 2 (fun c => if dn i x_1 = c then GF i * ↑(ex i x_1) else 0) (F y) * ev 2 (Jp x_1 x) (F y) * F' x
  rw [sum_comm_cycle]; refine sum_congr rfl fun u _ => ?_
  --> u : ℕ;  x✝ : u ∈ range nv
  --> ⊢ ∑ x ∈ range (NN 3), ∑ y_1 ∈ range nv, ↑(GF x) * ((∏ i ∈ (range nv).erase y_1, Zf (F y) i ^ ex x i) * (↑(ex x y_1) * Zf (F y) y_1 ^ (ex x y_1 - 1) * (ev 2 (Jp y_1 u) (F y) * F' u))) = ∑ x ∈ range nv, ∑ i ∈ range (NN 3), ev 2 (fun c => if dn i x = c then GF i * ↑(ex i x) else 0) (F y) * ev 2 (Jp x u) (F y) * F' u
  rw [sum_comm]; refine sum2 fun v h a k => ?_
  --> v : ℕ;  h : v < nv;  a : ℕ;  k : a < NN 3
  --> ⊢ ↑(GF a) * ((∏ i ∈ (range nv).erase v, Zf (F y) i ^ ex a i) * (↑(ex a v) * Zf (F y) v ^ (ex a v - 1) * (ev 2 (Jp v u) (F y) * F' u))) = ev 2 (fun c => if dn a v = c then GF a * ↑(ex a v) else 0) (F y) * ev 2 (Jp v u) (F y) * F' u
  obtain ⟨p, q | q⟩ := LF.f4 a k v h <;> rw [ev_ite p]
  --> p : dn a v < NN 2;  q : ex a v = 0
  --> ⊢ … = ↑(GF a * ↑(ex a v)) * mu (F y) (dn a v) * ev 2 (Jp v u) (F y) * F' u
  · simp [q]
  --> p : dn a v < NN 2;  q : ∀ u < nv, ex (dn a v) u = ex a u - if u = v then 1 else 0
  --> ⊢ … = ↑(GF a * ↑(ex a v)) * mu (F y) (dn a v) * ev 2 (Jp v u) (F y) * F' u
  rw [mu, ← mul_prod_erase _ _ (mem_range.2 h), q v h, prod_congr rfl (g := fun j => Zf (F y) j ^ ex (dn a v) j) (by simp +contextual [q])]
  --> ⊢ ↑(GF a) * ((∏ j ∈ (range nv).erase v, Zf (F y) j ^ ex (dn a v) j) * …) = ↑(GF a * ↑(ex a v)) * (Zf (F y) v ^ (ex a v - if v = v then 1 else 0) * ∏ x ∈ (range nv).erase v, Zf (F y) x ^ ex (dn a v) x) * ev 2 (Jp v u) (F y) * F' u
  simp; /-> ⊢ … = ↑(GF a) * ↑(ex a v) * (Zf (F y) v ^ (ex a v - 1) * ∏ j ∈ (range nv).erase v, Zf (F y) j ^ ex (dn a v) j) * ev 2 (Jp v u) (F y) * F' u -/ ring

def tv (f : ℝ → ℝ → ℤ → ℂ → ℂ) (v a : ℕ) (z : ℂ) : ℂ := ∑ k ∈ range NK, gc v a k * f (ka k) (be k) (S (v + 1) - S a) z
def tT (f : ℝ → ℝ → ℤ → ℂ → ℂ) (v : ℕ) (z : ℂ) (P : ℕ → ℂ) : ℂ := ∑ a ∈ range (ns v + 1), tv f v a z * P a
def dT (v : ℕ) (z : ℂ) (g : ℕ → ℂ) : ℂ := tT bd v z (mu g) + ∑ u ∈ range (ns v), tv bb v (u + 1) z * ∑ w ∈ range nv, ev 2 (Jp u w) g * -tv bd w 0 (-z)
variable {N : ℕ}
def lay (x : Fin N → ℂ) (P : Fin N → ℕ → ℂ) (i : Fin N) (v : ℕ) : ℂ := g0 v + ∑ j ∈ univ.erase i, tT bb v (x i - x j) (P j)
def G0 (x : Fin N → ℂ) := lay x fun _ _ => 1
def GG (x : Fin N → ℂ) := lay x fun j => mu (G0 x j)
lemma sg_eq (a) : (sg a : ℂ) = (-1) ^ S a := by simp [sg, S, zpow_sub₀]; /-> ⊢ (-1) ^ sp a = (-1) ^ sp a / (-1) ^ 20 -/ norm_num
lemma m1_neg (l : ℤ) : (-1 : ℂ) ^ (-l) = (-1) ^ l := by rw [zpow_neg, ← inv_zpow]; /-> ⊢ (-1)⁻¹ ^ l = (-1) ^ l -/ simp
lemma S_cj (h : a < NN 6) : S (cj a) = -S a := by have := LF.f3 6 (by omega) a h; unfold S; /-> this : cj a < NN 6 ∧ cj (cj a) = a ∧ sp (cj a) + sp a = 40 ∧ ∀ v < nv, ex (cj a) (cv v) = ex a v  ⊢ ↑(sp (cj a)) - 20 = -(↑(sp a) - 20) -/ omega
lemma lay_ok (x : Fin N → ℂ) {P : Fin N → ℕ → ℂ} (H : ∀ j, ∀ a < NN 6, P j (cj a) = conj (P j a)) (i) : GOK (lay x P i) := fun v h => by
  --> ⊢ lay x P i (cv v) = (starRingEnd ℂ) (lay x P i v) ∧ lay x P i (hd v) = 1
  have f := LF.f5 v h
  --> f : cv v < nv ∧ cv (cv v) = v ∧ hd v < nv ∧ hd (hd v) = hd v ∧ hd (cv v) = hd v ∧ cv (hd v) = hd v ∧ ns (cv v) = ns v ∧ ns (hd v) = ns v ∧ ns v < nv ∧ cj (v + 1) = cv v + 1
  obtain ⟨p, q, r⟩ := LF.f6 v h
  --> p : g0 (cv v) = g0 v;  q : g0 (hd v) = 1;  r : ∀ u < ns v, ns u = 0 ∧ cv u < ns v
  simp [lay, p, q, -sum_erase_eq_sub]
  --> ⊢ ∑ j ∈ univ.erase i, tT bb (cv v) (x i - x j) (P j) = ∑ x_1 ∈ univ.erase i, (starRingEnd ℂ) (tT bb v (x i - x x_1) (P x_1)) ∧ ∑ j ∈ univ.erase i, tT bb (hd v) (x i - x j) (P j) = 0
  refine ⟨sum_congr rfl fun j _ => ?_, sum_eq_zero fun j _ => sum_eq_zero fun a k => mul_eq_zero_of_left (sum_eq_zero fun l m => by simp [LF.f8 v h a (by nn) l (mr% m)]) _⟩
  --> j : Fin N;  x✝ : j ∈ univ.erase i
  --> ⊢ tT bb (cv v) (x i - x j) (P j) = (starRingEnd ℂ) (tT bb v (x i - x j) (P j))
  simp [tT, tv, f]
  --> ⊢ ∑ a ∈ range (ns v + 1), (∑ k ∈ range NK, ↑(gc (cv v) a k) * bb (ka k) (be k) (S (cv v + 1) - S a) (x i - x j)) * P j a = ∑ x_1 ∈ range (ns v + 1), (∑ x_2 ∈ range NK, ↑(gc v x_1 x_2) * (starRingEnd ℂ) (bb (ka x_2) (be x_2) (S (v + 1) - S x_1) (x i - x j))) * (starRingEnd ℂ) (P j x_1)
  refine sum_invol (M := ℂ) (N := ns v + 1) cj (fun a k => ⟨?_, (LF.f3 6 (by omega) a (by nn)).2.1⟩) fun a k => ?_
  --> a : ℕ;  k : a < ns v + 1  ⊢ cj a < ns v + 1
  · rcases a with _ | a
    --> k : 0 < ns v + 1  ⊢ cj 0 < ns v + 1
    · simp [LF.f0.2.2.2.1]
    --> k : a + 1 < ns v + 1  ⊢ cj (a + 1) < ns v + 1
    · simp [LF.f5 a (by omega), r a (by omega)]
  --> a : ℕ;  k : a < ns v + 1
  --> ⊢ (∑ k ∈ range NK, ↑(gc (cv v) (cj a) k) * bb (ka k) (be k) (S (cv v + 1) - S (cj a)) (x i - x j)) * P j (cj a) = (∑ x_1 ∈ range NK, ↑(gc v a x_1) * (starRingEnd ℂ) (bb (ka x_1) (be x_1) (S (v + 1) - S a) (x i - x j))) * (starRingEnd ℂ) (P j a)
  rw [H j a (by nn)]; congr! 2 with l m
  --> l : ℕ;  m : l ∈ range NK
  --> ⊢ ↑(gc (cv v) (cj a) l) * bb (ka l) (be l) (S (cv v + 1) - S (cj a)) (x i - x j) = ↑(gc v a l) * (starRingEnd ℂ) (bb (ka l) (be l) (S (v + 1) - S a) (x i - x j))
  rw [(LF.f8 v h a k l (mr% m)).2, bb_conj, show cv v + 1 = cj (v + 1) by omega]
  --> ⊢ ↑(sg (cj (v + 1)) * sg (cj a) * gc v a l) * bb (ka l) (be l) (S (cj (v + 1)) - S (cj a)) (x i - x j) = ↑(gc v a l) * ((-1) ^ (-(S (v + 1) - S a)) * bb (ka l) (be l) (-(S (v + 1) - S a)) (x i - x j))
  simp only [Complex.ofReal_mul, sg_eq]
  --> ⊢ (-1) ^ S (cj (v + 1)) * (-1) ^ S (cj a) * ↑(gc v a l) * … = …
  rw [S_cj (by nn), S_cj (by nn), neg_sub', sub_eq_add_neg (-S _), zpow_add₀ (by simp), m1_neg (-_)]; /-> ⊢ (-1) ^ (-S (v + 1)) * (-1) ^ (-S a) * ↑(gc v a l) * bb (ka l) (be l) (-S (v + 1) + - -S a) (x i - x j) = ↑(gc v a l) * ((-1) ^ (-S (v + 1)) * (-1) ^ (-S a) * bb (ka l) (be l) (-S (v + 1) + - -S a) (x i - x j)) -/ ring
lemma G0_ok (x : Fin N → ℂ) (i) : GOK (G0 x i) := lay_ok x (by simp) i
lemma GG_ok (x : Fin N → ℂ) (i) : GOK (GG x i) := lay_ok x (fun j _ => (G0_ok x j).cj) i
lemma lay_0 (x : Fin N → ℂ) (P i) (h : ns v = 0) : lay x P i v = g0 v + ∑ j ∈ univ.erase i, tv bb v 0 (x i - x j) * P j 0 := by simp [lay, tT, h]
lemma GG_eq (x : Fin N → ℂ) (i) (h : v < nv) : GG x i v = lay x (fun j => mu (GG x j)) i v := by
  rw [GG.eq_1 x, lay, lay, ← GG.eq_1]; unfold tT
  --> ⊢ ↑(g0 v) + ∑ j ∈ univ.erase i, ∑ a ∈ range (ns v + 1), tv bb v a (x i - x j) * mu (G0 x j) a = ↑(g0 v) + ∑ j ∈ univ.erase i, ∑ a ∈ range (ns v + 1), tv bb v a (x i - x j) * mu (GG x j) a
  refine congrArg _ (sum_congr rfl fun j _ => sum_congr rfl fun a k => congrArg₂ (· * ·) rfl ?_)
  --> j : Fin N;  x✝ : j ∈ univ.erase i;  a : ℕ;  k : a ∈ range (ns v + 1)  ⊢ mu (G0 x j) a = mu (GG x j) a
  rcases a with _ | u
  --> k : 0 ∈ range (ns v + 1)  ⊢ mu (G0 x j) 0 = mu (GG x j) 0
  · simp
  --> u : ℕ;  k : u + 1 ∈ range (ns v + 1)  ⊢ mu (G0 x j) (u + 1) = mu (GG x j) (u + 1)
  have f := LF.f5 v h
  --> f : cv v < nv ∧ cv (cv v) = v ∧ hd v < nv ∧ hd (hd v) = hd v ∧ hd (cv v) = hd v ∧ cv (hd v) = hd v ∧ ns (cv v) = ns v ∧ ns (hd v) = ns v ∧ ns v < nv ∧ cj (v + 1) = cv v + 1
  have l : u < nv := by nn
  have e (w) (m : w < nv) (n : hd w = hd u) : G0 x j w = GG x j w := by
    have : ns w = 0 := by have := LF.f5 w m; rw [n] at this; have := LF.f5 u l; have := (LF.f6 v h).2.2 u (by nn); /-> this✝¹ : cv w < nv ∧ cv (cv w) = w ∧ hd u < nv ∧ hd (hd u) = hd u ∧ hd (cv w) = hd u ∧ cv (hd u) = hd u ∧ ns (cv w) = ns w ∧ ns (hd u) = ns w ∧ ns w < nv ∧ cj (w + 1) = cv w + 1;  this✝ : cv u < nv ∧ cv (cv u) = u ∧ hd u < nv ∧ hd (hd u) = hd u ∧ hd (cv u) = hd u ∧ cv (hd u) = hd u ∧ ns (cv u) = ns u ∧ ns (hd u) = ns u ∧ ns u < nv ∧ cj (u + 1) = cv u + 1;  this : ns u = 0 ∧ cv u < ns v -/ omega
    simp [GG, G0, lay_0 _ _ _ this]
  simp only [mu_1 l, Zf, zf, Qq, e u l rfl]; congr! 4 with w m
  --> w : ℕ;  m : w ∈ range nv
  --> ⊢ ↑(eta u w) * (G0 x j w * G0 x j (cv w)) = ↑(eta u w) * (GG x j w * GG x j (cv w))
  have := LF.f5 w (mr% m)
  --> this : cv w < nv ∧ cv (cv w) = w ∧ hd w < nv ∧ hd (hd w) = hd w ∧ hd (cv w) = hd w ∧ cv (hd w) = hd w ∧ ns (cv w) = ns w ∧ ns (hd w) = ns w ∧ ns w < nv ∧ cj (w + 1) = cv w + 1
  rcases eta_z (g := 0) (mr% m) u with l | l
  --> l : eta u w = 0 ∧ eta u (cv w) = 0
  · simp [l]
  --> l : hd w = hd u ∧ Qq 0 w = Qq 0 u ∧ Qq 0 (cv w) = Qq 0 u
  rw [e w (mr% m) l.1, e _ this.1 (by omega)]
lemma mu_d {F : (Fin N → ℂ) → ℕ → ℂ} (G : ∀ x, GOK (F x)) (D : ∀ v, ContDiff ℝ 1 (F · v)) (a) : ContDiff ℝ 1 fun x => mu (F x) a :=
  contDiff_prod fun v h => (((D v).mul (.inv (by unfold Qq; fun_prop) fun x => (G x).ne (mr% h))).add contDiff_const).pow _
lemma lay_d {P : (Fin N → ℂ) → Fin N → ℕ → ℂ} (D : ∀ j v, ContDiff ℝ 1 (P · j v)) (i v) : ContDiff ℝ 1 fun x => lay x (P x) i v := by
  unfold lay tT tv; /-> ⊢ ContDiff ℝ 1 fun x => ↑(g0 v) + ∑ j ∈ univ.erase i, ∑ a ∈ range (ns v + 1), (∑ k ∈ range NK, ↑(gc v a k) * bb (ka k) (be k) (S (v + 1) - S a) (x i - x j)) * P x j a -/ fun_prop
lemma F_d (i : Fin N) : ContDiff ℝ 1 fun x => ev 3 GF (GG x i) :=
  .sum fun a _ => contDiff_const.mul (mu_d (GG_ok · i) (lay_d (fun j => mu_d (G0_ok · j) (lay_d (fun _ _ => contDiff_const) j)) i) a)
lemma tv_W (v a z) : WD (tv bb v a) (tv bd v a z) z := .sum _ fun k _ => ((WD.const _ _).mul (bb_W _ _ _ _)).eq (by simp)
lemma GG_W (x : Fin N → ℂ) (i) (h : v < nv) : WD (fun y => GG (Function.update x i y) i v) (∑ j ∈ univ.erase i, dT v (x i - x j) (GG x j)) (x i) := by
  simp only [GG_eq _ _ h]
  --> ⊢ WD (fun y => lay (Function.update x i y) (fun j => mu (GG (Function.update x i y) j)) i v) … (x i)
  refine ((WD.const _ _).add (.sum _ fun j m => ?_)).eq (zero_add _)
  --> j : Fin N;  m : j ∈ univ.erase i
  --> ⊢ WD (fun y => tT bb v (Function.update x i y i - Function.update x i y j) (… j)) (dT v (x i - x j) (GG x j)) (x i)
  have n := ne_of_mem_erase m
  --> n : j ≠ i
  have A (u) (k : u ∈ range (ns v)) : WD (fun y => mu (GG (Function.update x i y) j) (u + 1)) (∑ w ∈ range nv, ev 2 (Jp u w) (GG (Function.update x i (x i)) j) * -tv bd w 0 (x j - x i)) (x i) := by
    have f := LF.f5 v h
    --> f : cv v < nv ∧ cv (cv v) = v ∧ hd v < nv ∧ hd (hd v) = hd v ∧ hd (cv v) = hd v ∧ cv (hd v) = hd v ∧ ns (cv v) = ns v ∧ ns (hd v) = ns v ∧ ns v < nv ∧ cj (v + 1) = cv v + 1
    have l : u < nv := by nn
    simp only [mu_1 l]
    --> ⊢ WD (fun y => Zf (GG (Function.update x i y) j) u) … (x i)
    refine Zf_W (F := fun y => GG (Function.update x i y) j) (GG_ok _ _) l fun w m e => ?_
    --> w : ℕ;  m : w < nv;  e : hd w = hd u
    --> ⊢ WD (fun x_1 => GG (Function.update x i x_1) j w) (-tv bd w 0 (x j - x i)) (x i)
    have : ns w = 0 := by have := LF.f5 w m; rw [e] at this; have := LF.f5 u l; have := (LF.f6 v h).2.2 u (by nn); omega
    simp only [GG, lay_0 _ _ _ this, mu_0, mul_one]
    --> ⊢ WD (fun x_1 => ↑(g0 w) + ∑ x_2 ∈ univ.erase j, tv bb w 0 (Function.update x i x_1 j - Function.update x i x_1 x_2)) (-tv bd w 0 (x j - x i)) (x i)
    refine ((WD.const _ _).add (.sum _ (a := fun k => if k = i then -tv bd w 0 (x j - x i) else 0) fun k _ => ?_)).eq (by simp [n.symm])
    --> k : Fin N;  x✝ : k ∈ univ.erase j
    --> ⊢ WD (fun x_1 => tv bb w 0 (Function.update x i x_1 j - Function.update x i x_1 k)) (if k = i then -tv bd w 0 (x j - x i) else 0) (x i)
    by_cases e : k = i <;> simp [e, n]
    --> e : k = i  ⊢ WD (fun x_1 => tv bb w 0 (x j - x_1)) (-tv bd w 0 (x j - x i)) (x i)
    exacts [(tv_W _ _ _).subl, .const _ _]
  simp only [tT, dT, sum_range_succ', mu_0, mul_one, Function.update_self, Function.update_of_ne n]
  --> ⊢ WD (fun y => ∑ k ∈ range (ns v), tv bb v (k + 1) (y - x j) * mu (GG (Function.update x i y) j) (k + 1) + tv bb v 0 (y - x j)) (∑ k ∈ range (ns v), tv bd v (k + 1) (x i - x j) * mu (GG x j) (k + 1) + tv bd v 0 (x i - x j) + ∑ u ∈ range (ns v), tv bb v (u + 1) (x i - x j) * ∑ w ∈ range nv, ev 2 (Jp u w) (GG x j) * -tv bd w 0 (-(x i - x j))) (x i)
  refine ((WD.sum _ fun u k => (tv_W _ _ _).subr.mul (A u k)).add (tv_W _ _ _).subr).eq ?_
  --> ⊢ ∑ i_1 ∈ range (ns v), (tv bd v (i_1 + 1) (x i - x j) * mu (GG (Function.update x i (x i)) j) (i_1 + 1) + tv bb v (i_1 + 1) (x i - x j) * ∑ w ∈ range nv, ev 2 (Jp i_1 w) (GG (Function.update x i (x i)) j) * -tv bd w 0 (x j - x i)) + tv bd v 0 (x i - x j) = … + …
  simp only [Function.update_eq_self, sum_add_distrib, neg_sub]; ring
def cp : Fin 2 → ℂ →L[ℝ] ℝ := ![Complex.reCLM, Complex.imCLM]
lemma div_eq (x : Fin N → ℂ) (i) : ∑ k, (fderiv ℝ (fun x => cp k (ev 3 GF (GG x i))) x (Pi.single i (dir k)) - cp k (ev 3 GF (GG x i)) ^ 2) =
    ∑ j ∈ univ.erase i, ∑ v ∈ range nv, (ev 4 (DF v) (GG x i) * dT v (x i - x j) (GG x j)).re - Complex.normSq (ev 3 GF (GG x i)) := by
  obtain ⟨L, a, b⟩ := F_W (F := fun y => GG (Function.update x i y) i) (GG_ok _ _) fun v => GG_W x i
  --> L : ℂ →L[ℝ] ℂ;  a : HasFDerivAt (fun x_1 => ev 3 GF (GG (Function.update x i x_1) i)) L (x i)
  --> b : L 1 - Complex.I * L Complex.I = ∑ u ∈ range nv, ev 4 (DF u) (GG (Function.update x i (x i)) i) * ∑ j ∈ univ.erase i, dT u (x i - x j) (GG x j)
  have d (x) := ((F_d i).differentiable (by simp) x).hasFDerivAt
  --> d : ∀ (x : Fin N → ℂ), HasFDerivAt (fun x => ev 3 GF (GG x i)) (fderiv ℝ (fun x => ev 3 GF (GG x i)) x) x
  obtain rfl := a.unique ((d _).comp _ (hasFDerivAt_update x (i := i) _))
  --> a : HasFDerivAt … (fderiv ℝ (fun x => ev 3 GF (GG x i)) (Function.update x i (x i)) ∘SL ContinuousLinearMap.pi (Pi.single i (ContinuousLinearMap.id ℝ ℂ))) (x i)
  --> b : (fderiv ℝ (fun x => ev 3 GF (GG x i)) (Function.update x i (x i)) ∘SL ContinuousLinearMap.pi (Pi.single i (ContinuousLinearMap.id ℝ ℂ))) 1 - Complex.I * (fderiv ℝ (fun x => ev 3 GF (GG x i)) (Function.update x i (x i)) ∘SL ContinuousLinearMap.pi (Pi.single i (ContinuousLinearMap.id ℝ ℂ))) Complex.I = …
  have e (z : ℂ) : ContinuousLinearMap.pi (Pi.single i (.id ℝ ℂ)) z = (Pi.single i z : Fin N → ℂ) := by ext j; /-> j : Fin N  ⊢ (ContinuousLinearMap.pi (Pi.single i (ContinuousLinearMap.id ℝ ℂ))) z j = Pi.single i z j -/ by_cases h : j = i <;> simp [h]
  have f (k) := ((cp k).hasFDerivAt.comp x (d x)).fderiv
  --> f : ∀ (k : Fin 2), fderiv ℝ (⇑(cp k) ∘ fun x => ev 3 GF (GG x i)) x = cp k ∘SL fderiv ℝ (fun x => ev 3 GF (GG x i)) x
  simp only [Function.update_eq_self] at b
  --> b : (fderiv ℝ (fun x => ev 3 GF (GG x i)) x ∘SL …) 1 - Complex.I * (fderiv ℝ (fun x => ev 3 GF (GG x i)) x ∘SL …) Complex.I = ∑ x_1 ∈ range nv, ev 4 (DF x_1) (GG x i) * ∑ j ∈ univ.erase i, dT x_1 (x i - x j) (GG x j)
  rw [sum_comm]; simp only [← Complex.re_sum, ← mul_sum, ← b]
  --> ⊢ … = ((fderiv ℝ (fun x => ev 3 GF (GG x i)) x ∘SL ContinuousLinearMap.pi (Pi.single i (ContinuousLinearMap.id ℝ ℂ))) 1 - Complex.I * (fderiv ℝ (fun x => ev 3 GF (GG x i)) x ∘SL ContinuousLinearMap.pi (Pi.single i (ContinuousLinearMap.id ℝ ℂ))) Complex.I).re - Complex.normSq (ev 3 GF (GG x i))
  simp only [Function.comp_def] at f
  --> f : ∀ (k : Fin 2), fderiv ℝ (fun x => (cp k) (ev 3 GF (GG x i))) x = …
  simp only [f, ContinuousLinearMap.comp_apply, e]; simp [cp, dir, Complex.normSq_apply]; /-> ⊢ (ev 3 GF (GG x i)).re ^ 2 + (ev 3 GF (GG x i)).im ^ 2 = (ev 3 GF (GG x i)).re * (ev 3 GF (GG x i)).re + (ev 3 GF (GG x i)).im * (ev 3 GF (GG x i)).im -/ ring
end W
end

/-! ## The lower bound -/
noncomputable section
namespace W
open Finset ComplexConjugate Numerics
variable [LF] {g g' P P' : ℕ → ℂ} {a b v i : ℕ} {t s r : ℝ}
def Rm (n : Circle) (g : ℕ → ℂ) (a : ℕ) : ℂ := ph (-S a) n * mu g a
lemma S_0 : S 0 = 0 := by simp [S, LF.f0.2.2.1]
def tr (f : ℝ → ℝ → ℤ → ℝ → ℝ) (v a : ℕ) (r : ℝ) : ℝ := ∑ k ∈ range NK, gc v a k * f (ka k) (be k) (S (v + 1) - S a) r
def te (v b : ℕ) (r : ℝ) : ℝ := (if b < ns v + 1 then tr Ad v b r else 0) + ∑ u ∈ range (ns v), ∑ w ∈ range nv, sg (w + 1) * Jp u w b * (tr At v (u + 1) r * tr Ad w 0 r)
def MM (a b : ℕ) (r : ℝ) : ℝ := (if a < NN 2 then ∑ k ∈ range NK, -CK k a (cj b) * At (ka k) (be k) (S (cj b) - S a) r else 0) +
  ∑ v ∈ range nv, (DF v a / 40 * te v b r + La v a * if b < ns v + 1 then tr At v b r else 0)
structure TS (t s f : ℝ) (c : ℕ → ℝ) : Prop where
  h : TM t (s * f) c
lemma TS.add {f g c d} (h : TS t s f c) (k : TS t s g d) : TS t s (f + g) fun n => c n + d n := ⟨(h.h.add k.h).eq (by ring)⟩
lemma TS.smul {f c} (x) (h : TS t s f c) : TS t s (x * f) fun n => sc x n * c n := ⟨(h.h.smul x).eq (by ring)⟩
lemma TS.sum {N} {f : ℕ → ℝ} {c : ℕ → ℕ → ℝ} (h : ∀ k < N, TS t s (f k) (c k)) : TS t s (∑ k ∈ range N, f k) fun n => ∑ k ∈ range N, c k n := ⟨(TM.sum fun k l => (h k l).h).eq (mul_sum ..).symm⟩
lemma TS.ite {p f c} [Decidable p] (h : p → TS t s f c) : TS t s (if p then f else 0) fun n => if p then c n else 0 := ⟨(TM.ite fun k => (h k).h).eq (by simp)⟩
lemma AOK.at (A : AOK i t s r) (ha : a < NN 2) (hb : b < NN 2) {k} (h : k < NK) : TS t s (At (ka k) (be k) (S a - S b) r) (A0 i k (li a b)) ∧ TS t s (Ad (ka k) (be k) (S a - S b) r) (A1 i k (li a b)) := by
  have := LF.f7 a ha b hb
  --> this : sp b < sp a + LO
  have := LF.f7 b hb a ha
  --> this : sp a < sp b + LO
  have := li.eq_1 a b
  --> this : li a b = sp a + LO - sp b
  have p := A k h (li a b) (by omega)
  --> p : TM t (s * At (ka k) (be k) (↑(li a b) - ↑LO) r) (A0 i k (li a b)) ∧ TM t (r * (s * At (ka k) (be k) (↑(li a b) - ↑LO) r)) (AR i k (li a b))
  have q := A k h (li a b - 1) (by omega)
  --> q : TM t (s * At (ka k) (be k) (↑(li a b - 1) - ↑LO) r) (A0 i k (li a b - 1)) ∧ TM t (r * (s * At (ka k) (be k) (↑(li a b - 1) - ↑LO) r)) (AR i k (li a b - 1))
  rw [Nat.cast_pred (by omega)] at q
  --> q : TM t (s * At (ka k) (be k) (↑(li a b) - 1 - ↑LO) r) (A0 i k (li a b - 1)) ∧ TM t (r * (s * At (ka k) (be k) (↑(li a b) - 1 - ↑LO) r)) (AR i k (li a b - 1))
  rw [show S a - S b = li a b - LO by unfold S; /-> ⊢ ↑(sp a) - 20 - (↑(sp b) - 20) = ↑(li a b) - ↑LO -/ omega]
  --> ⊢ TS t s (At (ka k) (be k) (↑(li a b) - ↑LO) r) (A0 i k (li a b)) ∧ TS t s (Ad (ka k) (be k) (↑(li a b) - ↑LO) r) (A1 i k (li a b))
  exact ⟨⟨p.1⟩, ⟨((q.1.smul _).add (p.2.smul _)).eq (by rw [Ad, sub_right_comm]; /-> ⊢ ka k * (s * At (ka k) (be k) (↑(li a b) - ↑LO - 1) r) + -(2 * be k) * (r * (s * At (ka k) (be k) (↑(li a b) - ↑LO) r)) = s * (ka k * At (ka k) (be k) (↑(li a b) - ↑LO - 1) r + -(2 * be k) * (r * At (ka k) (be k) (↑(li a b) - ↑LO) r)) -/ ring)⟩⟩
lemma AOK.tr (A : AOK i t s r) (h : v < nv) (hb : b < NN 2) : TS t s (tr At v b r) (T0 i v b) ∧ TS t s (tr Ad v b r) (T1 i v b) :=
  ⟨.sum fun _ k => .smul _ (A.at (by nn) hb k).1, .sum fun _ k => .smul _ (A.at (by nn) hb k).2⟩
lemma AOK.MM (A : AOK i t s r) (B : AOK i t 1 r) (h : |t| ≤ 1) (hb : b < NN 2) (a) : TS t s (MM a b r) (TP i a b) := by
  refine .add (.ite fun l => .sum fun _ k => .smul _ (A.at (LF.f3 2 (by omega) b hb).1 l k).1) (.sum fun v k => .add (.smul _ ?_) (.smul _ (.ite fun _ => (A.tr k hb).1)))
  --> v : ℕ;  k : v < nv  ⊢ TS t s (te v b r) (TE i v b)
  refine .add (.ite fun _ => (A.tr k hb).2) (.sum fun u l => .sum fun w m => .smul _ ⟨?_⟩)
  --> u : ℕ;  l : u < ns v;  w : ℕ;  m : w < nv
  --> ⊢ TM t (s * (W.tr At v (u + 1) r * W.tr Ad w 0 r)) (T2 i v u w)
  have := LF.f5 v k
  --> this : cv v < nv ∧ cv (cv v) = v ∧ hd v < nv ∧ hd (hd v) = hd v ∧ hd (cv v) = hd v ∧ cv (hd v) = hd v ∧ ns (cv v) = ns v ∧ ns (hd v) = ns v ∧ ns v < nv ∧ cj (v + 1) = cv v + 1
  exact ((A.tr (b := u + 1) k (by nn)).1.h.mul (B.tr (b := 0) m (by nn)).2.h h).eq (by ring)
lemma tv_b (v a n) : tv bb v a (r * ph 1 n) = ph (S (v + 1) - S a) n * tr At v a r := by simp [tv, tr, bb_pol, mul_sum, mul_left_comm]
lemma tv_d (v a n) : tv bd v a (r * ph 1 n) = ph (S (v + 1) - 1 - S a) n * tr Ad v a r := by simp [tv, tr, bd_pol, mul_sum, mul_left_comm, sub_right_comm _ (1 : ℤ)]
lemma sum_up {M : Type} [AddCommMonoid M] {m n} (h : m ≤ n) (f : ℕ → M) : ∑ a ∈ range m, f a = ∑ a ∈ range n, if a < m then f a else 0 := by
  rw [← sum_filter]; congr 1; ext; simp; /-> ⊢ a✝ < m → a✝ < n -/ omega
lemma tT_pol {f f' l n z} (h : v < nv) (e : ∀ a, tv f v a z = ph (l - S a) n * tr f' v a r) : tT f v z (mu g) = ∑ b ∈ range (NN 2), (if b < ns v + 1 then tr f' v b r else 0 : ℝ) * (ph l n * Rm n g b) := by
  have := LF.f5 v h
  --> this : cv v < nv ∧ cv (cv v) = v ∧ hd v < nv ∧ hd (hd v) = hd v ∧ hd (cv v) = hd v ∧ cv (hd v) = hd v ∧ ns (cv v) = ns v ∧ ns (hd v) = ns v ∧ ns v < nv ∧ cj (v + 1) = cv v + 1
  rw [tT, sum_up (n := NN 2) (by nn)]; congr! 1; split_ifs <;> simp [e, Rm, sub_eq_add_neg, ph_add]; /-> a✝ : x✝ ∈ range (NN 2);  h✝ : x✝ < ns v + 1  ⊢ ph l n * ph (-S x✝) n * ↑(tr f' v x✝ r) * mu g x✝ = ↑(tr f' v x✝ r) * (ph l n * (ph (-S x✝) n * mu g x✝)) -/ ring
lemma neg_pol (r : ℂ) (n) : -(r * ph 1 n) = r * ph 1 (m1 * n) := by simp [ph_mul, ph_m1]
lemma dT_pol (h : v < nv) (n) : dT v (r * ph 1 n) g = ∑ b ∈ range (NN 2), te v b r * (ph (S (v + 1) - 1) n * Rm n g b) := by
  have := LF.f5 v h
  --> this : cv v < nv ∧ cv (cv v) = v ∧ hd v < nv ∧ hd (hd v) = hd v ∧ hd (cv v) = hd v ∧ cv (hd v) = hd v ∧ ns (cv v) = ns v ∧ ns (hd v) = ns v ∧ ns v < nv ∧ cj (v + 1) = cv v + 1
  simp only [dT, tT_pol h (tv_d v · n), te, Complex.ofReal_add, add_mul, sum_add_distrib, neg_pol, ev, Complex.ofReal_sum, sum_mul, mul_sum]
  congr 1; rw [sum_comm_cycle]; refine sum_congr rfl fun b k => sum2 fun u l w m => ?_
  --> b : ℕ;  k : b ∈ range (NN 2);  u : ℕ;  l : u < ns v;  w : ℕ;  m : w < nv
  --> ⊢ tv bb v (u + 1) (↑r * ph 1 n) * (↑(Jp u w b) * mu g b * -tv bd w 0 (↑r * ph 1 (m1 * n))) = ↑(sg (w + 1) * Jp u w b * (tr At v (u + 1) r * tr Ad w 0 r)) * (ph (S (v + 1) - 1) n * Rm n g b)
  rcases LF.f10 u (by omega) w m b (mr% k) with e | e
  --> e : Jp u w b = 0
  · simp [e]
  --> e : sp b + sp (w + 1) = sp (u + 1) + 20
  have e := congrArg (ph · n) (show (S (v + 1) - S (u + 1)) + (S (w + 1) - 1) = (S (v + 1) - 1) + -S b by unfold S; /-> ⊢ ↑(sp (v + 1)) - 20 - (↑(sp (u + 1)) - 20) + (↑(sp (w + 1)) - 20 - 1) = ↑(sp (v + 1)) - 20 - 1 + -(↑(sp b) - 20) -/ omega)
  --> e : ph (S (v + 1) - S (u + 1) + (S (w + 1) - 1)) n = ph (S (v + 1) - 1 + -S b) n
  simp only [ph_add] at e
  --> e : ph (S (v + 1) - S (u + 1)) n * ph (S (w + 1) - 1) n = ph (S (v + 1) - 1) n * ph (-S b) n
  rw [tv_b, tv_d]; simp [ph_mul, ph_m1, S_0, zpow_sub₀, sg_eq, Rm]
  --> ⊢ -(ph (S (v + 1) - S (u + 1)) n * ↑(tr At v (u + 1) r) * (↑(Jp u w b) * mu g b * ((-1) ^ S (w + 1) / -1 * ph (S (w + 1) - 1) n * ↑(tr Ad w 0 r)))) = (-1) ^ S (w + 1) * ↑(Jp u w b) * (↑(tr At v (u + 1) r) * ↑(tr Ad w 0 r)) * (ph (S (v + 1) - 1) n * (ph (-S b) n * mu g b))
  linear_combination (-1) ^ S (w + 1) * Jp u w b * tr At v (u + 1) r * tr Ad w 0 r * mu g b * e
lemma ev_pol {p c : ℕ → ℝ} {l} (n) (h : ∀ a < NN 4, p a = 0 ∨ l = -S a) : (ev 4 p g * ∑ b ∈ range (NN 2), c b * (ph l n * P b)).re = ∑ a ∈ range (NN 4), ∑ b ∈ range (NN 2), p a * c b * (Rm n g a * P b).re := by
  rw [ev, sum_mul_sum]; simp only [Complex.re_sum, ← Complex.re_ofReal_mul]
  --> ⊢ ∑ x ∈ range (NN 4), ∑ i ∈ range (NN 2), (↑(p x) * mu g x * (↑(c i) * (ph l n * P i))).re = ∑ x ∈ range (NN 4), ∑ x_1 ∈ range (NN 2), (↑(p x * c x_1) * (Rm n g x * P x_1)).re
  refine sum2 fun a k b _ => congrArg _ ?_
  --> a : ℕ;  k : a < NN 4;  b : ℕ;  x✝ : b < NN 2
  --> ⊢ ↑(p a) * mu g a * (↑(c b) * (ph l n * P b)) = ↑(p a * c b) * (Rm n g a * P b)
  rcases h a k with e | e <;> simp [e, Rm]; /-> e : l = -S a  ⊢ ↑(p a) * mu g a * (↑(c b) * (ph (-S a) n * P b)) = ↑(p a) * ↑(c b) * (ph (-S a) n * mu g a * P b) -/ ring
def PF (z : ℂ) (g g' : ℕ → ℂ) : ℝ := -∑ k ∈ range NK, KK (NN 2) S (CK k) (bb (ka k) (be k) · z) (mu g) (mu g') +
  ∑ v ∈ range nv, ((ev 4 (DF v) g * dT v z g').re / 40 + (ev 4 (La v) g * tT bb v z (mu g')).re)
lemma PF_pol (G : GOK g') (n) : PF (r * ph 1 n) g g' = ∑ a ∈ range (NN 4), ∑ b ∈ range (NN 2), MM a b r * (Rm n g a * Rm n g' b).re := by
  simp only [MM, add_mul _ (Finset.sum _ _)]; simp only [sum_add_distrib (s := range (NN _)), sum_mul, PF]
  congr 1
  --> ⊢ -∑ k ∈ range NK, KK (NN 2) S (CK k) (fun x => bb (ka k) (be k) x (↑r * ph 1 n)) (mu g) (mu g') = ∑ x ∈ range (NN 4), ∑ x_1 ∈ range (NN 2), (if x < NN 2 then ∑ k ∈ range NK, -CK k x (cj x_1) * At (ka k) (be k) (S (cj x_1) - S x) r else 0) * (Rm n g x * Rm n g' x_1).re
  · simp only [ite_mul, zero_mul, sum_ite_irrel, sum_const_zero, ← sum_up (NN_le 2 4), sum_mul, neg_mul, sum_neg_distrib]
    --> ⊢ … = -∑ x ∈ range (NN 2), ∑ x_1 ∈ range (NN 2), ∑ i ∈ range NK, CK i x (cj x_1) * At (ka i) (be i) (S (cj x_1) - S x) r * (Rm n g x * Rm n g' x_1).re
    rw [sum_comm_cycle, neg_inj]
    --> ⊢ … = ∑ z ∈ range NK, ∑ x ∈ range (NN 2), ∑ y ∈ range (NN 2), CK z x (cj y) * At (ka z) (be z) (S (cj y) - S x) r * (Rm n g x * Rm n g' y).re
    refine sum2 fun k _ a _ => sum_invol cj (fun a h => by simp [LF.f3 2 (by omega) a h]) fun b h => ?_
    --> k : ℕ;  x✝¹ : k < NK;  a : ℕ;  x✝ : a < NN 2;  b : ℕ;  h : b < NN 2
    --> ⊢ CK k a (cj b) * (mu g a * (starRingEnd ℂ) (mu g' (cj b)) * … (S (cj b) - S a)).re = CK k a (cj b) * At (ka k) (be k) (S (cj b) - S a) r * (Rm n g a * Rm n g' b).re
    rw [mul_assoc (CK _ _ _), ← Complex.re_ofReal_mul (At _ _ _ _)]; congr 2
    --> ⊢ … * … = ↑(At (ka k) (be k) (S (cj b) - S a) r) * (Rm n g a * Rm n g' b)
    have h : b < NN 6 := by nn
    simp [G.cj h, S_cj h, bb_pol, Rm, sub_eq_add_neg, ph_add]; /-> ⊢ mu g a * mu g' b * (ph (-S b) n * ph (-S a) n * ↑(At (ka k) (be k) (-S b + -S a) r)) = ↑(At (ka k) (be k) (-S b + -S a) r) * (ph (-S a) n * mu g a * (ph (-S b) n * mu g' b)) -/ ring
  --> ⊢ ∑ v ∈ range nv, ((ev 4 (DF v) g * dT v (↑r * ph 1 n) g').re / 40 + (ev 4 (La v) g * tT bb v (↑r * ph 1 n) (mu g')).re) = ∑ x ∈ range (NN 4), ∑ x_1 ∈ range (NN 2), ∑ i ∈ range nv, (DF i x / 40 * te i x_1 r + La i x * if x_1 < ns i + 1 then tr At i x_1 r else 0) * (Rm n g x * Rm n g' x_1).re
  rw [sum_comm_cycle]; refine sum_congr rfl fun v h => ?_
  --> v : ℕ;  h : v ∈ range nv
  --> ⊢ … + … = ∑ x ∈ range (NN 4), ∑ y ∈ range (NN 2), (DF v x / 40 * te v y r + La v x * if y < ns v + 1 then tr At v y r else 0) * (Rm n g x * Rm n g' y).re
  have f := LF.f11 v (mr% h)
  --> f : ∀ a < NN 4, (DF v a = 0 ∨ sp a + sp (v + 1) = 41) ∧ (La v a = 0 ∨ sp a + sp (v + 1) = 40)
  rw [dT_pol (mr% h), tT_pol (mr% h) (tv_b v · n), ev_pol n fun a k => (f a k).1.imp_right (by unfold S; omega), ev_pol n fun a k => (f a k).2.imp_right (by unfold S; /-> a : ℕ;  k : a < NN 4  ⊢ sp a + sp (v + 1) = 40 → ↑(sp (v + 1)) - 20 = -(↑(sp a) - 20) -/ omega)]
  --> ⊢ (∑ a ∈ range (NN 4), ∑ b ∈ range (NN 2), DF v a * te v b r * (Rm n g a * Rm n g' b).re) / 40 + ∑ a ∈ range (NN 4), ∑ b ∈ range (NN 2), (La v a * if b < ns v + 1 then tr At v b r else 0) * (Rm n g a * Rm n g' b).re = …
  simp only [sum_div, ← sum_add_distrib]; congr! 2; /-> a✝¹ : x✝¹ ∈ range (NN 4);  a✝ : x✝ ∈ range (NN 2)  ⊢ DF v x✝¹ * te v x✝ r * (Rm n g x✝¹ * Rm n g' x✝).re / 40 + (La v x✝¹ * if x✝ < ns v + 1 then tr At v x✝ r else 0) * (Rm n g x✝¹ * Rm n g' x✝).re = (DF v x✝¹ / 40 * te v x✝ r + La v x✝¹ * if x✝ < ns v + 1 then tr At v x✝ r else 0) * (Rm n g x✝¹ * Rm n g' x✝).re -/ ring

structure Ch (P : ℕ → ℂ) : Prop where
  one : P 0 = 1
  norm : ∀ a, ‖P a‖ ≤ 1
  cj : ∀ a < NN 4, P (cj a) = conj (P a)
  ml : ∀ a < NN 2, ∀ b < NN 2, P (ml a b) = P a * P b
lemma GOK.ch (G : GOK g) (n) : Ch (Rm n g) := by
  refine ⟨by simp [Rm, S_0], by simp [Rm, G.norm], fun a h => ?_, fun a h b k => ?_⟩
  --> a : ℕ;  h : a < NN 4  ⊢ Rm n g (Numerics.cj a) = (starRingEnd ℂ) (Rm n g a)
  · have h : a < NN 6 := by nn
    simp [Rm, G.cj h, S_cj h, ph_conj]
  --> a : ℕ;  h : a < NN 2;  b : ℕ;  k : b < NN 2  ⊢ Rm n g (ml a b) = Rm n g a * Rm n g b
  have := (LF.f2 2 (by omega) 2 (by omega) a h b k).2.1
  --> this : sp (ml a b) + 20 = sp a + sp b
  simp only [Rm, mu_ml h k (by omega), show -S (ml a b) = -S a + -S b by unfold S; omega, ph_add]; /-> ⊢ ph (-S a) n * ph (-S b) n * (mu g a * mu g b) = ph (-S a) n * mu g a * (ph (-S b) n * mu g b) -/ ring
def Ys (P P' : ℕ → ℂ) (a b : ℕ) : ℝ := (P a * P' b).re + (P' a * P b).re
lemma Ys_ky (p : Ch P) (q : Ch P') (ha : a < NN 4) (hb : b < NN 4) (h : ky a b < NU) : Ys P P' (ra (ky a b)) (rb (ky a b)) = Ys P P' a b := by
  rcases (LF.f13 a ha b hb).resolve_left h.not_ge with e | e | e | e <;> simp [e, Ys, p.cj, q.cj, ha, hb] <;> ring
lemma bucket {f} (h : f < 2) (c : ℕ → ℕ → ℝ) (Y : ℕ → ℝ) : ∑ u ∈ range NU, (∑ s ∈ range (cnt f u), c (bi f u s) (bj f u s)) * Y u = ∑ i ∈ range (sz f 4), ∑ j ∈ range (sz f 2), if kf f i j < NU then c i j * Y (kf f i j) else 0 := by
  simp only [sum_mul]; rw [sum_sigma', ← sum_product', ← sum_filter]
  --> ⊢ ∑ x ∈ (range NU).sigma fun x => range (cnt f x), c (bi f x.fst x.snd) (bj f x.fst x.snd) * Y x.fst = ∑ a ∈ range (sz f 4) ×ˢ range (sz f 2) with kf f a.1 a.2 < NU, c a.1 a.2 * Y (kf f a.1 a.2)
  have p := LF.f15 f h
  --> p : ∀ u < NU, ∀ s < cnt f u, bi f u s < sz f 4 ∧ bj f u s < sz f 2 ∧ kf f (bi f u s) (bj f u s) = u ∧ ps f (bi f u s) (bj f u s) = s
  have q (i j) (a : i < sz f 4) (b : j < sz f 2) (c : kf f i j < NU) := (LF.f14 f h i a j b).resolve_left c.not_ge
  --> q : ∀ (i j : ℕ), i < sz f 4 → j < sz f 2 → kf f i j < NU → ps f i j < cnt f (kf f i j) ∧ bi f (kf f i j) (ps f i j) = i ∧ bj f (kf f i j) (ps f i j) = j
  apply sum_nbij' (fun x => (bi f x.1 x.2, bj f x.1 x.2)) (fun x => ⟨kf f x.1 x.2, ps f x.1 x.2⟩) <;> simp +contextual [p, q]
lemma bucket0 (p : Ch P) (q : Ch P') (c : ℕ → ℕ → ℝ) (h : ∀ a < NN 4, ∀ b < NN 2, ¬ ky a b < NU → c a b = 0) :
    ∑ u ∈ range NU, (∑ s ∈ range (cnt 0 u), sg (bj 0 u s) * c (bi 0 u s) (bj 0 u s)) * Ys P P' (ra u) (rb u) = ∑ a ∈ range (NN 4), ∑ b ∈ range (NN 2), sg b * c a b * Ys P P' a b := by
  refine (bucket two_pos (fun a b => sg b * c a b) _).trans (sum2 fun a (k : a < NN 4) b (l : b < NN 2) => ?_)
  --> a : ℕ;  k : a < NN 4;  b : ℕ;  l : b < NN 2
  --> ⊢ (if kf 0 a b < NU then sg b * c a b * Ys P P' (ra (kf 0 a b)) (rb (kf 0 a b)) else 0) = sg b * c a b * Ys P P' a b
  simp only [kf, if_true]; split_ifs with m
  --> m : ky a b < NU  ⊢ sg b * c a b * Ys P P' (ra (ky a b)) (rb (ky a b)) = sg b * c a b * Ys P P' a b
  · rw [Ys_ky p q k (by nn) m]
  --> m : ¬ky a b < NU  ⊢ 0 = sg b * c a b * Ys P P' a b
  · simp [h a k b l m]
lemma Ys_pol (n) (c : ℝ) : sg b * c * Ys (Rm n g) (Rm (m1 * n) g') a b = c * (Rm n g a * Rm n g' b).re + c * (Rm (m1 * n) g' a * Rm (m1 * n) g b).re := by
  have e (g) : Rm (m1 * n) g b = sg b * Rm n g b := by simp only [Rm, ph_mul, ph_m1, m1_neg, sg_eq, mul_assoc]
  rcases neg_one_pow_eq_or ℝ (sp b) with h | h <;> simp [Ys, e, sg, h] <;> ring
lemma MR_0 (G : GOK g) (x n) (c : ℕ → ℂ) : ∑ a ∈ range (NN 4), ∑ b ∈ range (NN 2), MR x a b * (Rm n g a * c b).re = 0 := by
  simp only [MR, sum_mul]; rw [sum_comm]; refine sum_eq_zero fun b _ => ?_
  --> b : ℕ;  x✝ : b ∈ range (NN 2)
  --> ⊢ ∑ x_1 ∈ range (NN 4), ∑ i ∈ range NQ, (if qb i = b then mr x i * RL i x_1 else 0) * (Rm n g x_1 * c b).re = 0
  rw [sum_comm]; refine sum_eq_zero fun q h => ?_
  --> q : ℕ;  h : q ∈ range NQ
  --> ⊢ ∑ x_1 ∈ range (NN 4), (if qb q = b then mr x q * RL q x_1 else 0) * (Rm n g x_1 * c b).re = 0
  split_ifs; swap; /-> h✝ : ¬qb q = b  ⊢ ∑ x ∈ range (NN 4), 0 * (Rm n g x * c b).re = 0 -/ simp
  --> h✝ : qb q = b  ⊢ ∑ x_1 ∈ range (NN 4), mr x q * RL q x_1 * (Rm n g x_1 * c b).re = 0
  obtain ⟨l, f⟩ := LF.f21 q (mr% h)
  --> l : qv q < nv;  f : ∀ a < NN 4, RL q a = 0 ∨ sp a = sp (qc q) ∧ ky a (qb q) < NU
  trans (mr x q * c b * ph (-S (qc q)) n * ev 4 (RL q) g).re
  --> ⊢ … = (↑(mr x q) * c b * ph (-S (qc q)) n * ev 4 (RL q) g).re
  · simp only [ev, mul_sum, Complex.re_sum, ← Complex.re_ofReal_mul]; congr! 2 with b k
    --> x✝ : b✝ ∈ range (NN 2);  h✝ : qb q = b✝;  k : b ∈ range (NN 4)
    --> ⊢ ↑(mr x q * RL q b) * (Rm n g b * c b✝) = ↑(mr x q) * c b✝ * ph (-S (qc q)) n * (↑(RL q b) * mu g b)
    rcases f b (mr% k) with e | e <;> simp [e, Rm, S]; /-> e : sp b = sp (qc q) ∧ ky b (qb q) < NU  ⊢ ↑(mr x q) * ↑(RL q b) * (ph (20 - ↑(sp (qc q))) n * mu g b * c b✝) = ↑(mr x q) * c b✝ * ph (20 - ↑(sp (qc q))) n * (↑(RL q b) * mu g b) -/ ring
  --> ⊢ (↑(mr x q) * c b * ph (-S (qc q)) n * ev 4 (RL q) g).re = 0
  unfold RL; rw [ev_mul (by omega)]; /-> ⊢ (↑(mr x q) * c b * ph (-S (qc q)) n * (ev 2 (fun a => dd a (qc q)) g * ev 2 (rl (qv q)) g)).re = 0 -/ simp [G.rl l]
lemma gram_nn {m} {X : ℕ → ℕ → ℝ} (h : psd m X) (w : ℕ → ℂ) : 0 ≤ ∑ i ∈ range m, ∑ j ∈ range m, X i j * (w i * conj (w j)).re := by
  refine (add_nonneg (h fun i => (w i).re) (h fun i => (w i).im)).trans_eq ?_
  --> ⊢ ∑ i ∈ range m, ∑ j ∈ range m, (w i).re * X i j * (w j).re + ∑ i ∈ range m, ∑ j ∈ range m, (w i).im * X i j * (w j).im = …
  simp only [← sum_add_distrib]; congr! 2; simp; /-> a✝¹ : x✝¹ ∈ range m;  a✝ : x✝ ∈ range m  ⊢ (w x✝¹).re * X x✝¹ x✝ * (w x✝).re + (w x✝¹).im * X x✝¹ x✝ * (w x✝).im = X x✝¹ x✝ * ((w x✝¹).re * (w x✝).re + (w x✝¹).im * (w x✝).im) -/ ring
lemma PX_nn (G : GOK g) (G' : GOK g') (n) {x} (h : x < NX) : 0 ≤ ∑ u ∈ range NU, PX x u * Ys (Rm n g) (Rm (m1 * n) g') (ra u) (rb u) := by
  have p := G.ch n
  --> p : Ch (Rm n g)
  have q := G'.ch (m1 * n)
  --> q : Ch (Rm (m1 * n) g')
  simp only [PX, add_mul, sum_add_distrib]
  --> ⊢ 0 ≤ ∑ x_1 ∈ range NU, (∑ s ∈ range (cnt 1 x_1), xd x (orb (bi 1 x_1 s) (bj 1 x_1 s))) * Ys (Rm n g) (Rm (m1 * n) g') (ra x_1) (rb x_1) + ∑ x_1 ∈ range NU, (∑ s ∈ range (cnt 0 x_1), sg (bj 0 x_1 s) * MR x (bi 0 x_1 s) (bj 0 x_1 s)) * Ys (Rm n g) (Rm (m1 * n) g') (ra x_1) (rb x_1)
  rw [bucket0 p q (MR x) fun a k b l m => sum_eq_zero fun q h => by rcases (LF.f21 q (mr% h)).2 a k with e | e; simp [e]; exact if_neg (by rintro rfl; exact m e.2), bucket one_lt_two fun i j => xd x (orb i j)]
  --> ⊢ 0 ≤ (∑ i ∈ range (sz 1 4), ∑ j ∈ range (sz 1 2), if kf 1 i j < NU then xd x (orb i j) * Ys (Rm n g) (Rm (m1 * n) g') (ra (kf 1 i j)) (rb (kf 1 i j)) else 0) + ∑ a ∈ range (NN 4), ∑ b ∈ range (NN 2), sg b * MR x a b * Ys (Rm n g) (Rm (m1 * n) g') a b
  simp only [Ys_pol, sum_add_distrib, MR_0 G, MR_0 G', sum_const_zero, add_zero]
  --> ⊢ 0 ≤ ∑ i ∈ range (sz 1 4), …
  generalize Rm n g = P at *; generalize Rm (m1 * n) g' = P' at *
  --> P : ℕ → ℂ;  p : Ch P;  P' : ℕ → ℂ;  q : Ch P'
  --> ⊢ 0 ≤ ∑ i ∈ range (sz 1 4), ∑ j ∈ range (sz 1 2), if kf 1 i j < NU then xd x (orb i j) * Ys P P' (ra (kf 1 i j)) (rb (kf 1 i j)) else 0
  refine (add_nonneg (gram_nn (LF.f17 x h) fun i => P (pa i) * P' (pb i)) (gram_nn (LF.f17 x h) fun i => P' (pa i) * P (pb i))).trans_eq ?_
  --> ⊢ ∑ i ∈ range NB, ∑ j ∈ range NB, xd x (orb i j) * (P (pa i) * P' (pb i) * (starRingEnd ℂ) (P (pa j) * P' (pb j))).re + ∑ i ∈ range NB, ∑ j ∈ range NB, xd x (orb i j) * (P' (pa i) * P (pb i) * (starRingEnd ℂ) (P' (pa j) * P (pb j))).re = …
  simp only [← sum_add_distrib]; refine sum2 fun i k j l => ?_
  --> i : ℕ;  k : i < NB;  j : ℕ;  l : j < NB
  --> ⊢ xd x (orb i j) * (P (pa i) * P' (pb i) * (starRingEnd ℂ) (P (pa j) * P' (pb j))).re + xd x (orb i j) * (P' (pa i) * P (pb i) * (starRingEnd ℂ) (P' (pa j) * P (pb j))).re = if kf 1 i j < NU then xd x (orb i j) * Ys P P' (ra (kf 1 i j)) (rb (kf 1 i j)) else 0
  have m := LF.f22 i k j l
  --> m : kf 1 i j < NU
  obtain ⟨a, b⟩ := LF.f12.2.2.1 i k
  --> a : pa i < NN 2;  b : pb i < NN 2
  obtain ⟨c, d⟩ := LF.f12.2.2.1 j l
  --> c : pa j < NN 2;  d : pb j < NN 2
  have c' := (LF.f3 2 (by omega) _ c).1
  --> c' : cj (pa j) < NN 2
  have d' := (LF.f3 2 (by omega) _ d).1
  --> d' : cj (pb j) < NN 2
  rw [if_pos m, kf, if_neg one_ne_zero, Ys_ky p q (ml_lt a c' (by omega)) (ml_lt b d' (by omega)) m, Ys, ← mul_add]
  --> ⊢ xd x (orb i j) * (… + …) = xd x (orb i j) * ((P (ml (pa i) (cj (pa j))) * P' (ml (pb i) (cj (pb j)))).re + (P' (ml (pa i) (cj (pa j))) * P (ml (pb i) (cj (pb j)))).re)
  congr 3 <;> simp [p.ml, q.ml, a, b, c', d', p.cj, q.cj, c.trans_le (NN_le 2 4), d.trans_le (NN_le 2 4)] <;> ring
lemma pair_nn (G : GOK g) (G' : GOK g') {z : ℂ} (h : 0 < ‖z‖) : 0 ≤ 2 * wr al z + PF z g g' + PF (-z) g' g := by
  obtain ⟨i, hi, t, s, w, ht, s0, A, B, T, l⟩ := cover h
  --> i : ℕ;  hi : i < NI + 1;  t s w : ℝ;  ht : |t| ≤ 1;  s0 : 0 < s;  A : AOK i t s ‖z‖
  --> B : AOK i t 1 ‖z‖;  T : TM t w (WT i);  l : w ≤ s * wr al z
  obtain ⟨n, e⟩ : ∃ n, z = ‖z‖ * ph 1 n := ⟨Circle.exp z.arg, by simp [ph_exp]⟩
  generalize wr al z = W at *; generalize ‖z‖ = r at *; subst e
  --> W : ℝ;  l : w ≤ s * W;  r : ℝ;  h : 0 < r;  A : AOK i t s r;  B : AOK i t 1 r
  --> ⊢ 0 ≤ 2 * W + PF (↑r * ph 1 n) g g' + PF (-(↑r * ph 1 n)) g' g
  have p := G.ch n
  --> p : Ch (Rm n g)
  have q := G'.ch (m1 * n)
  --> q : Ch (Rm (m1 * n) g')
  have bt (j s) : ∃ b, 0 ≤ b ∧ TM t b (BT j s) := by
    induction s with
    --> s : ℝ;  s0 : 0 < s;  l : w ≤ s * W;  A : AOK i t s r  ⊢ ∃ b, 0 ≤ b ∧ TM t b (BT j 0)
    | zero => rw [funext (BT.eq_1 j _)]; /-> ⊢ ∃ b, 0 ≤ b ∧ TM t b fun x => if 0 = 0 then lin 1 0 x else ∑ p ∈ range 9, ∑ q ∈ range 9, pm x p q (BT j (0 - 1) p) (lin 1 (if 0 ≤ j then 1 else -1) q) -/ exact ⟨_, by simp, .lin 1 0⟩
    | succ s k =>
      --> k : ∃ b, 0 ≤ b ∧ TM t b (BT j s)  ⊢ ∃ b, 0 ≤ b ∧ TM t b (BT j (s + 1))
      obtain ⟨b, c, d⟩ := k
      --> b : ℝ;  c : 0 ≤ b;  d : TM t b (BT j s)
      rw [funext (BT.eq_1 j _)]; /-> ⊢ ∃ b, 0 ≤ b ∧ TM t b fun x => if s + 1 = 0 then lin 1 0 x else ∑ p ∈ range 9, ∑ q ∈ range 9, pm x p q (BT j (s + 1 - 1) p) (lin 1 (if s + 1 ≤ j then 1 else -1) q) -/ exact ⟨_, mul_nonneg c (by split_ifs <;> linarith [abs_le.1 ht]), d.mul (.lin 1 (if s + 1 ≤ j then 1 else -1)) ht⟩
  choose b b0 b1 using bt
  --> b : ℕ → ℕ → ℝ;  b0 : ∀ (j s : ℕ), 0 ≤ b j s;  b1 : ∀ (j s : ℕ), TM t (b j s) (BT j s)
  obtain ⟨X, R⟩ := LF.f20 i hi
  --> X : ∀ m < 6, nx i m < NX;  R : ∑ u ∈ range NU, ∑ n ∈ range 9, |RS i u n| ≤ 2 * RS i 0 0
  let Y (u) := Ys (Rm n g) (Rm (m1 * n) g') (ra u) (rb u)
  let H (m) := ∑ j ∈ range 6, |bz i m j| * b j 5
  let F (u) := (if u = 0 then w else 0) + s * ∑ s ∈ range (cnt 0 u), sg (bj 0 u s) * MM (bi 0 u s) (bj 0 u s) r + ∑ m ∈ range 6, -PX (nx i m) u * H m
  have U := LF.f12.1
  --> U : 0 < NU
  have Y0 : Y 0 = 2 := by
    have := Ys_ky p q (a := 0) (b := 0) (by nn) (by nn)
    --> this : ky 0 0 < NU → Ys (Rm n g) (Rm (m1 * n) g') (ra (ky 0 0)) (rb (ky 0 0)) = Ys (Rm n g) (Rm (m1 * n) g') 0 0
    rw [LF.f12.2.1] at this; /-> this : 0 < NU → Ys (Rm n g) (Rm (m1 * n) g') (ra 0) (rb 0) = Ys (Rm n g) (Rm (m1 * n) g') 0 0 -/ exact (this U).trans (by norm_num [Ys, p.one, q.one])
  have key (u) (k : u ∈ range NU) : (if u = 0 then 4 * RS i 0 0 else 0) - 2 * ∑ n ∈ range 9, |RS i u n| ≤ F u * Y u := by
    have a : TM t (F u) (RS i u) := ((TM.ite fun _ => T).add (TS.sum fun s m => .smul _ (A.MM B ht (LF.f15 0 two_pos u (mr% k) s m).2.1 _)).h).add (.sum fun m _ => .smul (.sum fun j _ => (b1 j 5).smul _) _)
    have a := a.bd ht
    --> a : |F u - RS i u 0| + |RS i u 0| ≤ ∑ n ∈ range 9, |RS i u n|
    split_ifs with e
    --> e : u = 0  ⊢ 4 * RS i 0 0 - 2 * ∑ n ∈ range 9, |RS i u n| ≤ F u * Y u
    · subst e; rw [Y0]; /-> k : 0 ∈ range NU;  a✝ : TM t (F 0) (RS i 0);  a : |F 0 - RS i 0 0| + |RS i 0 0| ≤ ∑ n ∈ range 9, |RS i 0 n|  ⊢ 4 * RS i 0 0 - 2 * ∑ n ∈ range 9, |RS i 0 n| ≤ F 0 * 2 -/ linarith [neg_abs_le (F 0 - RS i 0 0), le_abs_self (RS i 0 0)]
    --> e : ¬u = 0  ⊢ 0 - 2 * ∑ n ∈ range 9, |RS i u n| ≤ F u * Y u
    have : |F u * Y u| ≤ |F u| * 2 := by
      simp only [Y, Ys]; grw [abs_mul, abs_add_le (Complex.re _), Complex.abs_re_le_norm, Complex.abs_re_le_norm, norm_mul, norm_mul, p.norm, p.norm, q.norm, q.norm]; /-> ⊢ |F u| * (1 * 1 + 1 * 1) ≤ |F u| * 2 -/ norm_num
    linarith [abs_le.1 this, abs_sub_abs_le_abs_sub (F u) (RS i u 0)]
  have key := sum_le_sum key
  --> key : ∑ i_1 ∈ range NU, ((if i_1 = 0 then 4 * RS i 0 0 else 0) - 2 * ∑ n ∈ range 9, |RS i i_1 n|) ≤ ∑ i ∈ range NU, F i * Y i
  have c := sum_nonneg (s := range 6) fun m k => mul_nonneg (PX_nn G G' n (X m (mr% k))) (show 0 ≤ H m from sum_nonneg fun j _ => mul_nonneg (abs_nonneg _) (b0 _ _))
  --> c : 0 ≤ ∑ i_1 ∈ range 6, (∑ u ∈ range NU, PX (nx i i_1) u * Ys (Rm n g) (Rm (m1 * n) g') (ra u) (rb u)) * H i_1
  simp only [sum_mul] at c; rw [sum_comm] at c
  --> c : 0 ≤ ∑ y ∈ range NU, ∑ x ∈ range 6, PX (nx i x) y * Ys (Rm n g) (Rm (m1 * n) g') (ra y) (rb y) * H x
  simp only [F, add_mul, sum_add_distrib, sum_sub_distrib, ite_mul, zero_mul, sum_ite_eq', mem_range, U, if_true, Y0, mul_assoc s, ← mul_sum, sum_mul (range 6), neg_mul, sum_neg_distrib, mul_right_comm _ (H _)] at key
  --> key : 4 * RS i 0 0 - 2 * ∑ i_1 ∈ range NU, ∑ n ∈ range 9, |RS i i_1 n| ≤ w * 2 + s * ∑ i ∈ range NU, (∑ s ∈ range (cnt 0 i), sg (bj 0 i s) * MM (bi 0 i s) (bj 0 i s) r) * Y i + -∑ x ∈ range NU, ∑ x_1 ∈ range 6, PX (nx i x_1) x * Y x * H x_1
  rw [bucket0 p q (MM · · r) fun a k b l m => ?_] at key
  --> key : … ≤ w * 2 + s * ∑ a ∈ range (NN 4), ∑ b ∈ range (NN 2), sg b * MM a b r * Ys (Rm n g) (Rm (m1 * n) g') a b + …
  · rw [neg_pol, PF_pol G, PF_pol G']
    --> ⊢ 0 ≤ 2 * W + ∑ a ∈ range (NN 4), ∑ b ∈ range (NN 2), MM a b r * (Rm n g a * Rm n g' b).re + ∑ a ∈ range (NN 4), ∑ b ∈ range (NN 2), MM a b r * (Rm (m1 * n) g' a * Rm (m1 * n) g b).re
    simp only [Ys_pol, sum_add_distrib] at key
    --> key : … ≤ w * 2 + s * (∑ x ∈ range (NN 4), ∑ x_1 ∈ range (NN 2), MM x x_1 r * (Rm n g x * Rm n g' x_1).re + ∑ x ∈ range (NN 4), ∑ x_1 ∈ range (NN 2), MM x x_1 r * (Rm (m1 * n) g' x * Rm (m1 * n) g x_1).re) + …
    refine nonneg_of_mul_nonneg_right ?_ s0
    --> ⊢ 0 ≤ s * (2 * W + ∑ a ∈ range (NN 4), ∑ b ∈ range (NN 2), MM a b r * (Rm n g a * Rm n g' b).re + ∑ a ∈ range (NN 4), ∑ b ∈ range (NN 2), MM a b r * (Rm (m1 * n) g' a * Rm (m1 * n) g b).re)
    linarith
  --> b0 : ∀ (j s : ℕ), 0 ≤ b✝ j s;  b1 : ∀ (j s : ℕ), TM t (b✝ j s) (BT j s);  a : ℕ;  k : a < NN 4;  b : ℕ
  --> l : b < NN 2;  m : ¬ky a b < NU  ⊢ MM a b r = 0
  obtain ⟨c, d⟩ := (LF.f16 a k b l).resolve_left m
  --> c : NN 2 ≤ a;  d : ∀ v < nv, (DF v a = 0 ∨ ns v = 0 ∧ 0 < b) ∧ (La v a = 0 ∨ ns v < b)
  rw [MM, if_neg c.not_gt, zero_add]
  --> ⊢ ∑ v ∈ range nv, (DF v a / 40 * te v b r + La v a * if b < ns v + 1 then tr At v b r else 0) = 0
  refine sum_eq_zero fun v k => ?_
  --> v : ℕ;  k : v ∈ range nv
  obtain ⟨e | ⟨e, e'⟩, f | f⟩ := d v (mr% k)
  --> e : DF v a = 0;  f : La v a = 0
  · simp [e, f]
  --> e : DF v a = 0;  f : ns v < b
  · simp [e, f.not_ge]
  --> e : ns v = 0;  e' : 0 < b;  f : La v a = 0
  · simp [e, f, te, e'.ne']
  --> e : ns v = 0;  e' : 0 < b;  f : ns v < b
  · simp [e, te, e'.ne']

lemma KK_dl (C x p q) : KK (NN 2) S C (dl x) p q = (∑ a ∈ range (NN 2), ∑ b ∈ range (NN 2), C a b * dd (sp b) (sp a) * x * conj (q b) * p a).re := by
  simp only [KK, Complex.re_sum, ← Complex.re_ofReal_mul]; congr! 3 with a _ b
  --> a : ℕ;  a✝¹ : a ∈ range (NN 2);  b : ℕ;  a✝ : b ∈ range (NN 2)
  --> ⊢ ↑(C a b) * (p a * (starRingEnd ℂ) (q b) * dl x (S b - S a)) = …
  by_cases h : sp b = sp a <;> simp [dl, dd, S, sub_eq_zero, h]; /-> h : sp b = sp a  ⊢ ↑(C a b) * (p a * (starRingEnd ℂ) (q b) * ↑x) = ↑(C a b) * ↑x * (starRingEnd ℂ) (q b) * p a -/ ring
lemma one_nn (G : GOK g) : e2 + Complex.normSq (ev 3 GF g) / 40 + ∑ v ∈ range nv, (ev 4 (La v) g * (g v - g0 v)).re + ∑ k ∈ range NK,
    (KK (NN 2) S (CK k) (dl 1) (mu g) (mu g) - 2 * rho * KK (NN 2) S (CK k) (dl (zm k)) (mu g) (cm ·) + rho * KK (NN 2) S (CK k) (dl (zm k)) (cm ·) (cm ·)) ≤ 0 := by
  have a : (ev 6 ob g).re ≤ e1 - e2 := by
    rw [e2, sub_sub_cancel]; refine (Complex.re_le_norm _).trans (norm_sum_le_of_le _ fun a _ => ?_)
    --> a : ℕ;  x✝ : a ∈ range (NN 6)  ⊢ ‖↑(ob a) * mu g a‖ ≤ |ob a|
    grw [norm_mul, G.norm]; /-> ⊢ ‖↑(ob a)‖ * 1 ≤ |ob a| -/ simp
  have h (d a b) (x : ℝ) (l : d < 4) (i : a < NN d) (j : b < NN d) : ev (d + d) (fun c => if ml a (cj b) = c then x else 0) g = x * (mu g a * conj (mu g b)) := by
    have k := (LF.f3 d (by omega) b j).1
    --> k : cj b < NN d
    rw [ev_ite (ml_lt i k (by omega)), mu_ml i k (by omega), G.cj (j.trans_le (NN_le _ _))]
  unfold ob at a
  --> a : (ev 6 (fun c => (((if 0 = c then e1 else 0) + ∑ a ∈ range (NN 4), if a = c then ob4 a else 0) + ∑ a ∈ range (NN 3), ∑ b ∈ range (NN 3), if ml a (cj b) = c then ∑ r ∈ range (NN 3), L1 r a * L1 r b + 1 / 40 * (GF a * GF b) else 0) + ∑ v ∈ range nv, ∑ a ∈ range (NN 4), ∑ b ∈ range (NN 2), if ml a b = c then mo v a * rl v b else 0) g).re ≤ e1 - e2
  rw [ev_add, ev_add, ev_add, ev_ite (by nn), ev_up (by omega), ev_sum (s := range nv), sum_eq_zero (s := range nv) fun v k => by rw [ev_mul (by omega), G.rl (mr% k), mul_zero]] at a
  --> a : (↑e1 * mu g 0 + ev 4 ob4 g + ev 6 (fun c => …) g + 0).re ≤ e1 - e2
  simp only [ev_sum] at a
  --> a : (↑e1 * mu g 0 + ev 4 ob4 g + ∑ x ∈ range (NN 3), ∑ k ∈ range (NN 3), ev 6 (fun c => if ml x (cj k) = c then ∑ r ∈ range (NN 3), L1 r x * L1 r k + 1 / 40 * (GF x * GF k) else 0) g + 0).re ≤ e1 - e2
  rw [show ∑ a ∈ range (NN 3), ∑ b ∈ range (NN 3), ev 6 _ g = (∑ r ∈ range (NN 3), Complex.normSq (ev 3 (L1 r) g) + Complex.normSq (ev 3 GF g) / 40 : ℝ) from ?_] at a
  swap
  --> ⊢ ∑ a ∈ range (NN 3), ∑ b ∈ range (NN 3), ev 6 (fun c => if ml a (cj b) = c then ∑ r ∈ range (NN 3), L1 r a * L1 r b + 1 / 40 * (GF a * GF b) else 0) g = ↑(∑ r ∈ range (NN 3), Complex.normSq (ev 3 (L1 r) g) + Complex.normSq (ev 3 GF g) / 40)
  · refine (sum2 fun a i b j => h 3 a b _ (by omega) i j).trans ?_
    --> ⊢ ∑ a ∈ range (NN 3), ∑ b ∈ range (NN 3), ↑(∑ r ∈ range (NN 3), L1 r a * L1 r b + 1 / 40 * (GF a * GF b)) * (mu g a * (starRingEnd ℂ) (mu g b)) = …
    push_cast; simp only [← Complex.mul_conj, ev, map_sum, sum_mul_sum]
    --> ⊢ ∑ x ∈ range (NN 3), ∑ x_1 ∈ range (NN 3), (∑ x_2 ∈ range (NN 3), ↑(L1 x_2 x) * ↑(L1 x_2 x_1) + 1 / 40 * (↑(GF x) * ↑(GF x_1))) * (mu g x * (starRingEnd ℂ) (mu g x_1)) = ∑ i ∈ range (NN 3), ∑ i_1 ∈ range (NN 3), ∑ j ∈ range (NN 3), ↑(L1 i i_1) * mu g i_1 * (starRingEnd ℂ) (↑(L1 i j) * mu g j) + (∑ i ∈ range (NN 3), ∑ j ∈ range (NN 3), ↑(GF i) * mu g i * (starRingEnd ℂ) (↑(GF j) * mu g j)) / 40
    conv_rhs => arg 1; rw [sum_comm_cycle, sum_comm_cycle]
    --> ⊢ … = ∑ z ∈ range (NN 3), ∑ x ∈ range (NN 3), ∑ y ∈ range (NN 3), ↑(L1 y z) * mu g z * (starRingEnd ℂ) (↑(L1 y x) * mu g x) + …
    simp only [sum_div, ← sum_add_distrib]
    --> ⊢ … = ∑ x ∈ range (NN 3), ∑ x_1 ∈ range (NN 3), (∑ y ∈ range (NN 3), ↑(L1 y x) * mu g x * (starRingEnd ℂ) (↑(L1 y x_1) * mu g x_1) + ↑(GF x) * mu g x * (starRingEnd ℂ) (↑(GF x_1) * mu g x_1) / 40)
    refine sum2 fun a i b j => ?_
    --> a : ℕ;  i : a < NN 3;  b : ℕ;  j : b < NN 3
    --> ⊢ (∑ x ∈ range (NN 3), ↑(L1 x a) * ↑(L1 x b) + 1 / 40 * (↑(GF a) * ↑(GF b))) * (mu g a * (starRingEnd ℂ) (mu g b)) = ∑ y ∈ range (NN 3), ↑(L1 y a) * mu g a * (starRingEnd ℂ) (↑(L1 y b) * mu g b) + ↑(GF a) * mu g a * (starRingEnd ℂ) (↑(GF b) * mu g b) / 40
    simp [add_mul, sum_mul]; congr 1; congr! 1; /-> a✝ : x✝ ∈ range (NN 3)  ⊢ ↑(L1 x✝ a) * ↑(L1 x✝ b) * (mu g a * (starRingEnd ℂ) (mu g b)) = ↑(L1 x✝ a) * mu g a * (↑(L1 x✝ b) * (starRingEnd ℂ) (mu g b)) -/ all_goals ring
  --> a : (↑e1 * mu g 0 + ev 4 ob4 g + ↑(∑ r ∈ range (NN 3), Complex.normSq (ev 3 (L1 r) g) + Complex.normSq (ev 3 GF g) / 40) + 0).re ≤ e1 - e2
  simp only [mu_0, mul_one, add_zero, Complex.add_re, Complex.ofReal_re] at a
  --> a : e1 + (ev 4 ob4 g).re + … ≤ e1 - e2
  rw [add_assoc, show ∑ v ∈ range nv, _ + _ = (ev 4 ob4 g).re from ?_]
  --> ⊢ e2 + Complex.normSq (ev 3 GF g) / 40 + (ev 4 ob4 g).re ≤ 0
  · linarith [sum_nonneg (s := range (NN 3)) fun r _ => Complex.normSq_nonneg (ev 3 (L1 r) g)]
  --> ⊢ … + … = (ev 4 ob4 g).re
  clear a
  unfold ob4; rw [ev_add, ev_sum, ev_sum, Complex.add_re]; congr 1
  --> ⊢ … = (∑ k ∈ range nv, ev 4 (fun c => ((∑ a ∈ range (NN 3), ∑ b ∈ range (NN 1), if ml a b = c then l1 k a * zp k b else 0) + ∑ a ∈ range (NN 3), if a = c then l2 k a else 0) - g0 k * La k c) g).re
  · simp only [ev_sub, ev_add, ev_smul, ev_mul (show 3 + 1 = 4 ∧ 4 < 7 by omega), ev_up (show 3 < 4 ∧ 4 < 7 by omega), ← Complex.re_sum, mul_sub, sum_sub_distrib, G.La, mul_comm (g0 _ : ℂ)]
  --> ⊢ … = (∑ k ∈ range NK, ev 4 (fun c => ((∑ a ∈ range (NN 2), ∑ b ∈ range (NN 2), if ml a (cj b) = c then CK k a b * dd (sp b) (sp a) else 0) - 2 * Numerics.dens * ∑ a ∈ range (NN 2), ∑ b ∈ range (NN 2), if a = c then CK k a b * dd (sp b) (sp a) * zm k * cm b else 0) + Numerics.dens * ∑ a ∈ range (NN 2), ∑ b ∈ range (NN 2), if 0 = c then CK k a b * dd (sp b) (sp a) * zm k * cm b * cm a else 0) g).re
  rw [Complex.re_sum]; refine sum_congr rfl fun k _ => ?_
  --> k : ℕ;  x✝ : k ∈ range NK  ⊢ … = (ev 4 … g).re
  simp only [ev_sub, ev_add, ev_smul, ev_sum, Complex.add_re, Complex.sub_re, Complex.re_ofReal_mul, KK_dl]
  refine congrArg₂ _ (congrArg₂ _ ?_ (congrArg _ ?_)) (congrArg _ ?_) <;> refine congrArg _ (sum2 fun a i b j => ?_)
  --> a : ℕ;  i : a < NN 2;  b : ℕ;  j : b < NN 2
  --> ⊢ ↑(CK k a b) * ↑(dd (sp b) (sp a)) * ↑1 * (starRingEnd ℂ) (mu g b) * mu g a = ev 4 (fun c => …) g
  · rw [h 2 a b _ (by omega) i j]; simp; /-> ⊢ ↑(CK k a b) * ↑(dd (sp b) (sp a)) * (starRingEnd ℂ) (mu g b) * mu g a = ↑(CK k a b) * ↑(dd (sp b) (sp a)) * (mu g a * (starRingEnd ℂ) (mu g b)) -/ ring
  --> a : ℕ;  i : a < NN 2;  b : ℕ;  j : b < NN 2
  --> ⊢ ↑(CK k a b) * ↑(dd (sp b) (sp a)) * ↑(zm k) * (starRingEnd ℂ) ↑(cm b) * mu g a = ev 4 (fun c => …) g
  all_goals rw [ev_ite (by nn)]; simp

lemma lower (b : ℝ) (h : 40 * b < e2 / 2 - (al + dens * Real.pi / al) / √Real.pi) : Claim b := by
  obtain ⟨-, a0, -, -, K⟩ := LF.f18
  --> a0 : 0 < al;  K : ∀ k < NK, 1 ≤ 2 * (be k - a1 ^ 2) * ed NI ^ 2 ∧ al ^ 2 ≤ be k
  choose! B hB using fun k (l : k ∈ range NK) => pd3 (NN 2) S (ka k) (pow_pos a0 2) (K k (mr% l)).2 (LK k) (NN 2)
  --> B : ℕ → ℝ
  --> hB : ∀ k ∈ range NK, ∀ (n N : ℕ) (x : Fin N → ℂ) (p : Fin N → ℕ → ℂ) (c : ℕ → ℂ), (∀ (i : Fin N), ∀ a < NN 2, ‖p i a‖ ≤ 1) → (∀ a < NN 2, ‖c a‖ ≤ 1) → 0 ≤ Form (NN 2) S (fun a b => ∑ r ∈ range (NN 2), LK k r a * LK k r b) (ka k) (be k) n x p c + B k * Del n (al ^ 2) x
  obtain ⟨ε, e0, e⟩ := exists_pos_mul_lt (sub_pos.2 h) (3 / √Real.pi)
  --> ε : ℝ;  e0 : 0 < ε
  --> e : 3 / √Real.pi * ε < e2 / 2 - (al + Numerics.dens * Real.pi / al) / √Real.pi - 40 * b
  rw [claim_iff]
  --> ⊢ ∀ᶠ (n : ℕ) in Filter.atTop, ∀ (f : (Fin (n ^ 2) → ℂ) → ℝ), ContDiff ℝ (↑⊤) f → HasCompactSupport f → Anti f → 0 ≤ Q n (40 * b) f
  filter_upwards [long a0 e0 ((∑ k ∈ range NK, B k) / 2)] with n L f c s _
  --> n : ℕ
  --> L : ∀ (x : Fin (n ^ 2) → ℂ), Function.Injective x → (∑ i, ∑ j ∈ univ.erase i, wr al (x i - x j)) / 2 - ↑n ^ 2 * ((al + rho * Real.pi / al + 3 * ε) / √Real.pi) + (∑ k ∈ range NK, B k) / 2 * Del n (al ^ 2) x ≤ Cou n x
  --> f : (Fin (n ^ 2) → ℂ) → ℝ;  c : ContDiff ℝ (↑⊤) f;  s : HasCompactSupport f;  a✝ : Anti f
  refine Q_nonneg _ _ c s (fun i k x => cp k (ev 3 GF (GG x i))) (fun i k => (cp k).contDiff.comp (F_d i)) fun x hx => ?_
  --> x : Fin (n ^ 2) → ℂ;  hx : Function.Injective x
  --> ⊢ ↑n ^ 2 * (40 * b) ≤ Cou n x + 1 / 80 * ∑ i, ∑ k, ((fderiv ℝ (fun x => (cp k) (ev 3 GF (GG x i))) x) (Pi.single i (dir k)) - (cp k) (ev 3 GF (GG x i)) ^ 2)
  have p1 := L x hx
  --> p1 : (∑ i, ∑ j ∈ univ.erase i, wr al (x i - x j)) / 2 - ↑n ^ 2 * ((al + rho * Real.pi / al + 3 * ε) / √Real.pi) + (∑ k ∈ range NK, B k) / 2 * Del n (al ^ 2) x ≤ Cou n x
  have p2 := sum_nonneg fun k l => hB k l n _ x (fun i => mu (GG x i)) (cm ·) (fun i a _ => (GG_ok x i).norm a) (by simpa using LF.f9)
  --> p2 : 0 ≤ ∑ i ∈ range NK, ((Form (NN 2) S (fun a b => ∑ r ∈ range (NN 2), LK i r a * LK i r b) (ka i) (be i) n x (fun i => mu (GG x i)) fun x => ↑(cm x)) + B i * Del n (al ^ 2) x)
  have p3 := sum_nonpos (s := univ) fun i _ => one_nn (GG_ok x i)
  --> p3 : ∑ i, (e2 + Complex.normSq (ev 3 GF (GG x i)) / 40 + ∑ v ∈ range nv, (ev 4 (La v) (GG x i) * (GG x i v - ↑(g0 v))).re + ∑ k ∈ range NK, ((KK (NN 2) S (CK k) (dl 1) (mu (GG x i)) (mu (GG x i)) - 2 * rho * KK (NN 2) S (CK k) (dl (zm k)) (mu (GG x i)) fun x => ↑(cm x)) + rho * KK (NN 2) S (CK k) (dl (zm k)) (fun x => ↑(cm x)) fun x => ↑(cm x))) ≤ 0
  have p4 := sum_nonneg (s := univ) fun i _ => sum_nonneg (s := univ.erase i) fun j k => pair_nn (GG_ok x i) (GG_ok x j) (norm_sub_pos_iff.2 (hx.ne (ne_of_mem_erase k).symm))
  --> p4 : 0 ≤ ∑ i, ∑ i_1 ∈ univ.erase i, (2 * wr al (x i - x i_1) + PF (x i - x i_1) (GG x i) (GG x i_1) + PF (-(x i - x i_1)) (GG x i_1) (GG x i))
  simp only [sum_add_distrib, neg_sub] at p4
  --> p4 : 0 ≤ ∑ x_1, ∑ x_2 ∈ univ.erase x_1, 2 * wr al (x x_1 - x x_2) + ∑ x_1, ∑ x_2 ∈ univ.erase x_1, PF (x x_1 - x x_2) (GG x x_1) (GG x x_2) + ∑ x_1, ∑ x_2 ∈ univ.erase x_1, PF (x x_2 - x x_1) (GG x x_2) (GG x x_1)
  rw [sum_comm' (f := fun i j => PF (x j - x i) (GG x j) (GG x i)) (t' := univ) (s' := univ.erase) (by simp [eq_comm])] at p4
  --> p4 : 0 ≤ … + ∑ y, ∑ x_1 ∈ univ.erase y, PF (x y - x x_1) (GG x y) (GG x x_1)
  have q1 (i) : ∑ v ∈ range nv, (ev 4 (La v) (GG x i) * (GG x i v - g0 v)).re = ∑ j ∈ univ.erase i, ∑ v ∈ range nv, (ev 4 (La v) (GG x i) * tT bb v (x i - x j) (mu (GG x j))).re := by
    rw [sum_comm]; refine sum_congr rfl fun v k => ?_
    --> v : ℕ;  k : v ∈ range nv
    --> ⊢ … = ∑ x_1 ∈ univ.erase i, (ev 4 (La v) (GG x i) * tT bb v (x i - x x_1) (mu (GG x x_1))).re
    rw [GG_eq x i (mr% k), lay, add_sub_cancel_left, mul_sum, Complex.re_sum]
  have q2 (k i) := (add_sum_erase univ (fun j => KK (NN 2) S (CK k) (bb (ka k) (be k) · (x i - x j)) (mu (GG x i)) (mu (GG x j))) (mem_univ i)).symm
  --> q2 : ∀ (k : ℕ) (i : Fin (n ^ 2)), ∑ x_1, KK (NN 2) S (CK k) (fun x_2 => bb (ka k) (be k) x_2 (x i - x x_1)) (mu (GG x i)) (mu (GG x x_1)) = KK (NN 2) S (CK k) (fun x_1 => bb (ka k) (be k) x_1 (x i - x i)) (mu (GG x i)) (mu (GG x i)) + ∑ x_1 ∈ univ.erase i, KK (NN 2) S (CK k) (fun x_2 => bb (ka k) (be k) x_2 (x i - x x_1)) (mu (GG x i)) (mu (GG x x_1))
  simp only [← CK.eq_1, Form, ← zm.eq_1, q2, sub_self, bb_zero] at p2
  simp only [div_eq]
  --> ⊢ ↑n ^ 2 * (40 * b) ≤ Cou n x + 1 / 80 * ∑ x_1, (∑ j ∈ univ.erase x_1, ∑ v ∈ range nv, (ev 4 (DF v) (GG x x_1) * dT v (x x_1 - x j) (GG x j)).re - Complex.normSq (ev 3 GF (GG x x_1)))
  simp only [q1, PF] at p3 p4
  --> p3 : ∑ x_1, (e2 + Complex.normSq (ev 3 GF (GG x x_1)) / 40 + ∑ j ∈ univ.erase x_1, ∑ v ∈ range nv, (ev 4 (La v) (GG x x_1) * tT bb v (x x_1 - x j) (mu (GG x j))).re + ∑ k ∈ range NK, ((KK (NN 2) S (CK k) (dl 1) (mu (GG x x_1)) (mu (GG x x_1)) - 2 * rho * KK (NN 2) S (CK k) (dl (zm k)) (mu (GG x x_1)) fun x => ↑(cm x)) + …)) ≤ 0
  simp only [sum_add_distrib, sum_sub_distrib, sum_neg_distrib, ← mul_sum, ← sum_mul, ← sum_div, sum_const, card_fin, nsmul_eq_mul, Nat.cast_pow, sum_comm (s := range NK) (t := (_ : Finset (Fin (n ^ 2))))] at p2 p3 p4 ⊢
  --> p3 : ↑n ^ 2 * e2 + (∑ i, Complex.normSq (ev 3 GF (GG x i))) / 40 + ∑ x_1, … + ((∑ x_1, ∑ x_2 ∈ range NK, KK (NN 2) S (CK x_2) (dl 1) (mu (GG x x_1)) (mu (GG x x_1)) - 2 * rho * ∑ i, ∑ i_1 ∈ range NK, KK (NN 2) S (CK i_1) (dl (zm i_1)) (mu (GG x i)) fun x => ↑(cm x)) + rho * (↑n ^ 2 * ∑ i ∈ range NK, KK (NN 2) S (CK i) (dl (zm i)) (fun x => ↑(cm x)) fun x => ↑(cm x))) ≤ 0
  --> ⊢ ↑n ^ 2 * (40 * b) ≤ Cou n x + 1 / 80 * (∑ x_1, … - ∑ x_1, Complex.normSq (ev 3 GF (GG x x_1)))
  rw [show dens = rho from rfl] at e
  --> e : 3 / √Real.pi * ε < e2 / 2 - (al + rho * Real.pi / al) / √Real.pi - 40 * b
  linear_combination p1 + p2 / 2 + p3 / 2 + p4 / 4 + (n : ℝ) ^ 2 * e.le
end W
end

/-! ## The Coulomb energy near a lattice -/
noncomputable section
namespace W
open MeasureTheory Real Filter Topology Finset Numerics
def lat (d : ℤ × ℤ) : ℂ := pt d.1 d.2
lemma lat_sub (d e) : lat (d - e) = lat d - lat e := by apply Complex.ext <;> simp [lat, pt] <;> ring
@[simp] lemma lat_0 : lat 0 = 0 := by simpa using lat_sub 0 0
lemma lat_neg (d) : lat (-d) = -lat d := by simpa using lat_sub 0 d
lemma nsq (z : ℂ) : ‖z‖ ^ 2 = z.re ^ 2 + z.im ^ 2 := by rw [Complex.sq_norm, Complex.normSq_apply]; ring
lemma inn (z w : ℂ) : inner ℝ z w = z.re * w.re + z.im * w.im := by simp; ring
lemma lat_sq (d) : ‖lat d‖ ^ 2 = 1.9045 ^ 2 * (d.1 ^ 2 + d.1 * d.2 + d.2 ^ 2) := by simp [nsq, lat, pt, mul_pow, hh_sq]; /-> ⊢ 1.9045 ^ 2 * (↑d.1 + ↑d.2 / 2) ^ 2 + 0.95225 ^ 2 * 3 * ↑d.2 ^ 2 = … -/ ring
lemma lat_ge {d : ℤ × ℤ} (m : ℕ) (h : m ≤ d.1.natAbs ∨ m ≤ d.2.natAbs) : 1.649 * m ≤ ‖lat d‖ := by
  refine le_of_sq_le_sq ?_ (norm_nonneg _)
  --> ⊢ (1.649 * ↑m) ^ 2 ≤ ‖lat d‖ ^ 2
  rw [lat_sq]
  --> ⊢ (1.649 * ↑m) ^ 2 ≤ 1.9045 ^ 2 * (↑d.1 ^ 2 + ↑d.1 * ↑d.2 + ↑d.2 ^ 2)
  rcases h with h | h <;> have := pow_le_pow_left₀ (m.cast_nonneg (α := ℝ)) (Nat.cast_le.2 h) 2 <;> simp at this
  --> h : m ≤ d.1.natAbs;  this : ↑m ^ 2 ≤ ↑d.1 ^ 2
  · nlinarith [sq_nonneg (d.1 + 2 * d.2 : ℝ), sq_nonneg (m : ℝ)]
  --> h : m ≤ d.2.natAbs;  this : ↑m ^ 2 ≤ ↑d.2 ^ 2
  · nlinarith [sq_nonneg (d.2 + 2 * d.1 : ℝ), sq_nonneg (m : ℝ)]
lemma lat_1 {d} (h : d ≠ 0) : 1 ≤ ‖lat d‖ := le_trans (by norm_num) (lat_ge 1 (by simp [Prod.ext_iff] at h; /-> h : d.1 = 0 → ¬d.2 = 0  ⊢ 1 ≤ d.1.natAbs ∨ 1 ≤ d.2.natAbs -/ omega))
lemma lat_pos {d} (h : d ≠ 0) : 0 < ‖lat d‖ := one_pos.trans_le (lat_1 h)
def dz (L p q : ℕ) : ℤ × ℤ := (p - L, q - L)
@[irreducible] def Bx (L : ℕ) : Finset (ℤ × ℤ) := Icc (-L, -L) (L, L)
lemma mem_Bx {L d} : d ∈ Bx L ↔ d.1.natAbs ≤ L ∧ d.2.natAbs ≤ L := by simp [Bx, Prod.le_def]; /-> ⊢ (-↑L ≤ d.1 ∧ -↑L ≤ d.2) ∧ d.1 ≤ ↑L ∧ d.2 ≤ ↑L ↔ d.1.natAbs ≤ L ∧ d.2.natAbs ≤ L -/ omega
macro "bx" : tactic => `(tactic| (simp only [mem_Bx, dz, Finset.mem_range, ne_eq, Prod.ext_iff, Prod.fst_sub, Prod.snd_sub, Prod.fst_add, Prod.snd_add, Prod.fst_neg, Prod.snd_neg, Prod.fst_zero, Prod.snd_zero, Finset.mem_product, Finset.mem_sdiff] at * <;> omega))
lemma sum_Bx (L) (f : ℤ × ℤ → ℝ) : ∑ d ∈ Bx L, f d = ∑ p ∈ range (2 * L + 1), ∑ q ∈ range (2 * L + 1), f (dz L p q) := by
  rw [← sum_product']
  --> ⊢ ∑ d ∈ Bx L, f d = ∑ x ∈ range (2 * L + 1) ×ˢ range (2 * L + 1), f (dz L x.1 x.2)
  refine sum_nbij' (fun d => ((d.1 + L).toNat, (d.2 + L).toNat)) (fun p => dz L p.1 p.2) ?_ ?_ ?_ ?_ (fun _ _ => congrArg f ?_) <;> intros <;> bx
lemma lat_dz (L p q) : lat (dz L p q) = ⟨lx L p q, ly L q⟩ := by simp [lat, dz, pt, lx, ly, hgt, hh]
lemma lr_eq (L p q) : ‖lat (dz L p q)‖ = lr L p q := by rw [lat_dz, Complex.norm_eq_sqrt_sq_add_sq]; /-> ⊢ √({ re := lx L p q, im := ly L q }.re ^ 2 + { re := lx L p q, im := ly L q }.im ^ 2) = lr L p q -/ rfl
lemma dz_0 {L p q} : dz L p q = 0 ↔ p = L ∧ q = L := by bx
def i3 (d : ℤ × ℤ) : ℝ := 1 / ‖lat d‖ ^ 3
lemma i3_nn (d) : 0 ≤ i3 d := by unfold i3; /-> ⊢ 0 ≤ 1 / ‖lat d‖ ^ 3 -/ positivity
lemma tail3 {L} (h : 0 < L) (T) : ∑ d ∈ T \ Bx L, i3 d ≤ 1.785 / L := by
  let g (d : ℤ × ℤ) := max d.1.natAbs d.2.natAbs
  rw [← sum_fiberwise_of_maps_to (g := g) (t := Ioc L (L + T.sup g)) fun d k => mem_Ioc.2 ⟨by have := (mem_sdiff.1 k).2; simp only [g]; bx, le_add_left (le_sup (mem_sdiff.1 k).1)⟩]
  --> ⊢ ∑ j ∈ Ioc L (L + T.sup g), ∑ i ∈ T \ Bx L with g i = j, i3 i ≤ 1.785 / ↑L
  trans 1.785 * ∑ m ∈ Ioc L (L + T.sup g), ((m : ℝ) ^ 2)⁻¹
  --> ⊢ ∑ j ∈ Ioc L (L + T.sup g), ∑ i ∈ T \ Bx L with g i = j, i3 i ≤ 1.785 * ∑ m ∈ Ioc L (L + T.sup g), (↑m ^ 2)⁻¹
  · rw [mul_sum]; gcongr with m k
    --> m : ℕ;  k : m ∈ Ioc L (L + T.sup g)  ⊢ ∑ i ∈ T \ Bx L with g i = m, i3 i ≤ 1.785 * (↑m ^ 2)⁻¹
    have p := h.trans (mem_Ioc.1 k).1
    --> p : 0 < m
    trans ∑ d ∈ (box m : Finset (ℤ × ℤ)), 1 / (1.649 * m : ℝ) ^ 3
    --> ⊢ ∑ i ∈ T \ Bx L with g i = m, i3 i ≤ ∑ d ∈ box m, 1 / (1.649 * ↑m) ^ 3
    · refine (sum_le_sum_of_subset_of_nonneg (fun d k => Int.mem_box.2 (mem_filter.1 k).2) fun _ _ _ => i3_nn _).trans (sum_le_sum fun d k => ?_)
      --> d : ℤ × ℤ;  k : d ∈ box m  ⊢ i3 d ≤ 1 / (1.649 * ↑m) ^ 3
      unfold i3; gcongr; /-> ⊢ 1.649 * ↑m ≤ ‖lat d‖ -/ exact lat_ge _ (by simp at k; /-> k : max d.1.natAbs d.2.natAbs = m  ⊢ m ≤ d.1.natAbs ∨ m ≤ d.2.natAbs -/ omega)
    --> ⊢ ∑ d ∈ box m, 1 / (1.649 * ↑m) ^ 3 ≤ 1.785 * (↑m ^ 2)⁻¹
    simp [Int.card_box p.ne']; field_simp; /-> ⊢ 8 ≤ 1.649 ^ 3 * 1.785 -/ norm_num
  --> ⊢ 1.785 * ∑ m ∈ Ioc L (L + T.sup g), (↑m ^ 2)⁻¹ ≤ 1.785 / ↑L
  rw [div_eq_mul_inv]; gcongr; /-> ⊢ ∑ m ∈ Ioc L (L + T.sup g), (↑m ^ 2)⁻¹ ≤ (↑L)⁻¹ -/ exact (sum_Ioc_inv_sq_le_sub h.ne' (by simp)).trans (sub_le_self _ (by positivity))
lemma sum_box {L} (h : 0 < L) (T) {f : ℤ × ℤ → ℝ} {C : ℝ} (c : 0 ≤ C) (k : ∀ d ∉ Bx L, f d ≤ C * i3 d) (n : ∀ d ∈ Bx L, d ∉ T → 0 ≤ f d) : ∑ d ∈ T, f d ≤ ∑ d ∈ Bx L, f d + C * (1.785 / L) := by
  grw [← sum_inter_add_sum_sdiff T (Bx L), ← tail3 h T, mul_sum]
  --> ⊢ ∑ x ∈ T ∩ Bx L, f x + ∑ x ∈ T \ Bx L, f x ≤ ∑ d ∈ Bx L, f d + ∑ i ∈ T \ Bx L, C * i3 i
  exact add_le_add (sum_le_sum_of_subset_of_nonneg inter_subset_right (by simp +contextual [n])) (sum_le_sum fun d m => k d (mem_sdiff.1 m).2)
lemma sum3 : ∃ C, ∀ T, ∑ d ∈ T, i3 d ≤ C := ⟨_, fun T => sum_box one_pos T zero_le_one (by simp) fun _ _ _ => i3_nn _⟩
lemma exp_le {x : ℝ} (h : 0 < x) (n : ℕ) : exp (-x) ≤ n.factorial / x ^ n := by
  rw [exp_neg, ← inv_div]; gcongr; exact pow_div_factorial_le_exp _ h.le _
lemma theta1 {t : ℝ} (h : 0 < t) (k : t ≤ 0.6) (x : ℝ) (T : Finset ℤ) : ∑ n ∈ T, exp (-t * (n + x) ^ 2) ≤ √(π / t) * (1 + 5e-6 * t) := by
  have a : 0 < π / t := by positivity
  have e := Complex.tsum_exp_neg_quadratic (a := (π / t : ℝ)) a (-Complex.I * x)
  --> e : ∑' (n : ℤ), Complex.exp (-↑π * ↑(π / t) * ↑n ^ 2 + 2 * ↑π * (-Complex.I * ↑x) * ↑n) = 1 / ↑(π / t) ^ (1 / 2) * ∑' (n : ℤ), Complex.exp (-↑π / ↑(π / t) * (↑n + Complex.I * (-Complex.I * ↑x)) ^ 2)
  have f (n : ℤ) : Complex.exp (-π / (π / t : ℝ) * (n + Complex.I * (-Complex.I * x)) ^ 2) = (exp (-t * (n + x) ^ 2) : ℝ) := by
    simp [← mul_assoc, neg_div]
  have g {q : ℝ} (a : 0 ≤ q) (b : q < 1) : HasSum (fun n : ℤ => q ^ n.natAbs) ((1 - q)⁻¹ + (1 - q)⁻¹ - 1) := by
    apply HasSum.of_nat_of_neg (f := fun n : ℤ => q ^ n.natAbs) <;> simpa using hasSum_geometric_of_lt_one a b
  have l (n : ℤ) : |(n : ℝ)| ≤ n ^ 2 := by norm_cast; /-> ⊢ |n| ≤ n ^ 2 -/ simpa using Int.natAbs_le_self_sq n
  have s : Summable fun n : ℤ => exp (-t * (n + x) ^ 2) := ((g (exp_pos (-t / 2)).le (by simp; linarith)).summable.mul_left (exp (t * x ^ 2))).of_nonneg_of_le (fun _ => (exp_pos _).le) fun n => by
    --> n : ℤ  ⊢ rexp (-t * (↑n + x) ^ 2) ≤ rexp (t * x ^ 2) * rexp (-t / 2) ^ n.natAbs
    rw [← exp_nat_mul, ← exp_add]; simp; /-> ⊢ -(t * (↑n + x) ^ 2) ≤ t * x ^ 2 + |↑n| * (-t / 2) -/ nlinarith [l n, sq_nonneg (n + 2 * x)]
  have q : exp (-(π * (π / t))) ≤ 2.4e-6 * t := by
    grw [exp_le (by positivity) 12]; field_simp; grw [k, ← pi_gt_d2]; /-> ⊢ ↑(Nat.factorial 12) * 0.6 ^ 11 ≤ 3.14 ^ 24 * 24e-7 -/ norm_num [Nat.factorial]
  have b := tsum_of_norm_bounded (f := fun n : ℤ => Complex.exp (-π * (π / t : ℝ) * n ^ 2 + 2 * π * (-Complex.I * x) * n)) (g (q := 2.4e-6 * t) (by positivity) (by linarith)) fun n => by
    --> n : ℤ
    --> ⊢ ‖Complex.exp (-↑π * ↑(π / t) * ↑n ^ 2 + 2 * ↑π * (-Complex.I * ↑x) * ↑n)‖ ≤ (24e-7 * t) ^ n.natAbs
    grw [← q, ← exp_nat_mul, Complex.norm_exp]; simp [sq]; /-> ⊢ |↑n| * (π * (π / t)) ≤ π * (π / t) * (↑n * ↑n) -/ nlinarith [l n, mul_pos pi_pos a]
  --> b : ‖∑' (i : ℤ), Complex.exp (-↑π * ↑(π / t) * ↑i ^ 2 + 2 * ↑π * (-Complex.I * ↑x) * ↑i)‖ ≤ (1 - 24e-7 * t)⁻¹ + (1 - 24e-7 * t)⁻¹ - 1
  simp only [e, f, ← Complex.ofReal_tsum, norm_mul, norm_div, Complex.norm_cpow_eq_rpow_re_of_pos a, Complex.norm_real] at b
  --> b : ‖1‖ / (π / t) ^ (1 / 2).re * ‖∑' (a : ℤ), rexp (-t * (↑a + x) ^ 2)‖ ≤ …
  rw [show (1 / 2 : ℂ).re = 1 / 2 by simp, ← sqrt_eq_rpow, norm_one, one_div, inv_mul_le_iff₀ (by positivity)] at b
  --> b : ‖∑' (a : ℤ), rexp (-t * (↑a + x) ^ 2)‖ ≤ √(π / t) * ((1 - 24e-7 * t)⁻¹ + (1 - 24e-7 * t)⁻¹ - 1)
  refine (s.sum_le_tsum T fun _ _ => (exp_pos _).le).trans ((le_abs_self _).trans (b.trans ?_))
  --> ⊢ √(π / t) * ((1 - 24e-7 * t)⁻¹ + (1 - 24e-7 * t)⁻¹ - 1) ≤ √(π / t) * (1 + 5e-6 * t)
  have : 0 < 1 - 2.4e-6 * t := by linarith
  gcongr; rw [sub_le_iff_le_add, ← two_mul, mul_inv_le_iff₀ this]; /-> ⊢ 2 ≤ (1 + 5e-6 * t + 1) * (1 - 24e-7 * t) -/ nlinarith
lemma theta2 {t : ℝ} (h : 0 < t) (k : t ≤ 0.16) (T : Finset (ℤ × ℤ)) : ∑ d ∈ T, ga t (lat d) ≤ rho * (π / t) + 0.00005 := by
  refine (sum_le_sum_of_subset_of_nonneg subset_product fun _ _ _ => (ga_pos _ _).le).trans ?_
  --> ⊢ ∑ i ∈ image Prod.fst T ×ˢ image Prod.snd T, ga t (lat i) ≤ rho * (π / t) + 5e-5
  have e (p q : ℤ) : ga t (lat (p, q)) = exp (-(t * 1.9045 ^ 2) * (p + q / 2) ^ 2) * exp (-(t * hh ^ 2) * (q + 0) ^ 2) := by
    simp only [ga, nsq, lat, pt, ← exp_add]; /-> ⊢ rexp (-t * ((1.9045 * (↑p + ↑q / 2)) ^ 2 + (hh * ↑q) ^ 2)) = rexp (-(t * 1.9045 ^ 2) * (↑p + ↑q / 2) ^ 2 + -(t * hh ^ 2) * (↑q + 0) ^ 2) -/ ring_nf
  have := hh_pos
  --> this : 0 < hh
  simp only [sum_product_right, e, ← sum_mul]
  --> ⊢ ∑ x ∈ image Prod.snd T, (∑ i ∈ image Prod.fst T, rexp (-(t * 1.9045 ^ 2) * (↑i + ↑x / 2) ^ 2)) * rexp (-(t * hh ^ 2) * (↑x + 0) ^ 2) ≤ rho * (π / t) + 5e-5
  refine (sum_le_sum fun q _ => mul_le_mul_of_nonneg_right (theta1 (by positivity) (by linarith) _ _) (exp_pos _).le).trans ?_
  --> ⊢ ∑ i ∈ image Prod.snd T, √(π / (t * 1.9045 ^ 2)) * (1 + 5e-6 * (t * 1.9045 ^ 2)) * rexp (-(t * hh ^ 2) * (↑i + 0) ^ 2) ≤ rho * (π / t) + 5e-5
  rw [← mul_sum]
  --> ⊢ … * ∑ i ∈ image Prod.snd T, rexp (-(t * hh ^ 2) * (↑i + 0) ^ 2) ≤ rho * (π / t) + 5e-5
  refine (mul_le_mul_of_nonneg_left (theta1 (by positivity) (by rw [hh_sq]; linarith) _ _) (by positivity)).trans ?_
  --> ⊢ … * (√(π / (t * hh ^ 2)) * (1 + 5e-6 * (t * hh ^ 2))) ≤ rho * (π / t) + 5e-5
  rw [mul_mul_mul_comm, ← sqrt_mul (by positivity), show π / (t * 1.9045 ^ 2) * (π / (t * hh ^ 2)) = (rho * (π / t)) ^ 2 by unfold rho; field_simp, sqrt_sq (by unfold rho; positivity), hh_sq]
  --> ⊢ rho * (π / t) * ((1 + 5e-6 * (t * 1.9045 ^ 2)) * (1 + 5e-6 * (t * (0.95225 ^ 2 * 3)))) ≤ rho * (π / t) + 5e-5
  have a : rho * (π / t) * t ≤ 1.1 := by unfold rho; field_simp; /-> ⊢ π ≤ 1.9045 * hh * 1.1 -/ linarith [hh_gt, pi_lt_d2]
  nlinarith
lemma taylor : ∃ C, 0 ≤ C ∧ ∀ t, 0 ≤ t → t ≤ 1 → ∀ R a : ℂ, ‖a‖ ≤ 8 → |ga t (R + a) - ga t R * (1 - 2 * t * inner ℝ R a)| ≤ C * t * ga (t / 2) R := by
  refine ⟨8192 * exp 320 + 64, by positivity, fun t h k R a b => ?_⟩
  --> t : ℝ;  h : 0 ≤ t;  k : t ≤ 1;  R a : ℂ;  b : ‖a‖ ≤ 8
  --> ⊢ |ga t (R + a) - ga t R * (1 - 2 * t * inner ℝ R a)| ≤ (8192 * rexp 320 + 64) * t * ga (t / 2) R
  let q := -t * (2 * inner ℝ R a + ‖a‖ ^ 2)
  have e : |exp q - (1 + q)| ≤ |q| ^ 2 * exp |q| := by
    have := Complex.norm_exp_sub_sum_le_norm_mul_exp q 2
    --> this : ‖Complex.exp ↑q - ∑ m ∈ range 2, ↑q ^ m / ↑m.factorial‖ ≤ ‖↑q‖ ^ 2 * rexp ‖↑q‖
    simp [sum_range_succ, -sq_abs] at this; /-> this : ‖Complex.exp ↑q - (1 + ↑q)‖ ≤ |q| ^ 2 * rexp |q| -/ exact_mod_cast this
  have c : |q| ≤ t * (2 * (‖R‖ * 8) + 8 ^ 2) := by
    simp only [q, abs_mul, abs_neg, abs_of_nonneg h]; /-> ⊢ t * |2 * inner ℝ R a + ‖a‖ ^ 2| ≤ t * (2 * (‖R‖ * 8) + 8 ^ 2) -/ grw [abs_add_le, abs_mul, abs_real_inner_le_norm, abs_sq, b, abs_two]
  have c1 : |q| ≤ t * ‖R‖ ^ 2 / 4 + 320 := by nlinarith [sq_nonneg (‖R‖ - 32)]
  have c2 : |q| ^ 2 ≤ 8192 * t * exp (t * ‖R‖ ^ 2 / 4) := by
    grw [c, ← add_one_le_exp]; /-> ⊢ (t * (2 * (‖R‖ * 8) + 8 ^ 2)) ^ 2 ≤ 8192 * t * (t * ‖R‖ ^ 2 / 4 + 1) -/ nlinarith [sq_nonneg (t * (‖R‖ - 4)), sq_nonneg (t * ‖R‖)]
  have c3 : ga t R ≤ ga (t / 2) R := by unfold ga; gcongr; /-> ⊢ t / 2 ≤ t -/ linarith
  calc _ = |ga t R * (exp q - (1 + q)) - ga t R * (t * ‖a‖ ^ 2)| := by simp only [ga, norm_add_sq_real, q, mul_add, exp_add]; congr 1; /-> ⊢ rexp (-t * ‖R‖ ^ 2) * rexp (-t * (2 * inner ℝ R a)) * rexp (-t * ‖a‖ ^ 2) - rexp (-t * ‖R‖ ^ 2) * (1 - 2 * t * inner ℝ R a) = rexp (-t * ‖R‖ ^ 2) * (rexp (-t * (2 * inner ℝ R a)) * rexp (-t * ‖a‖ ^ 2) - (1 + (-t * (2 * inner ℝ R a) + -t * ‖a‖ ^ 2))) - rexp (-t * ‖R‖ ^ 2) * (t * ‖a‖ ^ 2) -/ ring
    _ ≤ ga t R * (8192 * t * exp (t * ‖R‖ ^ 2 / 4) * exp (t * ‖R‖ ^ 2 / 4 + 320)) + ga (t / 2) R * (t * 8 ^ 2) := by
      have := ga_pos t R; have := ga_pos (t / 2) R
      --> this✝ : 0 < ga t R;  this : 0 < ga (t / 2) R
      refine (abs_sub _ _).trans ?_
      --> ⊢ |ga t R * (rexp q - (1 + q))| + |ga t R * (t * ‖a‖ ^ 2)| ≤ …
      simp only [abs_mul, ga_abs, abs_sq, abs_of_nonneg h]; gcongr; /-> ⊢ |rexp q - (1 + q)| ≤ 8192 * t * rexp (t * ‖R‖ ^ 2 / 4) * rexp (t * ‖R‖ ^ 2 / 4 + 320) -/ grw [e, c2, c1]
    _ = _ := by
      rw [show ga (t / 2) R = ga t R * exp (t * ‖R‖ ^ 2 / 4) * exp (t * ‖R‖ ^ 2 / 4) by simp only [ga, ← exp_add]; ring_nf, exp_add]; /-> ⊢ ga t R * (8192 * t * rexp (t * ‖R‖ ^ 2 / 4) * (rexp (t * ‖R‖ ^ 2 / 4) * rexp 320)) + ga t R * rexp (t * ‖R‖ ^ 2 / 4) * rexp (t * ‖R‖ ^ 2 / 4) * (t * 8 ^ 2) = (8192 * rexp 320 + 64) * t * (ga t R * rexp (t * ‖R‖ ^ 2 / 4) * rexp (t * ‖R‖ ^ 2 / 4)) -/ ring

abbrev St (n : ℕ) := ZMod n × ZMod n
variable {n : ℕ} [NeZero n]
def zi (i : St n) : ℤ × ℤ := (i.1.val, i.2.val)
def cz (n : ℕ) : ℤ × ℤ →+ St n := (Int.castAddHom _).prodMap (Int.castAddHom _)
@[simp] lemma cz_zi (i : St n) : cz n (zi i) = i := by simp [cz, zi]
lemma zi_inj : (zi (n := n)).Injective := Function.LeftInverse.injective cz_zi
lemma zi_b (i : St n) : 0 ≤ (zi i).1 ∧ (zi i).1 < n ∧ 0 ≤ (zi i).2 ∧ (zi i).2 < n := by have := i.1.val_lt; have := i.2.val_lt; simp only [zi]; /-> this✝ : i.1.val < n;  this : i.2.val < n  ⊢ 0 ≤ ↑i.1.val ∧ ↑i.1.val < ↑n ∧ 0 ≤ ↑i.2.val ∧ ↑i.2.val < ↑n -/ omega
lemma zi_cz {d : ℤ × ℤ} (h : 0 ≤ d.1 ∧ d.1 < n ∧ 0 ≤ d.2 ∧ d.2 < n) : zi (cz n d) = d :=
  Prod.ext ((ZMod.val_intCast _).trans (Int.emod_eq_of_lt h.1 h.2.1)) ((ZMod.val_intCast _).trans (Int.emod_eq_of_lt h.2.2.1 h.2.2.2))
lemma dv_ne {i j : St n} (h : j ∈ univ.erase i) : zi i - zi j ≠ 0 := sub_ne_zero.2 (zi_inj.ne (ne_of_mem_erase h).symm)
def nb (i : St n) : Finset (ℤ × ℤ) := univ.image fun j : St n => zi i - zi j
lemma sum_nb (i : St n) (f : ℤ × ℤ → ℝ) : ∑ j : St n, f (zi i - zi j) = ∑ d ∈ nb i, f d := (sum_image (sub_right_injective.comp zi_inj).injOn).symm
def Dp (m : ℕ) (i : St n) := m ≤ i.1.val ∧ i.1.val + m < n ∧ m ≤ i.2.val ∧ i.2.val + m < n
lemma Dp.sub {m L d} {i : St n} (h : Dp m i) (l : L ≤ m) (k : d ∈ Bx L) : d ∈ nb i :=
  mem_image.2 ⟨cz n (zi i - d), mem_univ _, by rw [zi_cz (by unfold Dp at h; unfold zi; bx)]; /-> ⊢ zi i - (zi i - d) = d -/ simp⟩
lemma sum_St (c : ℝ) : ∑ _ : St n, c = n ^ 2 * c := by simp [sq]
lemma count (m : ℕ) (C a : ℝ) {ε : ℝ} (e : 0 < ε) : ∀ᶠ n : ℕ in atTop, ∀ [NeZero n] (f : St n → ℝ), (∀ i, f i ≤ C) → (∀ i, Dp m i → f i ≤ a) → ∑ i, f i ≤ n ^ 2 * (a + ε) := by
  filter_upwards [tendsto_natCast_atTop_atTop.eventually_ge_atTop (4 * m * |C - a| / ε)] with n l _ f h k
  --> n : ℕ;  l : 4 * ↑m * |C - a| / ε ≤ ↑n;  f : St n → ℝ;  h : ∀ (i : St n), f i ≤ C
  --> k : ∀ (i : St n), Dp m i → f i ≤ a
  let B : Finset (ZMod n) := {x | x.val ∈ range m ∪ Ico (n - m) n}
  have b : (#B : ℝ) ≤ 2 * m := by
    norm_cast
    --> ⊢ #B ≤ 2 * m
    exact (card_le_card_of_injOn ZMod.val (fun x h => (mem_filter.1 h).2) (ZMod.val_injective n).injOn).trans ((card_union_le _ _).trans (by simp; /-> ⊢ m + (n - (n - m)) ≤ 2 * m -/ omega))
  let g (x) := if x ∈ B then |C - a| else 0
  have s : ∑ x, g x = #B * |C - a| := by simp [g]
  trans ∑ i : St n, (a + g i.1 + g i.2)
  --> ⊢ ∑ i, f i ≤ ∑ i, (a + g i.1 + g i.2)
  · gcongr with i
    --> i : St n;  a✝ : i ∈ univ  ⊢ f i ≤ a + g i.1 + g i.2
    have := h i; have := le_abs_self (C - a); have := abs_nonneg (C - a)
    --> this✝¹ : f i ≤ C;  this✝ : C - a ≤ |C - a|;  this : 0 ≤ |C - a|
    simp only [g]; split_ifs with p q q; /-> p : i.1 ∈ B;  q : i.2 ∈ B  ⊢ f i ≤ a + |C - a| + |C - a| -/ any_goals linarith
    --> p : i.1 ∉ B;  q : i.2 ∉ B  ⊢ f i ≤ a + 0 + 0
    simpa using k i (by have := i.1.val_lt; have := i.2.val_lt; simp [B] at p q; unfold Dp; /-> this✝ : i.1.val < n;  this : i.2.val < n;  p : m ≤ i.1.val ∧ (n ≤ i.1.val + m → n ≤ i.1.val);  q : m ≤ i.2.val ∧ (n ≤ i.2.val + m → n ≤ i.2.val)  ⊢ m ≤ i.1.val ∧ i.1.val + m < n ∧ m ≤ i.2.val ∧ i.2.val + m < n -/ omega)
  --> ⊢ ∑ i, (a + g i.1 + g i.2) ≤ ↑n ^ 2 * (a + ε)
  simp [sum_add_distrib, Fintype.sum_prod_type, ← mul_sum, s]
  --> ⊢ ↑n * ↑n * a + ↑n * (↑(#B) * |C - a|) + ↑n * (↑(#B) * |C - a|) ≤ ↑n ^ 2 * (a + ε)
  rw [div_le_iff₀ e] at l; grw [b]; /-> l : 4 * ↑m * |C - a| ≤ ↑n * ε  ⊢ ↑n * ↑n * a + ↑n * (2 * ↑m * |C - a|) + ↑n * (2 * ↑m * |C - a|) ≤ ↑n ^ 2 * (a + ε) -/ nlinarith [n.cast_nonneg (α := ℝ)]
lemma coL_lat (d) : coL (lat d) = ![(d.1 : ℝ), d.2] := co_pt _ _
lemma cells {f : ℂ → ℝ} (c : Continuous f) : ∫ y, f y ∂nu n = ∑ j : St n, ∫ y, f (lat (zi j) + y) ∂nu 1 := by
  have e (n : ℕ) := (Measure.restrict_congr_set (μ := volume) (Measure.univ_pi_Ico_ae_eq_Icc (f := (0 : Fin 2 → ℝ)) (g := fun _ => n))).symm
  --> e : ∀ (n : ℕ), volume.restrict (Set.Icc 0 fun x => ↑n) = volume.restrict (Set.univ.pi fun i => Set.Ico (0 i) ↑n)
  let g (t : Fin 2 → ℝ) := (⌊t 0⌋, ⌊t 1⌋)
  have u : (Set.univ.pi fun i => Set.Ico ((0 : Fin 2 → ℝ) i) n) = ⋃ j : St n, g ⁻¹' {zi j} := by
    ext t; trans 0 ≤ (g t).1 ∧ (g t).1 < n ∧ 0 ≤ (g t).2 ∧ (g t).2 < n
    --> t : Fin 2 → ℝ
    --> ⊢ (t ∈ Set.univ.pi fun i => Set.Ico (0 i) ↑n) ↔ 0 ≤ (g t).1 ∧ (g t).1 < ↑n ∧ 0 ≤ (g t).2 ∧ (g t).2 < ↑n
    · simp [g, Int.floor_nonneg, Int.floor_lt, and_assoc]
    --> t : Fin 2 → ℝ  ⊢ 0 ≤ (g t).1 ∧ (g t).1 < ↑n ∧ 0 ≤ (g t).2 ∧ (g t).2 < ↑n ↔ t ∈ ⋃ j, g ⁻¹' {zi j}
    simp; /-> ⊢ 0 ≤ (g t).1 ∧ (g t).1 < ↑n ∧ 0 ≤ (g t).2 ∧ (g t).2 < ↑n ↔ ∃ a b, g t = zi (a, b) -/ exact ⟨fun h => ⟨_, _, (zi_cz h).symm⟩, fun ⟨_, _, h⟩ => h ▸ zi_b _⟩
  have i : IntegrableOn (f ∘ coL.symm) (Set.Icc 0 fun _ => (n : ℝ)) := (c.comp coL.symm.continuous).integrableOn_Icc
  --> i : IntegrableOn (f ∘ ⇑coL.symm) (Set.Icc 0 fun x => ↑n) volume
  simp only [int_nu, e, IntegrableOn, u] at i ⊢
  --> i : Integrable (f ∘ ⇑coL.symm) (volume.restrict (⋃ j, g ⁻¹' {zi j}))
  --> ⊢ ∫ (t : Fin 2 → ℝ) in ⋃ j, g ⁻¹' {zi j}, f (coL.symm t) = ∑ x, ∫ (t : Fin 2 → ℝ) in Set.univ.pi fun i => Set.Ico (0 i) ↑1, f (lat (zi x) + coL.symm t)
  refine (integral_iUnion_fintype (fun j => (by fun_prop : Measurable g) (.singleton _)) (fun j k h => .preimage _ (by simpa using zi_inj.ne h)) (integrableOn_finite_iUnion.1 i)).trans (sum_congr rfl fun j _ => ?_)
  --> j : St n;  x✝ : j ∈ univ
  --> ⊢ ∫ (x : Fin 2 → ℝ) in g ⁻¹' {zi j}, (f ∘ ⇑coL.symm) x ∂volume = ∫ (t : Fin 2 → ℝ) in …, f (lat (zi j) + coL.symm t)
  rw [← (measurePreserving_add_left volume (coL (lat (zi j)))).setIntegral_preimage_emb (measurableEmbedding_addLeft _)]
  --> ⊢ ∫ (x : Fin 2 → ℝ) in (fun x => coL (lat (zi j)) + x) ⁻¹' g ⁻¹' {zi j}, (f ∘ ⇑coL.symm) (coL (lat (zi j)) + x) = …
  congr 2
  --> ⊢ (fun x => coL (lat (zi j)) + x) ⁻¹' g ⁻¹' {zi j} = Set.univ.pi fun i => Set.Ico (0 i) ↑1
  · ext t; /-> t : Fin 2 → ℝ  ⊢ t ∈ (fun x => coL (lat (zi j)) + x) ⁻¹' g ⁻¹' {zi j} ↔ t ∈ Set.univ.pi fun i => Set.Ico (0 i) ↑1 -/ simp [g, coL_lat, Prod.ext_iff, -Matrix.cons_add]
  --> ⊢ (fun x => (f ∘ ⇑coL.symm) (coL (lat (zi j)) + x)) = fun t => f (lat (zi j) + coL.symm t)
  · simp
lemma Bg_c {t} (h : 0 ≤ t) (n) : Continuous (Bg n t) :=
  continuous_of_dominated (fun x => (ga_nu h n x).1) (by simp [ga_le h]) (integrable_const 1) (.of_forall fun y => by fun_prop)
lemma ae_cell : ∀ᵐ y ∂nu 1, ‖y‖ ≤ 4 := Measure.ae_smul_measure (ae_restrict_of_forall_mem (Om_m _) fun y ⟨a, b⟩ => by
  --> ⊢ ‖y‖ ≤ 4
  refine le_of_sq_le_sq ?_ (by simp)
  --> ⊢ ‖y‖ ^ 2 ≤ 4 ^ 2
  rw [← coL.symm_apply_apply y]; change ‖pt (coL y 0) (coL y 1)‖ ^ 2 ≤ _
  --> ⊢ ‖pt (coL y 0) (coL y 1)‖ ^ 2 ≤ 4 ^ 2
  have : 0 ≤ coL y 0 := a 0
  have : 0 ≤ coL y 1 := a 1
  simp only [nsq, pt, mul_pow, hh_sq]; grw [b 0, b 1]; norm_num) _
lemma avg {f : ℂ → ℝ} (c : Continuous f) (A B R) {E} (h : ∀ y, ‖y‖ ≤ 4 → |f y - (A + B * inner ℝ R y)| ≤ E) : |∫ y, f y ∂nu 1 - (A + B * inner ℝ R (∫ y, y ∂nu 1))| ≤ E := by
  have i : Integrable (fun y => y) (nu 1) := .of_bound (by fun_prop) _ ae_cell
  have j := (hi (integrable_const A)).add ((HI.mk (i.const_inner R) (integral_inner i R)).mul B)
  --> j : HI (nu 1) (fun x => A + B * inner ℝ R x) (∫ (x : ℂ), A ∂nu 1 + B * inner ℝ R (∫ (x : ℂ), x ∂nu 1))
  have k := ((hi (.of_bound (Continuous.aestronglyMeasurable (by fun_prop)) E (ae_cell.mono h))).add j).e
  --> k : ∫ (x : ℂ), f x - (A + B * inner ℝ R x) + (A + B * inner ℝ R x) ∂nu 1 = ∫ (x : ℂ), f x - (A + B * inner ℝ R x) ∂nu 1 + (∫ (x : ℂ), A ∂nu 1 + B * inner ℝ R (∫ (x : ℂ), x ∂nu 1))
  simp only [sub_add_cancel] at k
  --> k : ∫ (x : ℂ), f x ∂nu 1 = …
  simpa [k, -Complex.inner] using norm_integral_le_of_norm_le_const (G := ℝ) (ae_cell.mono h)
def li1 (t : ℝ) (R a : ℂ) := ga t R * (1 - 2 * t * inner ℝ R a)
def Rem (t : ℝ) (u : St n → ℂ) := ∑ i, ∑ j ∈ univ.erase i, li1 t (lat (zi i - zi j)) (u i - u j) - 2 * ∑ i, Bg n t (lat (zi i) + u i) + ∫ y, Bg n t y ∂nu n
lemma ga_sub (t x y) : ga t (x - y) = ga t (y - x) := by rw [ga, ga, norm_sub_rev]
lemma Rem_small : ∃ C, ∀ n [NeZero n] (u : St n → ℂ), (∀ i, ‖u i‖ ≤ 2) → ∀ t, 0 < t → t ≤ 0.16 → Rem t u ≤ n ^ 2 * C := by
  obtain ⟨C, c0, T⟩ := taylor
  --> C : ℝ;  c0 : 0 ≤ C
  --> T : ∀ (t : ℝ), 0 ≤ t → t ≤ 1 → ∀ (R a : ℂ), ‖a‖ ≤ 8 → |ga t (R + a) - ga t R * (1 - 2 * t * inner ℝ R a)| ≤ C * t * ga (t / 2) R
  refine ⟨3 * C * (2 * rho * π + 1), fun n _ u U t h k => ?_⟩
  --> n : ℕ;  x✝ : NeZero n;  u : St n → ℂ;  U : ∀ (i : St n), ‖u i‖ ≤ 2;  t : ℝ;  h : 0 < t;  k : t ≤ 0.16
  --> ⊢ Rem t u ≤ ↑n ^ 2 * (3 * C * (2 * rho * π + 1))
  have c := Bg_c h.le
  --> c : ∀ (n : ℕ), Continuous (Bg n t)
  have a (R a) (l : ‖a‖ ≤ 4) : |Bg 1 t (R + a) - _| ≤ _ := avg (f := fun y => ga t (R + a - y)) (E := C * t * ga (t / 2) R) (by fun_prop) (li1 t R a) (2 * t * ga t R) R fun y m => by
    --> R a : ℂ;  l : ‖a‖ ≤ 4;  y : ℂ;  m : ‖y‖ ≤ 4
    --> ⊢ |ga t (R + a - y) - (li1 t R a + 2 * t * ga t R * inner ℝ R y)| ≤ C * t * ga (t / 2) R
    convert T t h.le (by linarith) R (a - y) (by grw [norm_sub_le]; linarith) using 2
    --> ⊢ … = ga t (R + (a - y)) - ga t R * (1 - 2 * t * inner ℝ R (a - y))
    rw [add_sub_assoc, inner_sub_right, li1]; /-> ⊢ ga t (R + (a - y)) - (ga t R * (1 - 2 * t * inner ℝ R a) + 2 * t * ga t R * inner ℝ R y) = ga t (R + (a - y)) - ga t R * (1 - 2 * t * (inner ℝ R a - inner ℝ R y)) -/ ring
  --> a : ∀ (R a : ℂ), ‖a‖ ≤ 4 → |Bg 1 t (R + a) - (li1 t R a + 2 * t * ga t R * inner ℝ R (∫ (y : ℂ), y ∂nu 1))| ≤ C * t * ga (t / 2) R
  have b (R) := avg (f := fun y => Bg 1 t (R + y)) (E := C * t * ga (t / 2) R) (by fun_prop) (ga t R + 2 * t * ga t R * inner ℝ R (∫ y, y ∂nu 1)) (-2 * t * ga t R) R fun y m => by
    --> R y : ℂ;  m : ‖y‖ ≤ 4
    --> ⊢ |Bg 1 t (R + y) - (ga t R + 2 * t * ga t R * inner ℝ R (∫ (y : ℂ), y ∂nu 1) + -2 * t * ga t R * inner ℝ R y)| ≤ C * t * ga (t / 2) R
    convert a R y m using 2; rw [li1]; /-> ⊢ … = Bg 1 t (R + y) - (ga t R * (1 - 2 * t * inner ℝ R y) + 2 * t * ga t R * inner ℝ R (∫ (y : ℂ), y ∂nu 1)) -/ ring
  --> b : ∀ (R : ℂ), |∫ (y : ℂ), Bg 1 t (R + y) ∂nu 1 - (ga t R + 2 * t * ga t R * inner ℝ R (∫ (y : ℂ), y ∂nu 1) + -2 * t * ga t R * inner ℝ R (∫ (y : ℂ), y ∂nu 1))| ≤ C * t * ga (t / 2) R
  have e (i : St n) (y) : Bg n t (lat (zi i) + y) = ∑ j : St n, Bg 1 t (lat (zi i) - lat (zi j) + y) := by
    rw [Bg, cells (by fun_prop)]; unfold Bg; congr! 4; /-> a✝ : x✝¹ ∈ univ  ⊢ lat (zi i) + y - (lat (zi x✝¹) + x✝) = lat (zi i) - lat (zi x✝¹) + y - x✝ -/ ring
  have i (R) : Integrable (fun y => Bg 1 t (R + y)) (nu 1) := .of_bound (Continuous.aestronglyMeasurable (by fun_prop)) _ (.of_forall fun y => by simpa only [sq_sqrt h.le] using Bg_le 1 √t (R + y))
  have f (x y v w) (p : ‖v‖ ≤ 2) (q : ‖w‖ ≤ 2) : li1 t (x - y) (v - w) - Bg 1 t (x - y + v) - Bg 1 t (y - x + w) + ∫ z, Bg 1 t (x - y + z) ∂nu 1 ≤ 3 * C * (t * ga (t / 2) (x - y)) := by
    have p := (abs_le.1 (a (x - y) v (by linarith))).1
    --> p : -(C * t * ga (t / 2) (x - y)) ≤ Bg 1 t (x - y + v) - (li1 t (x - y) v + 2 * t * ga t (x - y) * inner ℝ (x - y) (∫ (y : ℂ), y ∂nu 1))
    have q := (abs_le.1 (a (y - x) w (by linarith))).1
    --> q : -(C * t * ga (t / 2) (y - x)) ≤ Bg 1 t (y - x + w) - (li1 t (y - x) w + 2 * t * ga t (y - x) * inner ℝ (y - x) (∫ (y : ℂ), y ∂nu 1))
    have r := (abs_le.1 (b (x - y))).2
    --> r : ∫ (y_1 : ℂ), Bg 1 t (x - y + y_1) ∂nu 1 - (ga t (x - y) + 2 * t * ga t (x - y) * inner ℝ (x - y) (∫ (y : ℂ), y ∂nu 1) + -2 * t * ga t (x - y) * inner ℝ (x - y) (∫ (y : ℂ), y ∂nu 1)) ≤ C * t * ga (t / 2) (x - y)
    simp only [li1, ga_sub _ y x, inner_sub_left, inner_sub_right] at p q r ⊢; linarith
  have g (i : St n) : t * ∑ j : St n, ga (t / 2) (lat (zi i) - lat (zi j)) ≤ 2 * rho * π + 1 := by
    simp only [← lat_sub]; grw [sum_nb i fun d => ga _ (lat d), theta2 (half_pos h) (by linarith)]; field_simp; /-> ⊢ rho * π * 2 + t * 5e-5 ≤ rho * π * 2 + 1 -/ linarith
  have p := sum_le_sum (s := univ) fun i _ => sum_le_sum (s := univ) fun j _ => f (lat (zi i)) (lat (zi j)) _ _ (U i) (U j)
  --> p : ∑ i, ∑ i_1, (li1 t (lat (zi i) - lat (zi i_1)) (u i - u i_1) - Bg 1 t (lat (zi i) - lat (zi i_1) + u i) - Bg 1 t (lat (zi i_1) - lat (zi i) + u i_1) + ∫ (z : ℂ), Bg 1 t (lat (zi i) - lat (zi i_1) + z) ∂nu 1) ≤ ∑ i, ∑ i_1, 3 * C * (t * ga (t / 2) (lat (zi i) - lat (zi i_1)))
  simp only [sum_add_distrib, sum_sub_distrib] at p
  --> p : ∑ x, ∑ x_1, li1 t (lat (zi x) - lat (zi x_1)) (u x - u x_1) - ∑ x, ∑ x_1, Bg 1 t (lat (zi x) - lat (zi x_1) + u x) - ∑ x, ∑ x_1, Bg 1 t (lat (zi x_1) - lat (zi x) + u x_1) + ∑ x, ∑ x_1, ∫ (z : ℂ), Bg 1 t (lat (zi x) - lat (zi x_1) + z) ∂nu 1 ≤ …
  rw [sum_comm (f := fun i j : St n => Bg 1 t (lat (zi j) - lat (zi i) + u j))] at p
  --> p : … - ∑ y, ∑ x, Bg 1 t (lat (zi y) - lat (zi x) + u y) + … ≤ …
  have q := mul_le_mul_of_nonneg_left (sum_le_sum (s := univ) fun i _ => g i) c0
  --> q : C * ∑ i, t * ∑ j, ga (t / 2) (lat (zi i) - lat (zi j)) ≤ C * ∑ i, (2 * rho * π + 1)
  simp only [← mul_sum, sum_St] at p q
  --> p : … ≤ 3 * C * (t * ∑ i, ∑ i_1, …)
  --> q : C * (t * ∑ i, ∑ j, ga (t / 2) (lat (zi i) - lat (zi j))) ≤ C * (↑n ^ 2 * (2 * rho * π + 1))
  rw [Rem, cells (c n)]
  --> ⊢ ∑ i, ∑ j ∈ univ.erase i, li1 t (lat (zi i - zi j)) (u i - u j) - 2 * ∑ i, Bg n t (lat (zi i) + u i) + ∑ j, ∫ (y : ℂ), Bg n t (lat (zi j) + y) ∂nu 1 ≤ …
  simp only [e, integral_finset_sum _ fun _ _ => i _, sum_erase_eq_sub (mem_univ _), lat_sub, sub_self, show li1 t 0 0 = 1 by simp [li1], sum_sub_distrib, sum_St]
  --> ⊢ ∑ x, ∑ x_1, li1 t (lat (zi x) - lat (zi x_1)) (u x - u x_1) - ↑n ^ 2 * 1 - 2 * ∑ x, ∑ j, Bg 1 t (lat (zi x) - lat (zi j) + u x) + ∑ x, ∑ i, ∫ (a : ℂ), Bg 1 t (lat (zi x) - lat (zi i) + a) ∂nu 1 ≤ …
  linarith [sq_nonneg (n : ℝ)]
def od (t : ℝ) (v : ℂ) (d : ℤ × ℤ) := -2 * t * ga t (lat d) * inner ℝ (lat d) v
def g' (t : ℝ) (d : ℤ × ℤ) := if d = 0 then 0 else ga t (lat d)
lemma Rem_le {t} (h : 0 < t) (u : St n → ℂ) : Rem t u ≤ ∑ i, (∑ d ∈ nb i, g' t d - rho * (π / t) + 2 * ∑ d ∈ nb i, od t (u i) d + 2 * rho * df n t (lat (zi i) + u i)) := by
  have e (i : St n) : ∑ j ∈ univ.erase i, li1 t (lat (zi i - zi j)) (u i - u j) = ∑ j, (g' t (zi i - zi j) + od t (u i) (zi i - zi j) + od t (u j) (zi j - zi i)) := by
    rw [← sum_erase univ (a := i) (by simp [g', od])]; congr! 1 with j k
    --> j : St n;  k : j ∈ univ.erase i  ⊢ … = … + od t (u j) (zi j - zi i)
    simp only [g', if_neg (dv_ne k), od, li1, lat_sub, ga_sub _ (lat (zi j)), inner_sub_left, inner_sub_right]; /-> ⊢ ga t (lat (zi i) - lat (zi j)) * (1 - 2 * t * (inner ℝ (lat (zi i)) (u i) - inner ℝ (lat (zi j)) (u i) - (inner ℝ (lat (zi i)) (u j) - inner ℝ (lat (zi j)) (u j)))) = ga t (lat (zi i) - lat (zi j)) + -2 * t * ga t (lat (zi i) - lat (zi j)) * (inner ℝ (lat (zi i)) (u i) - inner ℝ (lat (zi j)) (u i)) + -2 * t * ga t (lat (zi i) - lat (zi j)) * (inner ℝ (lat (zi j)) (u j) - inner ℝ (lat (zi i)) (u j)) -/ ring
  rw [Rem, int_Bg h]; simp only [e, ← sum_nb, Bg_eq h, sum_add_distrib, sum_sub_distrib, ← mul_sum, sum_St]
  --> ⊢ ∑ x, ∑ x_1, g' t (zi x - zi x_1) + ∑ x, ∑ x_1, od t (u x) (zi x - zi x_1) + ∑ x, ∑ x_1, od t (u x_1) (zi x_1 - zi x) - 2 * (rho * (↑n ^ 2 * (π / t) - ∑ x, df n t (lat (zi x) + u x))) + rho * (↑n ^ 2 * (π / t) - ∫ (y : ℂ), df n t y ∂nu n) ≤ ∑ x, ∑ x_1, g' t (zi x - zi x_1) - rho * (↑n ^ 2 * (π / t)) + 2 * ∑ x, ∑ x_1, od t (u x) (zi x - zi x_1) + 2 * rho * ∑ x, df n t (lat (zi x) + u x)
  rw [sum_comm (f := fun i j : St n => od t (u j) (zi j - zi i))]
  --> ⊢ … + ∑ y, ∑ x, od t (u y) (zi y - zi x) - … + … ≤ …
  linarith [mul_nonneg rho_pos.le (integral_nonneg (μ := nu n) (df_nn n t))]
lemma od_le {t v} (h : 0 < t) (k : ‖v‖ ≤ 2) (d) : od t v d ≤ 8 / t * i3 d := by
  by_cases z : d = 0
  --> z : d = 0
  · simp [z, od, i3]
  --> z : ¬d = 0
  have := lat_pos z; have := ga_pos t (lat d)
  --> this✝ : 0 < ‖lat d‖;  this : 0 < ga t (lat d)
  refine (le_abs_self _).trans ?_
  --> ⊢ |od t v d| ≤ 8 / t * i3 d
  simp only [od, abs_mul, ga_abs]
  --> ⊢ |(-2)| * |t| * ga t (lat d) * |inner ℝ (lat d) v| ≤ 8 / t * i3 d
  grw [abs_real_inner_le_norm, k, ga, neg_mul, exp_le (by positivity) 2]; simp [i3, abs_of_pos h]; field_simp; /-> ⊢ 2 ^ 3 ≤ 8 -/ norm_num
def ell (s : ℝ) := if s ≤ 0.4 then 0.00005 - 1 else ∑ d ∈ Bx 100, g' (s ^ 2) d + (0.000001 - rho * π) * (s ^ 2)⁻¹
lemma le_ell {s} (h : 0 < s) (i : St n) : ∑ d ∈ nb i, g' (s ^ 2) d - rho * (π / s ^ 2) ≤ ell s := by
  unfold ell; split_ifs with k
  --> k : s ≤ 0.4  ⊢ ∑ d ∈ nb i, g' (s ^ 2) d - rho * (π / s ^ 2) ≤ 5e-5 - 1
  · have e (t d) : g' t d = ga t (lat d) - if d = 0 then 1 else 0 := by unfold g'; /-> ⊢ (if d = 0 then 0 else ga t (lat d)) = ga t (lat d) - if d = 0 then 1 else 0 -/ split_ifs <;> simp [*]
    have m : 0 ∈ nb i := mem_image.2 ⟨i, by simp⟩
    simp [e, m]; /-> ⊢ ∑ x ∈ nb i, ga (s ^ 2) (lat x) ≤ 5e-5 - 1 + rho * (π / s ^ 2) + 1 -/ linarith [theta2 (pow_pos h 2) (by nlinarith) (nb i)]
  --> k : ¬s ≤ 0.4
  --> ⊢ ∑ d ∈ nb i, g' (s ^ 2) d - rho * (π / s ^ 2) ≤ ∑ d ∈ Bx 100, g' (s ^ 2) d + (1e-6 - rho * π) * (s ^ 2)⁻¹
  have := sum_box (L := 100) (f := g' (s ^ 2)) (C := 5.5e-5 / s ^ 2) (by simp) (nb i) (by positivity) (fun d m => by
    --> d : ℤ × ℤ;  m : d ∉ Bx 100  ⊢ g' (s ^ 2) d ≤ 55e-6 / s ^ 2 * i3 d
    have z : d ≠ 0 := by bx
    have := lat_pos z
    --> this : 0 < ‖lat d‖
    grw [g', if_neg z, ga, neg_mul, exp_le (by positivity) 3, i3]; field_simp
    --> ⊢ ↑(Nat.factorial 3) ≤ s ^ 4 * ‖lat d‖ ^ 3 * 55e-6
    grw [← lat_ge 100 (by bx), ← not_le.1 k]; norm_num [Nat.factorial]) fun _ _ _ => by unfold g' ga; /-> x✝² : ℤ × ℤ;  x✝¹ : x✝² ∈ Bx 100;  x✝ : x✝² ∉ nb i  ⊢ 0 ≤ if x✝² = 0 then 0 else rexp (-s ^ 2 * ‖lat x✝²‖ ^ 2) -/ positivity
  --> this : ∑ d ∈ nb i, g' (s ^ 2) d ≤ ∑ d ∈ Bx 100, g' (s ^ 2) d + 55e-6 / s ^ 2 * (1.785 / ↑100)
  linear_combination this + (1e-6 - 5.5e-5 * 0.01785) * (by positivity : 0 ≤ (s ^ 2)⁻¹)
lemma ell_hi : HI (volume.restrict (Set.Ioi 0)) ell (√π * EM) := by
  have p : (0 : ℝ) < 0.4 := by norm_num
  have c {S f a} (m : MeasurableSet S) (h : HI (volume.restrict S) f a) (e : ∀ s ∈ S, ell s = f s) : HI (volume.restrict S) ell a :=
    ⟨(integrableOn_congr_fun e m).2 h.i, (setIntegral_congr_fun m e).trans h.e⟩
  have g (d) : HI (volume.restrict (Set.Ioi 0.4)) (fun s => g' (s ^ 2) d) (if d = 0 then 0 else √π / 2 * ((1 - erf (0.4 * ‖lat d‖)) / ‖lat d‖)) := by
    unfold g'; split_ifs with z
    --> z : d = 0  ⊢ HI (volume.restrict (Set.Ioi 0.4)) (fun s => 0) 0
    · constructor <;> simp
    --> z : ¬d = 0  ⊢ HI (volume.restrict (Set.Ioi 0.4)) (fun s => ga (s ^ 2) (lat d)) (√π / 2 * …)
    refine ⟨(gs_i (norm_pos_iff.1 (lat_pos z))).restrict, ?_⟩
    --> ⊢ ∫ (x : ℝ) in Set.Ioi 0.4, ga (x ^ 2) (lat d) = √π / 2 * ((1 - erf (0.4 * ‖lat d‖)) / ‖lat d‖)
    rw [div_eq_mul_inv (1 - _), ← erfc_eq _ (lat_pos z)]; /-> ⊢ … = √π / 2 * (2 / √π * ∫ (s : ℝ) in Set.Ioi 0.4, ga (s ^ 2) (lat d)) -/ field_simp
  have a := c measurableSet_Ioc (hi_const p.le _) fun s m => if_pos m.2
  --> a : HI (volume.restrict (Set.Ioc 0 0.4)) ell ((0.4 - 0) * (5e-5 - 1))
  have b := c measurableSet_Ioi ((HI.sum _ fun d _ => g d).add ((hi_inv p).mul _)) fun s m => if_neg (not_le.2 m)
  --> b : HI (volume.restrict (Set.Ioi 0.4)) ell ((∑ i ∈ Bx 100, if i = 0 then 0 else √π / 2 * ((1 - erf (0.4 * ‖lat i‖)) / ‖lat i‖)) + (1e-6 - rho * π) * 0.4⁻¹)
  rw [← Set.Ioc_union_Ioi_eq_Ioi p.le]
  --> ⊢ HI (volume.restrict (Set.Ioc 0 0.4 ∪ Set.Ioi 0.4)) ell (√π * EM)
  refine ⟨IntegrableOn.union a.i b.i, ?_⟩
  --> ⊢ ∫ (x : ℝ) in Set.Ioc 0 0.4 ∪ Set.Ioi 0.4, ell x = √π * EM
  rw [setIntegral_union Set.Ioc_disjoint_Ioi_same measurableSet_Ioi a.i b.i, a.e, b.e, EM, mul_div_cancel₀ _ (by positivity), sum_Bx]
  --> ⊢ (0.4 - 0) * (5e-5 - 1) + ((∑ p ∈ range (2 * 100 + 1), ∑ q ∈ range (2 * 100 + 1), if dz 100 p q = 0 then 0 else √π / 2 * ((1 - erf (0.4 * ‖lat (dz 100 p q)‖)) / ‖lat (dz 100 p q)‖)) + (1e-6 - rho * π) * 0.4⁻¹) = (0.4 * (5e-5 - 1) + ∑ p ∈ range 201, ∑ q ∈ range 201, if p = 100 ∧ q = 100 then 0 else √π / 2 * ((1 - erf (0.4 * lr 100 p q)) / lr 100 p q)) + (1e-6 - 1 / (1.9045 * hgt) * π) / 0.4
  simp only [dz_0, lr_eq, sub_zero, add_assoc]; /-> ⊢ 0.4 * (5e-5 - 1) + ((∑ x ∈ range (2 * 100 + 1), ∑ x_1 ∈ range (2 * 100 + 1), if x = 100 ∧ x_1 = 100 then 0 else √π / 2 * ((1 - erf (0.4 * lr 100 x x_1)) / lr 100 x x_1)) + (1e-6 - rho * π) * 0.4⁻¹) = 0.4 * (5e-5 - 1) + ((∑ p ∈ range 201, …) + …) -/ rfl
lemma Rem_lim {s ε : ℝ} (h : 0 < s) (e : 0 < ε) : ∀ᶠ n : ℕ in atTop, ∀ [NeZero n] (u : St n → ℂ), (∀ i, ‖u i‖ ≤ 2) → Rem (s ^ 2) u ≤ n ^ 2 * (ell s + 2 * ε + 2 * rho * ε + ε) := by
  have t := pow_pos h 2
  --> t : 0 < s ^ 2
  have r := rho_pos
  --> r : 0 < rho
  obtain ⟨C, c⟩ := sum3
  --> C : ℝ;  c : ∀ (T : Finset (ℤ × ℤ)), ∑ d ∈ T, i3 d ≤ C
  obtain ⟨m, -, D⟩ := df_deep t e
  --> m : ℝ;  D : ∀ (n : ℕ) (x : ℂ), Deep n m x → df n (s ^ 2) x ≤ ε
  obtain ⟨L, l0, l1, l2⟩ := ((eventually_gt_atTop 0).and ((tendsto_natCast_atTop_atTop.eventually_ge_atTop (m + 2)).and (((tendsto_const_div_atTop_nhds_zero_nat 1.785).const_mul (8 / s ^ 2)).eventually_le_const (u := ε) (by simpa)))).exists
  --> L : ℕ;  l0 : 0 < L;  l1 : m + 2 ≤ ↑L;  l2 : 8 / s ^ 2 * (1.785 / ↑L) ≤ ε
  filter_upwards [count L (ell s + 2 * (8 / s ^ 2 * C) + 2 * rho * (π / s ^ 2)) (ell s + 2 * ε + 2 * rho * ε) e] with n H _ u U
  --> n : ℕ
  --> H : ∀ [inst : NeZero n] (f : St n → ℝ), (∀ (i : St n), f i ≤ ell s + 2 * (8 / s ^ 2 * C) + 2 * rho * (π / s ^ 2)) → (∀ (i : St n), Dp L i → f i ≤ ell s + 2 * ε + 2 * rho * ε) → ∑ i, f i ≤ ↑n ^ 2 * (ell s + 2 * ε + 2 * rho * ε + ε)
  --> u : St n → ℂ;  U : ∀ (i : St n), ‖u i‖ ≤ 2
  refine (Rem_le t u).trans (H _ (fun i => ?_) fun i k => ?_)
  --> i : St n
  --> ⊢ ∑ d ∈ nb i, g' (s ^ 2) d - rho * (π / s ^ 2) + 2 * ∑ d ∈ nb i, od (s ^ 2) (u i) d + 2 * rho * df n (s ^ 2) (lat (zi i) + u i) ≤ ell s + 2 * (8 / s ^ 2 * C) + 2 * rho * (π / s ^ 2)
  · grw [le_ell h, df_b t, sum_le_sum fun d _ => od_le t (U i) d, ← mul_sum, c]
  --> i : St n;  k : Dp L i
  --> ⊢ ∑ d ∈ nb i, g' (s ^ 2) d - rho * (π / s ^ 2) + 2 * ∑ d ∈ nb i, od (s ^ 2) (u i) d + 2 * rho * df n (s ^ 2) (lat (zi i) + u i) ≤ ell s + 2 * ε + 2 * rho * ε
  gcongr
  --> ⊢ ∑ d ∈ nb i, g' (s ^ 2) d - rho * (π / s ^ 2) ≤ ell s
  · exact le_ell h i
  --> ⊢ ∑ d ∈ nb i, od (s ^ 2) (u i) d ≤ ε
  · grw [sum_box l0 _ (by positivity) (fun d _ => od_le t (U i) d) fun d a b => (b (k.sub le_rfl a)).elim, l2]
    --> ⊢ ∑ d ∈ Bx L, od (s ^ 2) (u i) d + ε ≤ ε
    have : ∑ d ∈ Bx L, od (s ^ 2) (u i) d = ∑ d ∈ Bx L, -od (s ^ 2) (u i) d := sum_equiv (Equiv.neg _) (by simp [mem_Bx]) fun d _ => by simp [od, lat_neg, ga, -Complex.inner]
    simp at this; /-> this : ∑ d ∈ Bx L, od (s ^ 2) (u i) d = -∑ d ∈ Bx L, od (s ^ 2) (u i) d -/ linarith
  --> ⊢ df n (s ^ 2) (lat (zi i) + u i) ≤ ε
  refine D _ _ fun j => ?_
  --> j : Fin 2  ⊢ m ≤ coL (lat (zi i) + u i) j ∧ coL (lat (zi i) + u i) j ≤ ↑n - m
  have : L ≤ coL (lat (zi i)) j ∧ coL (lat (zi i)) j + L < n := by
    unfold Dp at k; /-> k : L ≤ i.1.val ∧ i.1.val + L < n ∧ L ≤ i.2.val ∧ i.2.val + L < n -/ fin_cases j <;> simp [coL_lat, zi, -ZMod.natCast_val] <;> norm_cast <;> omega
  have := abs_le.1 ((co_le _ j).trans (U i))
  --> this : -2 ≤ coL (u i) j ∧ coL (u i) j ≤ 2
  simp only [map_add, Pi.add_apply]; /-> ⊢ m ≤ coL (lat (zi i)) j + coL (u i) j ∧ coL (lat (zi i)) j + coL (u i) j ≤ ↑n - m -/ constructor <;> linarith
lemma gs_hi {R : ℂ} (h : 0 < ‖R‖) (c) : HI (volume.restrict (Set.Ioi 0)) (fun s => ga (s ^ 2) R * (1 - s ^ 2 * c)) (√π / 2 * (1 / ‖R‖ - c / (2 * ‖R‖ ^ 3))) := by
  have e := integral_rpow_mul_exp_neg_mul_rpow two_pos (q := 2) (by norm_num) (pow_pos h 2)
  --> e : ∫ (x : ℝ) in Set.Ioi 0, x ^ 2 * rexp (-‖R‖ ^ 2 * x ^ 2) = (‖R‖ ^ 2) ^ (-(2 + 1) / 2) * (1 / 2) * Gamma ((2 + 1) / 2)
  have i := integrableOn_rpow_mul_exp_neg_mul_sq (pow_pos h 2) (s := 2) (by norm_num)
  --> i : IntegrableOn (fun x => x ^ 2 * rexp (-‖R‖ ^ 2 * x ^ 2)) (Set.Ioi 0) volume
  simp only [rpow_two] at e i
  refine ((hi (gs_i (norm_pos_iff.1 h)).restrict).sub ((HI.mk i e).mul c)).congr (fun s => by unfold ga; ring_nf) ?_
  --> ⊢ (∫ (x : ℝ) in Set.Ioi 0, ga (x ^ 2) R) - c * ((‖R‖ ^ 2) ^ (-(2 + 1) / 2) * (1 / 2) * Gamma ((2 + 1) / 2)) = √π / 2 * (1 / ‖R‖ - c / (2 * ‖R‖ ^ 3))
  rw [inv_eq, show (2 + 1) / 2 = (1 / 2 + 1 : ℝ) by norm_num, Gamma_add_one (by simp), Gamma_one_half_eq, ← rpow_natCast_mul h.le]
  --> ⊢ … - c * (‖R‖ ^ (↑2 * (-(2 + 1) / 2)) * (1 / 2) * (1 / 2 * √π)) = √π / 2 * ((2 / √π * ∫ (s : ℝ) in Set.Ioi 0, ga (s ^ 2) R) - c / (2 * ‖R‖ ^ 3))
  norm_num; /-> ⊢ … - c * ((‖R‖ ^ 3)⁻¹ * (1 / 2) * (1 / 2 * √π)) = √π / 2 * ((2 / √π * ∫ (x : ℝ) in Set.Ioi 0, ga (x ^ 2) R) - c / (2 * ‖R‖ ^ 3)) -/ field_simp
def WW (R a : ℂ) := 1 / ‖R + a‖ - 1 / ‖R‖ + inner ℝ R a / ‖R‖ ^ 3
def pos (u : St n → ℂ) : St n → ℂ := (fun i => lat (zi i)) + u
lemma Rem_hi {u : St n → ℂ} (h : (pos u).Injective) : HI (volume.restrict (Set.Ioi 0)) (fun s => Rem (s ^ 2) u) (√π * (Cou n (pos u) - ∑ i, ∑ j ∈ univ.erase i, 1 / 2 * WW (lat (zi i - zi j)) (u i - u j))) := by
  refine ((Cou_eq n h).sub ((pair_hi h _).sub (.sum univ fun i _ => .sum (univ.erase i) fun j k => gs_hi (lat_pos (dv_ne k)) (2 * inner ℝ (lat (zi i - zi j)) (u i - u j))))).congr (fun s => ?_) ?_
  --> s : ℝ
  --> ⊢ Dg n (s ^ 2) (pos u) - (∑ i, ∑ j ∈ univ.erase i, ga (s ^ 2) (pos u i - pos u j) - ∑ i, ∑ i_1 ∈ univ.erase i, ga (s ^ 2) (lat (zi i - zi i_1)) * (1 - s ^ 2 * (2 * inner ℝ (lat (zi i - zi i_1)) (u i - u i_1)))) = Rem (s ^ 2) u
  · simp only [Dg, Rem, li1, pos, Pi.add_apply, mul_assoc, mul_left_comm (s ^ 2)]; ring
  --> ⊢ √π * Cou n (pos u) - ((∑ i, ∑ j ∈ univ.erase i, ∫ (s : ℝ) in Set.Ioi 0, ga (s ^ 2) (pos u i - pos u j)) - ∑ i, ∑ i_1 ∈ univ.erase i, √π / 2 * (1 / ‖lat (zi i - zi i_1)‖ - 2 * inner ℝ (lat (zi i - zi i_1)) (u i - u i_1) / (2 * ‖lat (zi i - zi i_1)‖ ^ 3))) = √π * …
  rw [mul_sub]; simp only [mul_sum, ← sum_sub_distrib]; congr! 3 with i _ j
  --> i : St n;  a✝¹ : i ∈ univ;  j : St n;  a✝ : j ∈ univ.erase i
  --> ⊢ (∫ (s : ℝ) in Set.Ioi 0, ga (s ^ 2) (pos u i - pos u j)) - √π / 2 * (1 / ‖lat (zi i - zi j)‖ - 2 * inner ℝ (lat (zi i - zi j)) (u i - u j) / (2 * ‖lat (zi i - zi j)‖ ^ 3)) = √π * (1 / 2 * WW (lat (zi i - zi j)) (u i - u j))
  rw [WW, inv_eq (_ + _), show pos u i - pos u j = lat (zi i - zi j) + (u i - u j) by simp [pos, lat_sub]; ring]; have := lat_pos (dv_ne ‹j ∈ _›); field_simp; /-> this : 0 < ‖lat (zi i - zi j)‖  ⊢ (∫ (s : ℝ) in Set.Ioi 0, ga (s ^ 2) (lat (zi i - zi j) + (u i - u j))) * 2 * ‖lat (zi i - zi j)‖ ^ 3 - √π * (‖lat (zi i - zi j)‖ ^ 2 - …) = ‖lat (zi i - zi j)‖ ^ 2 * ((∫ (s : ℝ) in Set.Ioi 0, ga (s ^ 2) (lat (zi i - zi j) + (u i - u j))) * 2 * ‖lat (zi i - zi j)‖ - √π) + √π * inner ℝ (lat (zi i - zi j)) (u i - u j) -/ ring
lemma star {b : ℝ} (h : EM < b) : ∀ᶠ n : ℕ in atTop, ∀ [NeZero n] (u : St n → ℂ), (∀ i, ‖u i‖ ≤ 2) → (pos u).Injective → Cou n (pos u) - ∑ i, ∑ j ∈ univ.erase i, 1 / 2 * WW (lat (zi i - zi j)) (u i - u j) ≤ n ^ 2 * b := by
  rw [eventually_atTop]; by_contra! H
  --> H : ∀ (a : ℕ), ∃ b_1, a ≤ b_1 ∧ ∃ (h : NeZero b_1), ∃ u, (∀ (i : St b_1), ‖u i‖ ≤ 2) ∧ Function.Injective (pos u) ∧ ↑b_1 ^ 2 * b < Cou b_1 (pos u) - ∑ i, ∑ j ∈ univ.erase i, 1 / 2 * WW (lat (zi i - zi j)) (u i - u j)
  --> ⊢ False
  choose N hN z u U I H using H
  --> N : ℕ → ℕ;  hN : ∀ (a : ℕ), a ≤ N a;  z : ∀ (a : ℕ), NeZero (N a);  u : (a : ℕ) → St (N a) → ℂ
  --> U : ∀ (a : ℕ) (i : St (N a)), ‖u a i‖ ≤ 2;  I : ∀ (a : ℕ), Function.Injective (pos (u a))
  --> H : ∀ (a : ℕ), ↑(N a) ^ 2 * b < Cou (N a) (pos (u a)) - ∑ i, ∑ j ∈ univ.erase i, 1 / 2 * WW (lat (zi i - zi j)) (u a i - u a j)
  have p (k) : (0 : ℝ) < N k ^ 2 := by have := (z k).1; /-> this : N k ≠ 0 -/ positivity
  obtain ⟨C, c⟩ := sum3
  --> C : ℝ;  c : ∀ (T : Finset (ℤ × ℤ)), ∑ d ∈ T, i3 d ≤ C
  obtain ⟨A, a⟩ := Rem_small
  --> A : ℝ
  --> a : ∀ (n : ℕ) [inst : NeZero n] (u : St n → ℂ), (∀ (i : St n), ‖u i‖ ≤ 2) → ∀ (t : ℝ), 0 < t → t ≤ 0.16 → Rem t u ≤ ↑n ^ 2 * A
  have r := rho_pos
  --> r : 0 < rho
  have C0 : 0 ≤ C := c ∅
  have F (k) := ((Rem_hi (I k)).mul (N k ^ 2)⁻¹).sub ell_hi
  --> F : ∀ (k : ℕ), HI (volume.restrict (Set.Ioi 0)) (fun x => (↑(N k) ^ 2)⁻¹ * Rem (x ^ 2) (u k) - ell x) ((↑(N k) ^ 2)⁻¹ * (√π * (Cou (N k) (pos (u k)) - ∑ i, ∑ j ∈ univ.erase i, 1 / 2 * WW (lat (zi i - zi j)) (u k i - u k j))) - √π * EM)
  have T := tendsto_integral_of_dominated_convergence (f := 0) (fun s => 8 * (|A| + 1 + 16 * C + 2 * rho * π) * (1 + s ^ 2)⁻¹) (fun k => (F k).i.pos_part.1) (integrable_inv_one_add_sq.const_mul _).restrict
    (fun k => ae_restrict_of_forall_mem measurableSet_Ioi fun s (m : 0 < s) => by
      --> k : ℕ;  s : ℝ;  m : 0 < s
      --> ⊢ ‖max ((↑(N k) ^ 2)⁻¹ * Rem (s ^ 2) (u k) - ell s) 0‖ ≤ 8 * (|A| + 1 + 16 * C + 2 * rho * π) * (1 + s ^ 2)⁻¹
      have t := pow_pos m 2
      --> t : 0 < s ^ 2
      rw [norm_of_nonneg (by simp)]; refine max_le ?_ (by positivity)
      --> ⊢ (↑(N k) ^ 2)⁻¹ * Rem (s ^ 2) (u k) - ell s ≤ 8 * (|A| + 1 + 16 * C + 2 * rho * π) * (1 + s ^ 2)⁻¹
      rw [sub_le_iff_le_add', inv_mul_le_iff₀ (p k)]
      --> ⊢ Rem (s ^ 2) (u k) ≤ ↑(N k) ^ 2 * (ell s + 8 * (|A| + 1 + 16 * C + 2 * rho * π) * (1 + s ^ 2)⁻¹)
      rcases le_or_gt s 0.4 with l | l
      --> l : s ≤ 0.4
      · grw [a _ _ (U k) _ t (by nlinarith), ell, if_pos l, l]; gcongr; norm_num; /-> ⊢ 19999 / 20000 + A ≤ 8 * (|A| + 1 + 16 * C + 2 * rho * π) * (25 / 29) -/ linarith [le_abs_self A, abs_nonneg A, mul_pos r pi_pos]
      --> l : 0.4 < s
      grw [Rem_le t, ← sum_St]; refine sum_le_sum fun i _ => ?_
      --> i : St (N k);  x✝ : i ∈ univ
      --> ⊢ ∑ d ∈ nb i, g' (s ^ 2) d - rho * (π / s ^ 2) + 2 * ∑ d ∈ nb i, od (s ^ 2) (u k i) d + 2 * rho * df (N k) (s ^ 2) (lat (zi i) + u k i) ≤ ell s + …
      grw [le_ell m, df_b t, sum_le_sum fun d _ => od_le t (U k i) d, ← mul_sum, c, show 1 + s ^ 2 ≤ 8 * s ^ 2 by nlinarith]
      --> ⊢ ell s + 2 * (8 / s ^ 2 * C) + 2 * rho * (π / s ^ 2) ≤ ell s + … * (8 * s ^ 2)⁻¹
      linear_combination (by positivity : 0 ≤ (|A| + 1) / s ^ 2))
    (ae_restrict_of_forall_mem measurableSet_Ioi fun s m => tendsto_order.2 ⟨fun a l => .of_forall fun k => lt_max_of_lt_right l, fun a (l : 0 < a) => by
      --> s : ℝ;  m : s ∈ Set.Ioi 0;  a : ℝ;  l : 0 < a
      --> ⊢ ∀ᶠ (b : ℕ) in atTop, max ((↑(N b) ^ 2)⁻¹ * Rem (s ^ 2) (u b) - ell s) 0 < a
      obtain ⟨ε, e0, e⟩ := exists_pos_mul_lt l (3 + 2 * rho)
      --> ε : ℝ;  e0 : 0 < ε;  e : (3 + 2 * rho) * ε < a
      filter_upwards [(tendsto_atTop_mono hN tendsto_id).eventually (Rem_lim m e0)] with k q
      --> k : ℕ
      --> q : ∀ [inst : NeZero (N k)] (u : St (N k) → ℂ), (∀ (i : St (N k)), ‖u i‖ ≤ 2) → Rem (s ^ 2) u ≤ ↑(N k) ^ 2 * (ell s + 2 * ε + 2 * rho * ε + ε)
      --> ⊢ max ((↑(N k) ^ 2)⁻¹ * Rem (s ^ 2) (u k) - ell s) 0 < a
      exact max_lt (by linarith [(inv_mul_le_iff₀ (p k)).2 (q _ (U k))]) l⟩)
  --> T : Tendsto (fun n => ∫ (a : ℝ) in Set.Ioi 0, max ((↑(N n) ^ 2)⁻¹ * Rem (a ^ 2) (u n) - ell a) 0) atTop (𝓝 (∫ (a : ℝ) in Set.Ioi 0, 0 a))
  obtain ⟨k, l⟩ := (T.eventually_lt_const (u := √π * (b - EM)) (by simp [h, pi_pos])).exists
  --> k : ℕ;  l : ∫ (a : ℝ) in Set.Ioi 0, max ((↑(N k) ^ 2)⁻¹ * Rem (a ^ 2) (u k) - ell a) 0 < √π * (b - EM)
  have := ((F k).le (hi (F k).i.pos_part) (by simp)).trans_lt l
  --> this : (↑(N k) ^ 2)⁻¹ * (√π * (Cou (N k) (pos (u k)) - ∑ i, ∑ j ∈ univ.erase i, 1 / 2 * WW (lat (zi i - zi j)) (u k i - u k j))) - √π * EM < √π * (b - EM)
  grw [← H k, mul_left_comm, inv_mul_cancel_left₀ (p k).ne'] at this; /-> this : √π * b - √π * EM < √π * (b - EM) -/ linarith
end W
end

/-! ## Antisymmetrisation and resampling -/
noncomputable section
namespace W
open MeasureTheory Real Filter Topology Finset Numerics
open scoped ContDiff
section
variable {ι κ : Type} [Fintype ι] [DecidableEq ι] [Fintype κ] [DecidableEq κ]
def rL (e : ι ≃ κ) : (κ → ℂ) ≃L[ℝ] (ι → ℂ) := (LinearEquiv.funCongrLeft ℝ ℂ e).toContinuousLinearEquiv
def qd (n : ℕ) (b : ℝ) (f : (ι → ℂ) → ℝ) (x) := 1 / 80 * kin f x + Cou n x * f x ^ 2 - n ^ 2 * b * f x ^ 2
lemma Q_re (e : ι ≃ κ) (n b) {f : (ι → ℂ) → ℝ} (c : ContDiff ℝ ∞ f) (s : HasCompactSupport f) : HI volume (qd n b (f ∘ rL e)) (Q n b f) := by
  have m := (volume_measurePreserving_piCongrLeft (fun _ => ℂ) e).symm
  --> m : MeasurePreserving (⇑(MeasurableEquiv.piCongrLeft (fun x => ℂ) e).symm) volume volume
  have h : HI _ (qd n b f) _ := Q_hi n b c s
  --> h : HI volume (qd n b f) (Q n b f)
  refine HI.congr ⟨m.integrable_comp_of_integrable h.i, m.integral_comp' (qd n b f)⟩ (fun x => ?_) h.e
  --> x : κ → ℂ
  --> ⊢ (qd n b f ∘ ⇑(MeasurableEquiv.piCongrLeft (fun x => ℂ) e).symm) x = qd n b (f ∘ ⇑(rL e)) x
  change qd n b f (rL e x) = _
  --> ⊢ qd n b f ((rL e) x) = qd n b (f ∘ ⇑(rL e)) x
  have r (x i) : rL e x i = x (e i) := rfl
  unfold qd; congr 3
  --> ⊢ kin f ((rL e) x) = kin (f ∘ ⇑(rL e)) x
  · refine Fintype.sum_equiv e _ _ fun i => ?_
    --> i : ι
    --> ⊢ ∑ k, (fderiv ℝ f ((rL e) x)) (Pi.single i (dir k)) ^ 2 = ∑ k, (fderiv ℝ (f ∘ ⇑(rL e)) x) (Pi.single (e i) (dir k)) ^ 2
    simp only [ContinuousLinearEquiv.comp_right_fderiv, ContinuousLinearMap.comp_apply]; congr! 3; ext j; /-> x✝ : Fin 2;  a✝ : x✝ ∈ univ;  j : ι  ⊢ Pi.single i (dir x✝) j = ↑(rL e) (Pi.single (e i) (dir x✝)) j -/ simp [r, Pi.single_apply]
  --> ⊢ Cou n ((rL e) x) = Cou n x
  simp [Cou, r, ← e.sum_comp]
lemma sq_disj {α : Type*} (s : Finset α) (a : α → ℝ) (h : ∀ i ∈ s, ∀ j ∈ s, a i ≠ 0 → a j ≠ 0 → i = j) : (∑ i ∈ s, a i) ^ 2 = ∑ i ∈ s, a i ^ 2 := by
  simp only [sq, sum_mul_sum]; /-> ⊢ ∑ i ∈ s, ∑ j ∈ s, a i * a j = ∑ x ∈ s, a x * a x -/ exact sum_congr rfl fun i k => sum_eq_single_of_mem i k (by grind)
lemma antisym (n b) (p : ι → Prop) {f : (ι → ℂ) → ℝ} (c : ContDiff ℝ ∞ f) (s : HasCompactSupport f) (U : ∀ σ : Equiv.Perm ι, (∀ i, p (σ i) ↔ p i) → ∀ x ∈ tsupport f, x ∘ σ ∈ tsupport f → σ = 1)
    (H : ∀ g : (ι → ℂ) → ℝ, ContDiff ℝ ∞ g → HasCompactSupport g → (∀ i j, i ≠ j → (p i ↔ p j) → ∀ x, g (x ∘ Equiv.swap i j) = -g x) → 0 ≤ Q n b g) : 0 ≤ Q n b f := by
  classical
  let G : Finset (Equiv.Perm ι) := {σ | ∀ i, p (σ i) ↔ p i}
  let e (σ : Equiv.Perm ι) : ℝ := σ.sign
  let g := ∑ σ ∈ G, e σ • (f ∘ rL σ)
  have c1 (σ) : ContDiff ℝ ∞ (e σ • (f ∘ rL σ)) := (c.comp (rL σ).contDiff).const_smul (e σ)
  have c2 : ContDiff ℝ ∞ g := sum_induction _ _ (fun _ _ => .add) contDiff_const fun σ _ => c1 σ
  have s2 : HasCompactSupport g := sum_induction _ _ (fun _ _ => .add) .zero fun σ _ => (s.comp_homeomorph (rL σ).toHomeomorph).mul_left (f := fun _ => e σ)
  have h := H g c2 s2 fun i j a b x => by
    --> H : ∀ (g : (ι → ℂ) → ℝ), ContDiff ℝ ∞ g → HasCompactSupport g → … → 0 ≤ Q n b✝ g;  i j : ι;  a : i ≠ j
    --> b : p i ↔ p j;  x : ι → ℂ  ⊢ g (x ∘ ⇑(Equiv.swap i j)) = -g x
    simp only [g, Finset.sum_apply, ← sum_neg_distrib]
    --> ⊢ ∑ c ∈ G, (e c • f ∘ ⇑(rL c)) (x ∘ ⇑(Equiv.swap i j)) = ∑ x_1 ∈ G, -(e x_1 • f ∘ ⇑(rL x_1)) x
    have (k : ι) : p (Equiv.swap i j k) ↔ p k := by grind
    refine sum_equiv (Equiv.mulLeft (Equiv.swap i j)) (by simp [G, this]) fun σ _ => ?_
    --> σ : Equiv.Perm ι;  x✝ : σ ∈ G
    --> ⊢ (e σ • f ∘ ⇑(rL σ)) (x ∘ ⇑(Equiv.swap i j)) = -(e ((Equiv.mulLeft (Equiv.swap i j)) σ) • f ∘ ⇑(rL ((Equiv.mulLeft (Equiv.swap i j)) σ))) x
    simp [e, a]; /-> ⊢ f ((rL σ) (x ∘ ⇑(Equiv.swap i j))) = f ((rL (Equiv.swap i j * σ)) x) -/ rfl
  --> h : 0 ≤ Q n b g
  have d (x) (a : Equiv.Perm ι → ℝ) (z : ∀ σ, x ∉ tsupport (f ∘ rL σ) → a σ = 0) : (∑ σ ∈ G, e σ * a σ) ^ 2 = ∑ σ ∈ G, a σ ^ 2 := by
    have m (σ) (h : e σ * a σ ≠ 0) : x ∘ σ ∈ tsupport f := tsupport_comp_subset_preimage f (rL σ).continuous (not_imp_comm.1 (z σ) (right_ne_zero_of_mul h))
    rw [sq_disj]
    --> ⊢ ∑ i ∈ G, (e i * a i) ^ 2 = ∑ σ ∈ G, a σ ^ 2
    · congr! 1 with σ; /-> σ : Equiv.Perm ι;  a✝ : σ ∈ G  ⊢ (e σ * a σ) ^ 2 = a σ ^ 2 -/ rcases Int.units_eq_one_or σ.sign with h | h <;> simp [e, h]
    --> ⊢ ∀ i ∈ G, ∀ j ∈ G, e i * a i ≠ 0 → e j * a j ≠ 0 → i = j
    intro σ i τ j k l
    --> σ : Equiv.Perm ι;  i : σ ∈ G;  τ : Equiv.Perm ι;  j : τ ∈ G;  k : e σ * a σ ≠ 0;  l : e τ * a τ ≠ 0
    --> ⊢ σ = τ
    simp [G] at i j
    --> i : ∀ (i : ι), p (σ i) ↔ p i;  j : ∀ (i : ι), p (τ i) ↔ p i
    exact inv_mul_eq_one.1 (U _ (fun k => by rw [← i]; simp [j]) _ (m σ k) (by simpa [Function.comp_def] using m τ l))
  have k := ((HI.sum G fun σ _ => Q_re σ n b c s).congr (g := qd n b g) (fun x => by
    --> x : ι → ℂ  ⊢ ∑ i ∈ G, qd n b (f ∘ ⇑(rL i)) x = qd n b g x
    simp only [qd, sum_add_distrib, sum_sub_distrib, ← mul_sum, kin, g, fderiv_sum fun σ _ => (c1 σ).differentiable (by simp) x, fderiv_const_smul_field, Finset.sum_apply, ContinuousLinearMap.sum_apply, Pi.smul_apply, ContinuousLinearMap.smul_apply, smul_eq_mul]
    --> ⊢ 1 / 80 * ∑ i ∈ G, ∑ i_1, ∑ k, (fderiv ℝ (f ∘ ⇑(rL i)) x) (Pi.single i_1 (dir k)) ^ 2 + Cou n x * ∑ i ∈ G, (f ∘ ⇑(rL i)) x ^ 2 - ↑n ^ 2 * b * ∑ i ∈ G, (f ∘ ⇑(rL i)) x ^ 2 = 1 / 80 * ∑ x_1, ∑ x_2, (∑ x_3 ∈ G, e x_3 * (fderiv ℝ (f ∘ ⇑(rL x_3)) x) (Pi.single x_1 (dir x_2))) ^ 2 + Cou n x * (∑ x_1 ∈ G, e x_1 * (f ∘ ⇑(rL x_1)) x) ^ 2 - ↑n ^ 2 * b * (∑ x_1 ∈ G, e x_1 * (f ∘ ⇑(rL x_1)) x) ^ 2
    rw [d x _ fun σ => image_eq_zero_of_notMem_tsupport, sum_comm_cycle, sum_comm_cycle]; congr! 5
    --> x✝¹ : ι;  a✝¹ : x✝¹ ∈ univ;  x✝ : Fin 2;  a✝ : x✝ ∈ univ
    --> ⊢ ∑ y ∈ G, (fderiv ℝ (f ∘ ⇑(rL y)) x) (Pi.single x✝¹ (dir x✝)) ^ 2 = (∑ x_1 ∈ G, e x_1 * (fderiv ℝ (f ∘ ⇑(rL x_1)) x) (Pi.single x✝¹ (dir x✝))) ^ 2
    exact (d x _ fun σ h => by simp [fderiv_of_notMem_tsupport ℝ h]).symm) rfl).e.symm.trans (Q_hi n b c2 s2).e
  --> k : ∑ i ∈ G, Q n b f = Q n b g
  rw [← k, sum_const, nsmul_eq_mul] at h
  --> h : 0 ≤ ↑(#G) * Q n b f
  exact nonneg_of_mul_nonneg_right h (Nat.cast_pos.2 (card_pos.2 ⟨1, by simp [G]⟩))

lemma ramp {a b H s : ℝ} (h0 : 0 < H) (s0 : 0 < s) (h : H / s < b - a) : ∃ f g : ℝ → ℝ, ContDiff ℝ ∞ f ∧ (∀ x, HasDerivAt f (g x) x) ∧ (∀ x, 0 ≤ g x ∧ g x ≤ s) ∧ (∀ x ≤ a, f x = 0 ∧ g x = 0) ∧ ∀ x, b ≤ x → f x = H := by
  let B : ContDiffBump ((a + b) / 2) := ⟨H / s / 2, (b - a) / 2, by positivity, by linarith⟩
  have S : (B.normed volume).support = Set.Ioo a b := by rw [B.support_normed_eq, Real.Ioo_eq_ball]
  have z (x) (h : x ≤ a) : B.normed volume x = 0 := Function.notMem_support.1 (by simp [S, h.not_gt])
  have d (x) := ((B.continuous_normed (μ := volume)).integral_hasStrictDerivAt a x).hasDerivAt.const_mul H
  --> d : ∀ (x : ℝ), HasDerivAt (fun y => H * ∫ (x : ℝ) in a..y, B.normed volume x) (H * B.normed volume x) x
  refine ⟨_, _, contDiff_infty_iff_deriv.2 ⟨fun x => (d x).differentiableAt, by rw [deriv_eq d]; exact contDiff_const.mul B.contDiff_normed⟩, d, fun x => ⟨mul_nonneg h0.le (B.nonneg_normed _), ?_⟩, fun x k => ?_, fun x k => ?_⟩
  --> x : ℝ  ⊢ H * B.normed volume x ≤ s
  · have := B.measure_closedBall_le_integral volume
    --> this : volume.real (Metric.closedBall ((a + b) / 2) B.rIn) ≤ ∫ (x : ℝ), ↑B x
    rw [volume_real_closedBall B.rIn_pos.le] at this
    --> this : 2 * B.rIn ≤ ∫ (x : ℝ), ↑B x
    have p := B.rIn_pos
    --> p : 0 < B.rIn
    have q := B.integral_pos (μ := volume)
    --> q : 0 < ∫ (x : ℝ), ↑B x
    rw [B.normed_def]; generalize ∫ x, B x = v at *
    --> v : ℝ;  this : 2 * B.rIn ≤ v;  q : 0 < v  ⊢ H * (↑B x / v) ≤ s
    grw [B.le_one, ← this]; simp only [B]; field_simp; /-> ⊢ 1 ≤ 1 -/ rfl
  --> x : ℝ;  k : x ≤ a  ⊢ H * ∫ (x : ℝ) in a..x, B.normed volume x = 0 ∧ H * B.normed volume x = 0
  · rw [intervalIntegral.integral_congr (g := 0) fun y m => z y (by simpa [k] using m.2)]; /-> ⊢ H * ∫ (x : ℝ) in a..x, 0 x = 0 ∧ H * B.normed volume x = 0 -/ simp [z x k]
  --> x : ℝ;  k : b ≤ x  ⊢ H * ∫ (x : ℝ) in a..x, B.normed volume x = H
  · rw [intervalIntegral.integral_eq_integral_of_support_subset (by rw [S]; grind), B.integral_normed, mul_one]
lemma slot1 : ∃ f : ℂ → ℝ, ContDiff ℝ ∞ f ∧ (∀ z, f z ≠ 0 → ‖z‖ ≤ 0.15) ∧ π * 3.68e-6 ≤ ∫ z, f z ^ 2 ∧ ∃ g a, HI volume g a ∧ a ≤ π * 0.00102 ∧ ∀ z, ∑ k, fderiv ℝ f z (dir k) ^ 2 ≤ g z := by
  obtain ⟨f, g, c, d, b, z, o⟩ := ramp (a := 0) (b := 0.0225) (H := 0.022275) (by norm_num) one_pos (by norm_num)
  --> f g : ℝ → ℝ;  c : ContDiff ℝ ∞ f;  d : ∀ (x : ℝ), HasDerivAt f (g x) x
  --> b : ∀ (x : ℝ), 0 ≤ g x ∧ g x ≤ 1;  z : ∀ x ≤ 0, f x = 0 ∧ g x = 0
  --> o : ∀ (x : ℝ), 225e-4 ≤ x → f x = 22275e-6
  have c1 : ContDiff ℝ ∞ fun z : ℂ => f (0.0225 - ‖z‖ ^ 2) := c.comp (contDiff_const.sub (contDiff_norm_sq ℝ))
  have z1 (x : ℂ) (h : ¬‖x‖ ≤ 0.15) := z (0.0225 - ‖x‖ ^ 2) (by nlinarith)
  --> z1 : ∀ (x : ℂ), ¬‖x‖ ≤ 0.15 → f (225e-4 - ‖x‖ ^ 2) = 0 ∧ g (225e-4 - ‖x‖ ^ 2) = 0
  have I (p q r : ℝ) : HI volume (fun z : ℂ => (Set.Iic 0.15).indicator (fun x => p + q * x ^ 2 + r * x ^ 4) ‖z‖) (π * (p * 0.15 ^ 2 + q * 0.15 ^ 4 / 2 + r * 0.15 ^ 6 / 3)) := by
    constructor
    --> ⊢ Integrable (fun z => (Set.Iic 0.15).indicator (fun x => p + q * x ^ 2 + r * x ^ 4) ‖z‖) volume
    · have := ((by fun_prop : Continuous fun z : ℂ => p + q * ‖z‖ ^ 2 + r * ‖z‖ ^ 4).continuousOn.integrableOn_compact (μ := volume) (isCompact_closedBall 0 0.15)).integrable_indicator measurableSet_closedBall
      --> this : Integrable ((Metric.closedBall 0 0.15).indicator fun z => p + q * ‖z‖ ^ 2 + r * ‖z‖ ^ 4) volume
      exact this.congr (.of_forall fun x => by simp [Set.indicator])
    --> ⊢ ∫ (x : ℂ), (Set.Iic 0.15).indicator … ‖x‖ = π * …
    rw [integral_fun_norm_addHaar]
    --> ⊢ Module.finrank ℝ ℂ • volume.real (Metric.ball 0 1) • ∫ (y : ℝ) in Set.Ioi 0, y ^ (Module.finrank ℝ ℂ - 1) • (Set.Iic 0.15).indicator … y = …
    rw [← Set.indicator_smul]
    --> ⊢ Module.finrank ℝ ℂ • volume.real (Metric.ball 0 1) • integral (volume.restrict (Set.Ioi 0)) ((Set.Iic 0.15).indicator fun a => a ^ (Module.finrank ℝ ℂ - 1) • (p + q * a ^ 2 + r * a ^ 4)) = …
    rw [setIntegral_indicator measurableSet_Iic, Set.Ioi_inter_Iic, ← intervalIntegral.integral_of_le (by norm_num),
      intervalIntegral.integral_eq_sub_of_hasDerivAt (fun x _ => ((((hasDerivAt_pow 2 x).const_mul (p / 2)).add ((hasDerivAt_pow 4 x).const_mul (q / 4))).add ((hasDerivAt_pow 6 x).const_mul (r / 6))).congr_deriv (by simp; ring)) (Continuous.intervalIntegrable (by fun_prop) _ _)]
    --> ⊢ Module.finrank ℝ ℂ • volume.real (Metric.ball 0 1) • ((((fun y => p / 2 * y ^ 2) + fun y => q / 4 * y ^ 4) + fun y => r / 6 * y ^ 6) 0.15 - (((fun y => p / 2 * y ^ 2) + fun y => q / 4 * y ^ 4) + fun y => r / 6 * y ^ 6) 0) = …
    simp [Measure.real]; /-> ⊢ 2 * (π * (p / 2 * 0.15 ^ 2 + q / 4 * 0.15 ^ 4 + r / 6 * 0.15 ^ 6)) = … -/ ring
  refine ⟨_, c1, fun x => not_imp_comm.1 fun h => (z1 x h).1, le_trans (by norm_num [pi_pos]) ((I (0.0225 * 0.02205) (-0.04455) 1).le (hi ((c1.continuous.pow 2).integrable_of_hasCompactSupport (.intro (isCompact_closedBall 0 0.15) fun x h => by simp [z1 x (by simpa using h)]))) (.of_forall fun x => ?_)), _, _, I 0 4 0, by gcongr; norm_num, fun x => ?_⟩
  --> x : ℂ
  --> ⊢ (Set.Iic 0.15).indicator (fun x => 225e-4 * 2205e-5 + -4455e-5 * x ^ 2 + 1 * x ^ 4) ‖x‖ ≤ f (225e-4 - ‖x‖ ^ 2) ^ 2
  · by_cases h : ‖x‖ ≤ 0.15 <;> simp [h, sq_nonneg]
    --> h : ‖x‖ ≤ 0.15  ⊢ 225e-4 * 2205e-5 + -(4455e-5 * ‖x‖ ^ 2) + ‖x‖ ^ 4 ≤ f (225e-4 - ‖x‖ ^ 2) ^ 2
    have l : ‖x‖ ^ 2 ≤ 0.0225 := by grw [h]; /-> ⊢ 0.15 ^ 2 ≤ 225e-4 -/ norm_num
    have := image_sub_le_mul_sub_of_deriv_le (fun x => (d x).differentiableAt) (fun x => (d x).deriv ▸ (b x).2) (sub_le_self 0.0225 (sq_nonneg ‖x‖))
    --> this : f 225e-4 - f (225e-4 - ‖x‖ ^ 2) ≤ 1 * (225e-4 - (225e-4 - ‖x‖ ^ 2))
    rw [o _ le_rfl] at this; /-> this : 22275e-6 - f (225e-4 - ‖x‖ ^ 2) ≤ 1 * (225e-4 - (225e-4 - ‖x‖ ^ 2)) -/ nlinarith [sq_nonneg (f (0.0225 - ‖x‖ ^ 2) - (0.0225 - ‖x‖ ^ 2))]
  --> x : ℂ
  --> ⊢ ∑ k, (fderiv ℝ (fun z => f (225e-4 - ‖z‖ ^ 2)) x) (dir k) ^ 2 ≤ (Set.Iic 0.15).indicator (fun x => 0 + 4 * x ^ 2 + 0 * x ^ 4) ‖x‖
  erw [((d _).comp_hasFDerivAt x ((hasFDerivAt_id x).norm_sq.const_sub 0.0225)).fderiv]
  --> ⊢ ∑ k, (g (225e-4 - ‖id x‖ ^ 2) • -(2 • (innerSL ℝ) (id x) ∘SL ContinuousLinearMap.id ℝ ℂ)) (dir k) ^ 2 ≤ …
  by_cases h : ‖x‖ ≤ 0.15; swap; /-> h : ¬‖x‖ ≤ 0.15 -/ simp [z1 x h, h]
  --> h : ‖x‖ ≤ 0.15
  trans 4 * ‖x‖ ^ 2 * g (0.0225 - ‖x‖ ^ 2) ^ 2
  --> ⊢ … ≤ 4 * ‖x‖ ^ 2 * g (225e-4 - ‖x‖ ^ 2) ^ 2
  · simp [dir, nsq]; /-> ⊢ (g (225e-4 - (x.re ^ 2 + x.im ^ 2)) * (2 * x.re)) ^ 2 + (g (225e-4 - (x.re ^ 2 + x.im ^ 2)) * (2 * x.im)) ^ 2 ≤ 4 * (x.re ^ 2 + x.im ^ 2) * g (225e-4 - (x.re ^ 2 + x.im ^ 2)) ^ 2 -/ linarith
  --> ⊢ 4 * ‖x‖ ^ 2 * g (225e-4 - ‖x‖ ^ 2) ^ 2 ≤ (Set.Iic 0.15).indicator (fun x => 0 + 4 * x ^ 2 + 0 * x ^ 4) ‖x‖
  have := (b (0.0225 - ‖x‖ ^ 2)).1
  --> this : 0 ≤ g (225e-4 - ‖x‖ ^ 2)
  grw [(b _).2]; /-> ⊢ 4 * ‖x‖ ^ 2 * 1 ^ 2 ≤ (Set.Iic 0.15).indicator (fun x => 0 + 4 * x ^ 2 + 0 * x ^ 4) ‖x‖ -/ simp [h]
def ki (f : (ι → ℂ) → ℝ) (i : ι) (x : ι → ℂ) := ∑ k, fderiv ℝ f x (Pi.single i (dir k)) ^ 2
lemma slot : ∃ F : (ι → ℂ) → ℝ, ContDiff ℝ ∞ F ∧ tsupport F ⊆ Metric.closedBall 0 0.15 ∧ 0 < ∫ t, F t ^ 2 ∧ ∀ i, ∫ t, ki F i t ≤ 280 * ∫ t, F t ^ 2 := by
  obtain ⟨f, c, s, l, g, a, h, u, d⟩ := slot1
  --> f : ℂ → ℝ;  c : ContDiff ℝ ∞ f;  s : ∀ (z : ℂ), f z ≠ 0 → ‖z‖ ≤ 0.15
  --> l : π * 368e-8 ≤ ∫ (z : ℂ), f z ^ 2;  g : ℂ → ℝ;  a : ℝ;  h : HI volume g a;  u : a ≤ π * 102e-5
  --> d : ∀ (z : ℂ), ∑ k, (fderiv ℝ f z) (dir k) ^ 2 ≤ g z
  have p : 0 < ∫ z, f z ^ 2 := lt_of_lt_of_le (by positivity) l
  have e : ∫ t : ι → ℂ, (∏ i, f (t i)) ^ 2 = ∏ i : ι, ∫ z, f z ^ 2 := by rw [← integral_fintype_prod_volume_eq_prod]; /-> ⊢ ∫ (t : ι → ℂ), (∏ i, f (t i)) ^ 2 = ∫ (x : ι → ℂ), ∏ i, f (x i) ^ 2 -/ simp only [prod_pow]
  refine ⟨fun t => ∏ i, f (t i), by fun_prop, closure_minimal (fun t k => ?_) Metric.isClosed_closedBall, by rw [e]; exact prod_pos fun _ _ => p, fun i => ?_⟩
  --> t : ι → ℂ;  k : t ∈ Function.support fun t => ∏ i, f (t i)  ⊢ t ∈ Metric.closedBall 0 0.15
  · rw [mem_closedBall_zero_iff, pi_norm_le_iff_of_nonneg (by norm_num)]; /-> ⊢ ∀ (i : ι), ‖t i‖ ≤ 0.15 -/ exact fun i => s _ (prod_ne_zero_iff.1 k i (mem_univ _))
  --> i : ι
  --> ⊢ ∫ (t : ι → ℂ), ki (fun t => ∏ i, f (t i)) i t ≤ 280 * ∫ (t : ι → ℂ), (fun t => ∏ i, f (t i)) t ^ 2
  let G (j) := if j = i then g else (f · ^ 2)
  have q (j) (m : j ∈ univ.erase i) : G j = (f · ^ 2) := if_neg (ne_of_mem_erase m)
  refine (integral_mono_of_nonneg (μ := volume) (.of_forall fun t => sum_nonneg fun _ _ => sq_nonneg _) (Integrable.fintype_prod (f := G) fun j => ?_) (.of_forall fun t => ?_)).trans ?_
  --> j : ι  ⊢ Integrable (G j) volume
  · simp only [G]; split_ifs; /-> h✝ : j = i  ⊢ Integrable g volume -/ exacts [h.i, .of_integral_ne_zero p.ne']
  --> t : ι → ℂ  ⊢ ki (fun t => ∏ i, f (t i)) i t ≤ (fun x => ∏ i, G i (x i)) t
  · dsimp only [ki]
    --> ⊢ ∑ k, (fderiv ℝ (fun t => ∏ i, f (t i)) t) (Pi.single i (dir k)) ^ 2 ≤ ∏ i, G i (t i)
    erw [(HasFDerivAt.finset_prod (u := univ) fun j _ => (c.differentiable (by simp) _).hasFDerivAt.comp t (hasFDerivAt_apply (𝕜 := ℝ) j t)).fderiv]
    --> ⊢ ∑ k, (∑ i, (∏ j ∈ univ.erase i, (f ∘ fun f => f j) t) • fderiv ℝ f (t i) ∘SL ContinuousLinearMap.proj i) (Pi.single i (dir k)) ^ 2 ≤ ∏ i, G i (t i)
    rw [← prod_erase_mul _ _ (mem_univ i), prod_congr rfl fun j m => congrFun (q j m) _]
    --> ⊢ … ≤ (∏ j ∈ univ.erase i, f (t j) ^ 2) * G i (t i)
    simp [-Fin.sum_univ_two, Pi.single_apply, apply_ite (fderiv ℝ f _), mul_pow, ← mul_sum, prod_pow, G]; gcongr; /-> ⊢ ∑ i_1, (fderiv ℝ f (t i)) (dir i_1) ^ 2 ≤ g (t i) -/ exact d _
  --> ⊢ ∫ (a : ι → ℂ), ∏ i, G i (a i) ≤ 280 * ∫ (t : ι → ℂ), (fun t => ∏ i, f (t i)) t ^ 2
  rw [e, integral_fintype_prod_volume_eq_prod]; simp only [← mul_prod_erase _ _ (mem_univ i)]
  --> ⊢ (∫ (x : ℂ), G i x) * ∏ i ∈ univ.erase i, ∫ (x : ℂ), G i x ≤ 280 * ((∫ (z : ℂ), f z ^ 2) * ∏ i ∈ univ.erase i, ∫ (z : ℂ), f z ^ 2)
  rw [prod_congr rfl fun j m => by rw [q j m], ← mul_assoc]; gcongr ?_ * _
  --> ⊢ ∫ (x : ℂ), G i x ≤ 280 * ∫ (z : ℂ), f z ^ 2
  simp [G, h.e]; /-> ⊢ a ≤ 280 * ∫ (x : ℂ), f x ^ 2 -/ linarith [pi_pos]

/-- The energy with potential `V` is nonnegative on states supported in `D`. -/
def Pos (D : Set (ι → ℂ)) (V : (ι → ℂ) → ℝ) := ∀ f A : (ι → ℂ) → ℝ, ContDiff ℝ ∞ f → Integrable A → (∀ u, f u ≠ 0 → u ∈ D) → (∀ᵐ u, 1 / 80 * kin f u + V u * f u ^ 2 ≤ A u) → 0 ≤ ∫ u, A u
def prj (S : Finset ι) : (ι → ℂ) →L[ℝ] (ι → ℂ) := .pi fun i => if i ∈ S then .proj i else 0
def mix (S : Finset ι) (u t : ι → ℂ) := prj Sᶜ u + prj S t
lemma mix_eq (S : Finset ι) (u t i) : mix S u t i = if i ∈ S then t i else u i := by by_cases h : i ∈ S <;> simp [mix, prj, h]
lemma prj_s (S : Finset ι) (i z) : prj S (Pi.single i z) = if i ∈ S then Pi.single i z else 0 := by
  ext j; /-> j : ι  ⊢ (prj S) (Pi.single i z) j = (if i ∈ S then Pi.single i z else 0) j -/ by_cases h : i ∈ S <;> by_cases k : j ∈ S <;> simp [prj, h, k, Pi.single_apply] <;> grind
lemma mix_mp (S : Finset ι) : MeasurePreserving fun p : (ι → ℂ) × (ι → ℂ) => (mix S p.1 p.2, mix S p.2 p.1) := by
  have a := volume_measurePreserving_arrowProdEquivProdArrow ℂ ℂ ι
  --> a : MeasurePreserving (⇑(MeasurableEquiv.arrowProdEquivProdArrow ℂ ℂ ι)) volume volume
  convert a.comp ((volume_preserving_pi (f := fun i => if i ∈ S then Prod.swap else id) fun i => by split_ifs; exacts [Measure.measurePreserving_swap, .id _]).comp a.symm) using 1
  --> ⊢ … = ⇑(MeasurableEquiv.arrowProdEquivProdArrow ℂ ℂ ι) ∘ (fun a i => (if i ∈ S then Prod.swap else id) (a i)) ∘ ⇑(MeasurableEquiv.arrowProdEquivProdArrow ℂ ℂ ι).symm
  ext p i <;> by_cases h : i ∈ S <;> simp [mix_eq, MeasurableEquiv.arrowProdEquivProdArrow, h]
lemma Pos.step {D V} (H : Pos D V) {G : (ι → ℂ) → Prop} (hG : ∀ᵐ u, G u) (S : Finset ι) {g A : (ι → ℂ) → ℝ} (c : ContDiff ℝ ∞ g) (i1 : Integrable (g · ^ 2)) (i2 : Integrable A)
    (h : ∀ u t, ‖t‖ ≤ 0.15 → (g u ≠ 0 → mix S u t ∈ D) ∧ (G u → 1 / 80 * kin g u + V (mix S u t) * g u ^ 2 ≤ A u)) : 0 ≤ (∫ u, A u) + 3.5 * #S * ∫ u, g u ^ 2 := by
  obtain ⟨F, d, s, p, k⟩ := slot (ι := ι)
  --> F : (ι → ℂ) → ℝ;  d : ContDiff ℝ ∞ F;  s : tsupport F ⊆ Metric.closedBall 0 0.15
  --> p : 0 < ∫ (t : ι → ℂ), F t ^ 2;  k : ∀ (i : ι), ∫ (t : ι → ℂ), ki F i t ≤ 280 * ∫ (t : ι → ℂ), F t ^ 2
  have s' : HasCompactSupport F := (isCompact_closedBall _ _).of_isClosed_subset (isClosed_tsupport _) s
  have P {f g : (ι → ℂ) → ℝ} {a b} (h : HI volume f a) (k : HI volume g b) : HI volume (fun p : _ × _ => f p.1 * g p.2) (a * b) := ⟨h.i.mul_prod k.i, h.e ▸ k.e ▸ integral_prod_mul _ _⟩
  --> P : ∀ {f g : (ι → ℂ) → ℝ} {a b : ℝ}, HI volume f a → HI volume g b → HI volume (fun p => f p.1 * g p.2) (a * b)
  have I := (P (hi i2) (hi (sq_i d.continuous s'))).add (P (hi i1) ((HI.sum S (f := ki F) fun i _ => hi (integrable_finset_sum _ fun _ _ => der_i d s' _)).mul (1 / 80)))
  --> I : HI volume (fun x => A x.1 * F x.2 ^ 2 + g x.1 ^ 2 * (1 / 80 * ∑ i ∈ S, ki F i x.2)) (((∫ (x : ι → ℂ), A x) * ∫ (x : ι → ℂ), F x ^ 2) + (∫ (x : ι → ℂ), g x ^ 2) * (1 / 80 * ∑ i ∈ S, ∫ (x : ι → ℂ), ki F i x))
  have m := mix_mp S
  --> m : MeasurePreserving (fun p => (mix S p.1 p.2, mix S p.2 p.1)) volume volume
  have J := m.integrable_comp_of_integrable I.i
  --> J : Integrable ((fun x => A x.1 * F x.2 ^ 2 + g x.1 ^ 2 * (1 / 80 * ∑ i ∈ S, ki F i x.2)) ∘ fun p => (mix S p.1 p.2, mix S p.2 p.1)) volume
  have e := (integral_map m.aemeasurable (by rw [m.map_eq]; exact I.i.1)).trans (integral_prod_symm _ J)
  rw [m.map_eq, I.e] at e
  --> e : ((∫ (x : ι → ℂ), A x) * ∫ (x : ι → ℂ), F x ^ 2) + (∫ (x : ι → ℂ), g x ^ 2) * (1 / 80 * ∑ i ∈ S, ∫ (x : ι → ℂ), ki F i x) = ∫ (y : ι → ℂ) (x : ι → ℂ), A (mix S (x, y).1 (x, y).2, mix S (x, y).2 (x, y).1).1 * F (mix S (x, y).1 (x, y).2, mix S (x, y).2 (x, y).1).2 ^ 2 + g (mix S (x, y).1 (x, y).2, mix S (x, y).2 (x, y).1).1 ^ 2 * (1 / 80 * ∑ i ∈ S, ki F i (mix S (x, y).1 (x, y).2, mix S (x, y).2 (x, y).1).2)
  have := le_trans (a := 0) (integral_nonneg_of_ae ?_) e.ge
  --> this : 0 ≤ ((∫ (x : ι → ℂ), A x) * ∫ (x : ι → ℂ), F x ^ 2) + (∫ (x : ι → ℂ), g x ^ 2) * (1 / 80 * ∑ i ∈ S, ∫ (x : ι → ℂ), ki F i x)
  · grw [sum_le_sum fun i _ => k i, sum_const, nsmul_eq_mul] at this
    --> this : 0 ≤ … + (∫ (x : ι → ℂ), g x ^ 2) * (1 / 80 * (↑(#S) * (280 * ∫ (t : ι → ℂ), F t ^ 2)))
    exact nonneg_of_mul_nonneg_right (by linarith) p
  --> ⊢ 0 ≤ᵐ[volume] fun x => ∫ (x_1 : ι → ℂ), A (mix S (x_1, x).1 (x_1, x).2, mix S (x_1, x).2 (x_1, x).1).1 * F (mix S (x_1, x).1 (x_1, x).2, mix S (x_1, x).2 (x_1, x).1).2 ^ 2 + g (mix S (x_1, x).1 (x_1, x).2, mix S (x_1, x).2 (x_1, x).1).1 ^ 2 * (1 / 80 * ∑ i ∈ S, ki F i (mix S (x_1, x).1 (x_1, x).2, mix S (x_1, x).2 (x_1, x).1).2)
  filter_upwards [J.prod_left_ae, Measure.ae_ae_of_ae_prod ((Measure.quasiMeasurePreserving_fst.comp (m.comp Measure.measurePreserving_swap).quasiMeasurePreserving).ae hG)] with t i hG
  --> t : ι → ℂ
  --> i : Integrable (fun x => ((fun x => A x.1 * F x.2 ^ 2 + g x.1 ^ 2 * (1 / 80 * ∑ i ∈ S, ki F i x.2)) ∘ fun p => (mix S p.1 p.2, mix S p.2 p.1)) (x, t)) volume
  --> hG : ∀ᵐ (y : ι → ℂ), G ((Prod.fst ∘ (fun p => (mix S p.1 p.2, mix S p.2 p.1)) ∘ Prod.swap) (t, y))
  --> ⊢ 0 t ≤ ∫ (x : ι → ℂ), A (mix S x t) * F (mix S t x) ^ 2 + g (mix S x t) ^ 2 * (1 / 80 * ∑ i ∈ S, ki F i (mix S t x))
  have e (u) : mix S (mix S u t) (mix S t u) = u := by ext i; /-> i : ι  ⊢ mix S (mix S u t) (mix S t u) i = u i -/ by_cases h : i ∈ S <;> simp [mix_eq, h]
  have h (u) (z : F (mix S t u) ≠ 0) := h (mix S u t) _ (mem_closedBall_zero_iff.1 (s (subset_tsupport _ z)))
  --> h : ∀ (u : ι → ℂ), F (mix S t u) ≠ 0 → (g (mix S u t) ≠ 0 → mix S (mix S u t) (mix S t u) ∈ D) ∧ (G (mix S u t) → 1 / 80 * kin g (mix S u t) + V (mix S (mix S u t) (mix S t u)) * g (mix S u t) ^ 2 ≤ A (mix S u t))
  simp only [e] at h
  --> h : ∀ (u : ι → ℂ), F (mix S t u) ≠ 0 → (g (mix S u t) ≠ 0 → u ∈ D) ∧ (G (mix S u t) → 1 / 80 * kin g (mix S u t) + V u * g (mix S u t) ^ 2 ≤ A (mix S u t))
  refine H (fun u => g (mix S u t) * F (mix S t u)) _ (by unfold mix; fun_prop) i (fun u z => (h u (right_ne_zero_of_mul z)).1 (left_ne_zero_of_mul z)) (hG.mono fun u hG => ?_)
  --> u : ι → ℂ;  hG : G ((Prod.fst ∘ (fun p => (mix S p.1 p.2, mix S p.2 p.1)) ∘ Prod.swap) (t, u))
  --> ⊢ 1 / 80 * kin (fun u => g (mix S u t) * F (mix S t u)) u + V u * (g (mix S u t) * F (mix S t u)) ^ 2 ≤ A (mix S u t) * F (mix S t u) ^ 2 + g (mix S u t) ^ 2 * (1 / 80 * ∑ i ∈ S, ki F i (mix S t u))
  have : kin (fun u => g (mix S u t) * F (mix S t u)) u ≤ ∑ i, (ki g i (mix S u t) * F (mix S t u) ^ 2 + if i ∈ S then g (mix S u t) ^ 2 * ki F i (mix S t u) else 0) := sum_le_sum fun i _ => by
    --> i : ι;  x✝ : i ∈ univ
    --> ⊢ ∑ k, (fderiv ℝ … u) (Pi.single i (dir k)) ^ 2 ≤ ki g i (mix S u t) * F (mix S t u) ^ 2 + if i ∈ S then g (mix S u t) ^ 2 * ki F i (mix S t u) else 0
    erw [(((c.differentiable (by simp) (mix S u t)).hasFDerivAt.comp u ((prj Sᶜ).hasFDerivAt.add_const (prj S t))).mul ((d.differentiable (by simp) (mix S t u)).hasFDerivAt.comp u ((prj S).hasFDerivAt.const_add (prj Sᶜ t)))).fderiv]
    --> ⊢ ∑ k, ((g ∘ fun x => (prj Sᶜ) x + (prj S) t) u • fderiv ℝ F (mix S t u) ∘SL prj S + (F ∘ mix S t) u • fderiv ℝ g (mix S u t) ∘SL prj Sᶜ) (Pi.single i (dir k)) ^ 2 ≤ …
    by_cases h : i ∈ S <;> simp [ki, prj_s, h, mul_pow, ← mul_add, mix]
    --> h : i ∈ S
    --> ⊢ 0 ≤ ((fderiv ℝ g ((prj Sᶜ) u + (prj S) t)) (Pi.single i (dir 0)) ^ 2 + (fderiv ℝ g ((prj Sᶜ) u + (prj S) t)) (Pi.single i (dir 1)) ^ 2) * F ((prj Sᶜ) t + (prj S) u) ^ 2
    positivity; /-> h : i ∉ S  ⊢ F ((prj Sᶜ) t + (prj S) u) ^ 2 * ((fderiv ℝ g ((prj Sᶜ) u + (prj S) t)) (Pi.single i (dir 0)) ^ 2 + (fderiv ℝ g ((prj Sᶜ) u + (prj S) t)) (Pi.single i (dir 1)) ^ 2) ≤ ((fderiv ℝ g ((prj Sᶜ) u + (prj S) t)) (Pi.single i (dir 0)) ^ 2 + (fderiv ℝ g ((prj Sᶜ) u + (prj S) t)) (Pi.single i (dir 1)) ^ 2) * F ((prj Sᶜ) t + (prj S) u) ^ 2 -/ linarith

  simp only [sum_add_distrib, ← sum_mul, sum_ite_mem, univ_inter, ← mul_sum] at this
  --> this : … ≤ (∑ i, ki g i (mix S u t)) * F (mix S t u) ^ 2 + g (mix S u t) ^ 2 * ∑ i ∈ S, ki F i (mix S t u)
  grw [this]
  --> ⊢ 1 / 80 * ((∑ i, ki g i (mix S u t)) * F (mix S t u) ^ 2 + g (mix S u t) ^ 2 * ∑ i ∈ S, ki F i (mix S t u)) + … ≤ …
  by_cases z : F (mix S t u) = 0; simp [z]; /-> z : F (mix S t u) = 0  ⊢ 80⁻¹ * (g (mix S u t) ^ 2 * ∑ i ∈ S, ki F i (mix S t u)) ≤ g (mix S u t) ^ 2 * (80⁻¹ * ∑ i ∈ S, ki F i (mix S t u)) -/ linarith
  --> z : ¬F (mix S t u) = 0
  grw [← (h u z).2 hG]; unfold kin ki; /-> ⊢ 1 / 80 * ((∑ i, ∑ k, (fderiv ℝ g (mix S u t)) (Pi.single i (dir k)) ^ 2) * F (mix S t u) ^ 2 + g (mix S u t) ^ 2 * ∑ i ∈ S, ∑ k, (fderiv ℝ F (mix S t u)) (Pi.single i (dir k)) ^ 2) + … ≤ (1 / 80 * ∑ i, ∑ k, (fderiv ℝ g (mix S u t)) (Pi.single i (dir k)) ^ 2 + V u * g (mix S u t) ^ 2) * F (mix S t u) ^ 2 + g (mix S u t) ^ 2 * (1 / 80 * ∑ i ∈ S, ∑ k, (fderiv ℝ F (mix S t u)) (Pi.single i (dir k)) ^ 2) -/ linarith

def chi {E : Type} (θ : κ → E → ℝ) (T S : Finset κ) (u : E) := ∏ m ∈ T, if m ∈ S then sin (θ m u) else cos (θ m u)
lemma chi_d {θ : κ → (ι → ℂ) → ℝ} (d : ∀ m, ContDiff ℝ ∞ (θ m)) (T S) : ContDiff ℝ ∞ (chi θ T S) := contDiff_prod fun m _ => by split_ifs <;> fun_prop
lemma ims {θ : κ → (ι → ℂ) → ℝ} (d : ∀ m, ContDiff ℝ ∞ (θ m)) {f} (c : ContDiff ℝ ∞ f) (u T) :
    ∑ S ∈ powerset T, (chi θ T S u * f u) ^ 2 = f u ^ 2 ∧ ∑ S ∈ powerset T, kin (fun u => chi θ T S u * f u) u = kin f u + (∑ m ∈ T, kin (θ m) u) * f u ^ 2 := by
  induction T using Finset.induction with
  --> ⊢ ∑ S ∈ ∅.powerset, (chi θ ∅ S u * f u) ^ 2 = f u ^ 2 ∧ ∑ S ∈ ∅.powerset, kin (fun u => chi θ ∅ S u * f u) u = kin f u + (∑ m ∈ ∅, kin (θ m) u) * f u ^ 2
  | empty => simp [chi]
  | insert m T n h =>
    --> m : κ;  n : m ∉ T
    --> h : ∑ S ∈ T.powerset, (chi θ T S u * f u) ^ 2 = f u ^ 2 ∧ ∑ S ∈ T.powerset, kin (fun u => chi θ T S u * f u) u = kin f u + (∑ m ∈ T, kin (θ m) u) * f u ^ 2
    --> ⊢ ∑ S ∈ (insert m T).powerset, (chi θ (insert m T) S u * f u) ^ 2 = f u ^ 2 ∧ ∑ S ∈ (insert m T).powerset, kin (fun u => chi θ (insert m T) S u * f u) u = kin f u + (∑ m ∈ insert m T, kin (θ m) u) * f u ^ 2
    have e (S) (k : S ∈ powerset T) (u) : chi θ (insert m T) S u = cos (θ m u) * chi θ T S u ∧ chi θ (insert m T) (insert m S) u = sin (θ m u) * chi θ T S u := by
      simp only [chi, prod_insert n, if_neg (notMem_of_mem_powerset_of_notMem k n), mem_insert_self, if_true, true_and]; congr! 3; /-> a✝ : x✝ ∈ T  ⊢ x✝ ∈ insert m S ↔ x✝ ∈ S -/ grind
    simp only [sum_powerset_insert n, ← sum_add_distrib]
    --> ⊢ ∑ x ∈ T.powerset, ((chi θ (insert m T) x u * f u) ^ 2 + (chi θ (insert m T) (insert m x) u * f u) ^ 2) = f u ^ 2 ∧ ∑ x ∈ T.powerset, (kin (fun u => chi θ (insert m T) x u * f u) u + kin (fun u => chi θ (insert m T) (insert m x) u * f u) u) = …
    rw [sum_insert n, add_mul, add_left_comm, ← h.2, ← h.1, mul_sum, ← sum_add_distrib]
    --> ⊢ … = ∑ S ∈ T.powerset, (chi θ T S u * f u) ^ 2 ∧ … = ∑ x ∈ T.powerset, (kin (θ m) u * (chi θ T x u * f u) ^ 2 + kin (fun u => chi θ T x u * f u) u)
    constructor <;> refine sum_congr rfl fun S k => ?_ <;> simp only [e S k, mul_assoc]
    --> S : Finset κ;  k : S ∈ T.powerset
    --> ⊢ (cos (θ m u) * (chi θ T S u * f u)) ^ 2 + (sin (θ m u) * (chi θ T S u * f u)) ^ 2 = (chi θ T S u * f u) ^ 2
    · linear_combination (chi θ T S u * f u) ^ 2 * sin_sq_add_cos_sq (θ m u)
    --> S : Finset κ;  k : S ∈ T.powerset
    --> ⊢ kin (fun u => cos (θ m u) * (chi θ T S u * f u)) u + kin (fun u => sin (θ m u) * (chi θ T S u * f u)) u = kin (θ m) u * (chi θ T S u * f u) ^ 2 + kin (fun u => chi θ T S u * f u) u
    have a := (((chi_d d T S).mul c).differentiable (by simp) u).hasFDerivAt
    --> a : HasFDerivAt (fun x => chi θ T S x * f x) (fderiv ℝ (fun x => chi θ T S x * f x) u) u
    have b := ((d m).differentiable (by simp) u).hasFDerivAt
    --> b : HasFDerivAt (θ m) (fderiv ℝ (θ m) u) u
    simp only [kin, (b.cos.fun_mul a).fderiv, (b.sin.fun_mul a).fderiv, sum_mul, ← sum_add_distrib]
    refine sum_congr rfl fun _ _ => sum_congr rfl fun _ _ => ?_
    --> x✝³ : ι;  x✝² : x✝³ ∈ univ;  x✝¹ : Fin 2;  x✝ : x✝¹ ∈ univ  ⊢ (long)
    simp; ring_nf; simp only [sin_sq]; ring
lemma kin_nn (f : (ι → ℂ) → ℝ) (u) : 0 ≤ kin f u := by unfold kin; /-> ⊢ 0 ≤ ∑ i, ∑ k, (fderiv ℝ f u) (Pi.single i (dir k)) ^ 2 -/ positivity
lemma Pos.remove {D V} (H : Pos D V) {G : (ι → ℂ) → Prop} (hG : ∀ᵐ u, G u) {θ : κ → (ι → ℂ) → ℝ} (d : ∀ m, ContDiff ℝ ∞ (θ m)) (S : Finset κ → Finset ι) {f U K : (ι → ℂ) → ℝ} {a b} (c : ContDiff ℝ ∞ f) (i : Integrable (f · ^ 2))
    (hK : HI volume K a) (hU : HI volume (fun u => U u * f u ^ 2) b) (l : ∀ u, kin f u + (∑ m, kin (θ m) u) * f u ^ 2 ≤ K u)
    (h : ∀ w u t, ‖t‖ ≤ 0.15 → chi θ univ w u ≠ 0 → mix (S w) u t ∈ D ∧ (G u → V (mix (S w) u t) + 3.5 * #(S w) ≤ U u)) : 0 ≤ 1 / 80 * a + b := by
  have c1 (w) := (chi_d d univ w).mul c
  --> c1 : ∀ (w : Finset κ), ContDiff ℝ ∞ fun x => chi θ univ w x * f x
  have B (w) {g : (ι → ℂ) → ℝ} (i : Integrable g) : Integrable fun u => chi θ univ w u ^ 2 * g u := i.bdd_mul (c := 1) ((chi_d d _ _).continuous.pow 2).aestronglyMeasurable (.of_forall fun u => by
    --> w : Finset κ;  g : (ι → ℂ) → ℝ;  i : Integrable g volume;  u : ι → ℂ  ⊢ ‖chi θ univ w u ^ 2‖ ≤ 1
    simpa using (single_le_sum (fun _ _ => sq_nonneg _) (mem_powerset.2 (subset_univ w))).trans (ims d (contDiff_const (c := 1)) u univ).1.le)
  have l (u) := (ims d c u univ).2.trans_le (l u)
  --> l : ∀ (u : ι → ℂ), ∑ S ∈ univ.powerset, kin (fun u => chi θ univ S u * f u) u ≤ K u
  have i1 (w) : Integrable fun u => (chi θ univ w u * f u) ^ 2 := by simpa only [mul_pow] using B w i
  have i2 (w) : Integrable (kin fun u => chi θ univ w u * f u) := hK.i.mono' (Continuous.aestronglyMeasurable (by
    --> w : Finset κ  ⊢ Continuous (kin fun u => chi θ univ w u * f u)
    have := (c1 w).continuous_fderiv (by simp); exact continuous_finset_sum _ fun _ _ => continuous_finset_sum _ fun _ _ => (this.clm_apply continuous_const).pow 2)) (.of_forall fun u => by
    --> w : Finset κ;  u : ι → ℂ  ⊢ ‖kin (fun u => chi θ univ w u * f u) u‖ ≤ K u
    rw [norm_of_nonneg (kin_nn _ _)]; /-> ⊢ kin (fun u => chi θ univ w u * f u) u ≤ K u -/ exact le_trans (single_le_sum (f := fun w => kin (fun u => chi θ univ w u * f u) u) (fun _ _ => kin_nn _ _) (by simp)) (l u))
  have I (w) := ((hi (i2 w)).mul (1 / 80)).add (hi (B w hU.i))
  --> I : ∀ (w : Finset κ), HI volume (fun x => 1 / 80 * kin (fun u => chi θ univ w u * f u) x + chi θ univ w x ^ 2 * (U x * f x ^ 2)) ((1 / 80 * ∫ (x : ι → ℂ), kin (fun u => chi θ univ w u * f u) x) + ∫ (x : ι → ℂ), chi θ univ w x ^ 2 * (U x * f x ^ 2))
  refine le_trans (sum_nonneg fun w _ => ?_) ((HI.sum (powerset univ) fun w _ => I w).le ((hK.mul _).add hU) (.of_forall fun u => ?_))
  --> w : Finset κ;  x✝ : w ∈ univ.powerset
  --> ⊢ 0 ≤ (1 / 80 * ∫ (x : ι → ℂ), kin (fun u => chi θ univ w u * f u) x) + ∫ (x : ι → ℂ), chi θ univ w x ^ 2 * (U x * f x ^ 2)
  · have J := (I w).sub ((hi (i1 w)).mul (3.5 * #(S w)))
    --> J : HI volume (fun x => 1 / 80 * kin (fun u => chi θ univ w u * f u) x + chi θ univ w x ^ 2 * (U x * f x ^ 2) - 3.5 * ↑(#(S w)) * (chi θ univ w x * f x) ^ 2) (((1 / 80 * ∫ (x : ι → ℂ), kin (fun u => chi θ univ w u * f u) x) + ∫ (x : ι → ℂ), chi θ univ w x ^ 2 * (U x * f x ^ 2)) - 3.5 * ↑(#(S w)) * ∫ (x : ι → ℂ), (chi θ univ w x * f x) ^ 2)
    have := H.step hG (S w) (c1 w) (i1 w) J.i fun u t k => by
      --> u t : ι → ℂ;  k : ‖t‖ ≤ 0.15
      --> ⊢ (chi θ univ w u * f u ≠ 0 → mix (S w) u t ∈ D) ∧ (G u → 1 / 80 * kin (fun x => chi θ univ w x * f x) u + V (mix (S w) u t) * (chi θ univ w u * f u) ^ 2 ≤ 1 / 80 * kin (fun u => chi θ univ w u * f u) u + chi θ univ w u ^ 2 * (U u * f u ^ 2) - 3.5 * ↑(#(S w)) * (chi θ univ w u * f u) ^ 2)
      by_cases z : chi θ univ w u = 0; /-> z : chi θ univ w u = 0 -/ simp [z]
      --> z : ¬chi θ univ w u = 0
      refine ⟨fun _ => (h w u t k z).1, fun o => ?_⟩
      --> o : G u
      --> ⊢ 1 / 80 * kin (fun x => chi θ univ w x * f x) u + V (mix (S w) u t) * (chi θ univ w u * f u) ^ 2 ≤ 1 / 80 * kin (fun u => chi θ univ w u * f u) u + chi θ univ w u ^ 2 * (U u * f u ^ 2) - 3.5 * ↑(#(S w)) * (chi θ univ w u * f u) ^ 2
      grw [← (h w u t k z).2 o]; /-> ⊢ … ≤ … + chi θ univ w u ^ 2 * ((V (mix (S w) u t) + 3.5 * ↑(#(S w))) * f u ^ 2) - … -/ linarith
    --> this : 0 ≤ (∫ (u : ι → ℂ), 1 / 80 * kin (fun u => chi θ univ w u * f u) u + chi θ univ w u ^ 2 * (U u * f u ^ 2) - 3.5 * ↑(#(S w)) * (chi θ univ w u * f u) ^ 2) + 3.5 * ↑(#(S w)) * ∫ (u : ι → ℂ), (chi θ univ w u * f u) ^ 2
    rwa [J.e, sub_add_cancel] at this
  --> u : ι → ℂ
  --> ⊢ ∑ i ∈ univ.powerset, (1 / 80 * kin (fun u => chi θ univ i u * f u) u + chi θ univ i u ^ 2 * (U u * f u ^ 2)) ≤ 1 / 80 * K u + U u * f u ^ 2
  simp only [sum_add_distrib, mul_left_comm _ (U u), ← mul_pow, ← mul_sum]; /-> ⊢ 1 / 80 * ∑ i ∈ univ.powerset, … + U u * ∑ i ∈ univ.powerset, (chi θ univ i u * f u) ^ 2 ≤ 1 / 80 * K u + U u * f u ^ 2 -/ grw [l, (ims d c u univ).1]
end

variable {n : ℕ} [NeZero n]
def Dom (n) : Set (St n → ℂ) := {u | ∀ i, ‖u i‖ ≤ 2 ∧ |(u i).im| ≤ 1.649 ∧ (u i).re - (u (i + cz n (1, 0))).re ≤ 1.904}
lemma Dom_uniq {u v} (a : u ∈ Dom n) (b : v ∈ Dom n) (σ : St n → St n) (p : ∀ i, (σ i).2.val % 2 = 0 ↔ i.2.val % 2 = 0) (e : ∀ i, pos u (σ i) = pos v i) (i) : (zi (σ i)).2 = (zi i).2 ∧ (zi i).1 ≤ (zi (σ i)).1 := by
  have r (i) : (zi (σ i)).2 = (zi i).2 := by
    have e := congrArg Complex.im (e i)
    --> e : (pos u (σ i)).im = (pos v i).im
    simp [pos, lat, pt] at e
    --> e : hh * ↑(zi (σ i)).2 + (u (σ i)).im = hh * ↑(zi i).2 + (v i).im
    have : ((zi (σ i)).2 : ℝ) < (zi i).2 + 2 ∧ ((zi i).2 : ℝ) < (zi (σ i)).2 + 2 := by constructor <;> nlinarith [hh_gt, abs_le.1 (a (σ i)).2.1, abs_le.1 (b i).2.1]
    norm_cast at this; have := p i; simp only [zi] at *; /-> e : hh * ↑↑(σ i).2.val + (u (σ i)).im = hh * ↑↑i.2.val + (v i).im;  this✝ : ↑(σ i).2.val < ↑i.2.val + 2 ∧ ↑i.2.val < ↑(σ i).2.val + 2;  this : (σ i).2.val % 2 = 0 ↔ i.2.val % 2 = 0  ⊢ ↑(σ i).2.val = ↑i.2.val -/ omega
  have pr (j : St n) (h : 0 < (zi j).1) : ∃ i : St n, zi i = zi j - (1, 0) ∧ ∀ u ∈ Dom n, (pos u i).re < (pos u j).re := by
    have e : zi (cz n (zi j - (1, 0))) = _ := zi_cz (by have := zi_b j; /-> this : 0 ≤ (zi j).1 ∧ (zi j).1 < ↑n ∧ 0 ≤ (zi j).2 ∧ (zi j).2 < ↑n  ⊢ 0 ≤ (zi j - (1, 0)).1 ∧ (zi j - (1, 0)).1 < ↑n ∧ 0 ≤ (zi j - (1, 0)).2 ∧ (zi j - (1, 0)).2 < ↑n -/ bx)
    --> e : zi ((cz n) (zi j - (1, 0))) = zi j - (1, 0)
    refine ⟨_, e, fun u m => ?_⟩
    --> a : u✝ ∈ Dom n;  e✝ : ∀ (i : St n), pos u✝ (σ i) = pos v i;  m : u ∈ Dom n
    --> ⊢ (pos u ((cz n) (zi j - (1, 0)))).re < (pos u j).re
    simp only [pos, Pi.add_apply, e]
    --> ⊢ (lat (zi j - (1, 0)) + u ((cz n) (zi j - (1, 0)))).re < (lat (zi j) + u j).re
    have := (m (cz n (zi j - (1, 0)))).2.2
    --> this : (u ((cz n) (zi j - (1, 0)))).re - (u ((cz n) (zi j - (1, 0)) + (cz n) (1, 0))).re ≤ 1.904
    simp [lat, pt] at this ⊢; /-> this : (u (j - (cz n) (1, 0))).re ≤ 1.904 + (u j).re  ⊢ 1.9045 * (↑(zi j).1 - 1 + ↑(zi j).2 / 2) + (u (j - (cz n) (1, 0))).re < 1.9045 * (↑(zi j).1 + ↑(zi j).2 / 2) + (u j).re -/ linarith
  have mo (k : ℕ) (i j : St n) (h : zi j = zi i + ((k : ℤ), 0)) : (pos u i).re ≤ (pos u j).re := by
    induction k generalizing j with
    --> h : zi j = zi i + (↑0, 0)
    | zero => rw [zi_inj (h.trans (add_zero _))]
    --> m : ∀ (j : St n), zi j = zi i + (↑k, 0) → (pos u i).re ≤ (pos u j).re
    --> h : zi j = zi i + (↑(k + 1), 0)
    | succ k m => obtain ⟨l, s, t⟩ := pr j (by have := zi_b i; bx); /-> l : St n;  s : zi l = zi j - (1, 0);  t : ∀ u ∈ Dom n, (pos u l).re < (pos u j).re -/ exact (m l (by bx)).trans (t u a).le
  refine ⟨r i, ?_⟩
  --> ⊢ (zi i).1 ≤ (zi (σ i)).1
  obtain ⟨k, h⟩ : ∃ k : ℕ, (zi i).1 = k := ⟨_, rfl⟩
  induction k generalizing i with
  --> h : (zi i).1 = ↑0
  | zero => have := zi_b (σ i); /-> this : 0 ≤ (zi (σ i)).1 ∧ (zi (σ i)).1 < ↑n ∧ 0 ≤ (zi (σ i)).2 ∧ (zi (σ i)).2 < ↑n -/ omega
  | succ k m =>
    --> m : ∀ (i : St n), (zi i).1 = ↑k → (zi i).1 ≤ (zi (σ i)).1;  h : (zi i).1 = ↑(k + 1)
    obtain ⟨l, s, t⟩ := pr i (by omega)
    --> l : St n;  s : zi l = zi i - (1, 0);  t : ∀ u ∈ Dom n, (pos u l).re < (pos u i).re
    have := m l (by bx); have := r i; have := r l
    --> this✝¹ : (zi l).1 ≤ (zi (σ l)).1;  this✝ : (zi (σ i)).2 = (zi i).2;  this : (zi (σ l)).2 = (zi l).2
    by_contra z
    --> z : ¬(zi i).1 ≤ (zi (σ i)).1  ⊢ False
    refine (t v b).not_ge ?_
    --> ⊢ (pos v i).re ≤ (pos v l).re
    rw [← e, ← e]; /-> ⊢ (pos u (σ i)).re ≤ (pos u (σ l)).re -/ exact mo ((zi (σ l)).1 - (zi (σ i)).1).toNat _ _ (by bx)
lemma spins (h : n % 2 = 0) : ∃ e : St n ≃ Fin (n ^ 2), ∀ i, (e i).val < n ^ 2 / 2 ↔ i.2.val % 2 = 0 := by
  let r (q : ZMod n) : Fin n := ⟨if q.val % 2 = 0 then q.val / 2 else n / 2 + q.val / 2, by have := q.val_lt; /-> q : ZMod n;  this : q.val < n  ⊢ (if q.val % 2 = 0 then q.val / 2 else n / 2 + q.val / 2) < n -/ split_ifs <;> omega⟩
  let f (i : St n) : Fin n × Fin n := (r i.2, ⟨_, i.1.val_lt⟩)
  have : f.Bijective := (Fintype.bijective_iff_injective_and_card _).2 ⟨fun i j e => by
    --> i j : St n;  e : f i = f j  ⊢ i = j
    simp [f, r, -Nat.mod_two_not_eq_zero] at e; have := i.2.val_lt; have := j.2.val_lt
    --> e : ((if i.2.val % 2 = 0 then i.2.val / 2 else n / 2 + i.2.val / 2) = if j.2.val % 2 = 0 then j.2.val / 2 else n / 2 + j.2.val / 2) ∧ i.1.val = j.1.val
    --> this✝ : i.2.val < n;  this : j.2.val < n
    ext <;> apply ZMod.val_injective <;> split_ifs at e <;> omega, by simp⟩
  refine ⟨(Equiv.ofBijective f this).trans (finProdFinEquiv.trans (finCongr (sq n).symm)), fun i => ?_⟩
  --> i : St n
  --> ⊢ ↑(((Equiv.ofBijective f this).trans (finProdFinEquiv.trans (finCongr ⋯))) i) < n ^ 2 / 2 ↔ i.2.val % 2 = 0
  change i.1.val + n * (r i.2).val < _ ↔ _
  --> ⊢ i.1.val + n * ↑(r i.2) < n ^ 2 / 2 ↔ i.2.val % 2 = 0
  rw [sq, Nat.mul_div_assoc _ (by omega), mul_comm n (n / 2), ← Nat.div_lt_iff_lt_mul (NeZero.pos n), Nat.add_mul_div_left _ _ (NeZero.pos n), Nat.div_eq_of_lt i.1.val_lt]
  --> ⊢ 0 + ↑(r i.2) < n / 2 ↔ i.2.val % 2 = 0
  have := i.2.val_lt; simp only [r]; /-> this : i.2.val < n  ⊢ (0 + if i.2.val % 2 = 0 then i.2.val / 2 else n / 2 + i.2.val / 2) < n / 2 ↔ i.2.val % 2 = 0 -/ split_ifs <;> omega
def VV (c : ℝ) (u : St n → ℂ) := ∑ i, ∑ j ∈ univ.erase i, 1 / 2 * WW (lat (zi i - zi j)) (u i - u j) + n ^ 2 * c
lemma claim_pos {b c} (H : Claim b) (h : EM < c + 40 * b) : ∀ᶠ n : ℕ in atTop, ∀ [NeZero n], n % 2 = 0 → Pos (Dom n) (VV c) := by
  filter_upwards [(claim_iff b).1 H, star h] with n H St' _ ev f A d i hD h
  --> n : ℕ
  --> H : ∀ (f : (Fin (n ^ 2) → ℂ) → ℝ), ContDiff ℝ ∞ f → HasCompactSupport f → Anti f → 0 ≤ Q n (40 * b) f
  --> St' : ∀ [inst : NeZero n] (u : St n → ℂ), (∀ (i : St n), ‖u i‖ ≤ 2) → Function.Injective (pos u) → Cou n (pos u) - ∑ i, ∑ j ∈ univ.erase i, 1 / 2 * WW (lat (zi i - zi j)) (u i - u j) ≤ ↑n ^ 2 * (c + 40 * b)
  --> ev : n % 2 = 0;  f A : (St n → ℂ) → ℝ;  d : ContDiff ℝ ∞ f;  i : Integrable A volume
  --> hD : ∀ (u : St n → ℂ), f u ≠ 0 → u ∈ Dom n
  --> h : ∀ᵐ (u : St n → ℂ), 1 / 80 * kin f u + VV c u * f u ^ 2 ≤ A u  ⊢ 0 ≤ ∫ (u : St n → ℂ), A u
  obtain ⟨e, p⟩ := spins ev
  --> e : St n ≃ Fin (n ^ 2);  p : ∀ (i : St n), ↑(e i) < n ^ 2 / 2 ↔ i.2.val % 2 = 0
  let R (i : St n) := lat (zi i)
  have s : tsupport f ⊆ Dom n := closure_minimal hD (by
    --> ⊢ IsClosed (Dom n)
    rw [Dom, Set.setOf_forall]; /-> ⊢ IsClosed (⋂ i, {x | ‖x i‖ ≤ 2 ∧ |(x i).im| ≤ 1.649 ∧ (x i).re - (x (i + (cz n) (1, 0))).re ≤ 1.904}) -/ refine isClosed_iInter fun i => .and ?_ (.and ?_ ?_) <;> apply isClosed_le <;> fun_prop)
  have s1 : HasCompactSupport f := (isCompact_closedBall 0 2).of_isClosed_subset (isClosed_tsupport _) fun u m => mem_closedBall_zero_iff.2 ((pi_norm_le_iff_of_nonneg (by simp)).2 fun i => (s m i).1)
  let g (x) := f (-R + x)
  have s2 : HasCompactSupport g := s1.comp_homeomorph (.addLeft (-R))
  have d2 : ContDiff ℝ ∞ g := by fun_prop
  have s3 {x} (m : x ∈ tsupport g) : -R + x ∈ Dom n := s (tsupport_comp_subset_preimage f (Homeomorph.addLeft (-R)).continuous m)
  refine (antisym n (40 * b) (·.2.val % 2 = 0) d2 s2 (fun σ p x a b => ?_) fun g d s a => ?_).trans ?_
  --> H✝ : Claim b✝;  h✝ : EM < c + 40 * b✝
  --> H : ∀ (f : (Fin (n ^ 2) → ℂ) → ℝ), ContDiff ℝ ∞ f → HasCompactSupport f → Anti f → 0 ≤ Q n (40 * b✝) f
  --> St' : ∀ [inst : NeZero n] (u : St n → ℂ), (∀ (i : St n), ‖u i‖ ≤ 2) → Function.Injective (pos u) → … ≤ ↑n ^ 2 * (c + 40 * b✝)
  --> σ : Equiv.Perm (St n);  p : ∀ (i : St n), (σ i).2.val % 2 = 0 ↔ i.2.val % 2 = 0;  x : St n → ℂ
  --> a : x ∈ tsupport g;  b : x ∘ ⇑σ ∈ tsupport g  ⊢ σ = 1
  · have k := Dom_uniq (s3 a) (s3 b) σ p (by simp [pos, R])
    --> k : ∀ (i : St n), (zi (σ i)).2 = (zi i).2 ∧ (zi i).1 ≤ (zi (σ i)).1
    exact Equiv.ext fun i => zi_inj (Prod.ext ((sum_eq_sum_iff_of_le fun i _ => (k i).2).1 (Equiv.sum_comp σ fun i => (zi i).1).symm i (mem_univ _)).symm (k i).1)
  --> s2 : HasCompactSupport g✝;  d2 : ContDiff ℝ ∞ g✝
  --> s3 : ∀ {x : St n → ℂ}, x ∈ tsupport g✝ → -R + x ∈ Dom n;  d : ContDiff ℝ ∞ g;  s : HasCompactSupport g
  --> a : ∀ (i j : St n), i ≠ j → (i.2.val % 2 = 0 ↔ j.2.val % 2 = 0) → ∀ (x : St n → ℂ), g (x ∘ ⇑(Equiv.swap i j)) = -g x
  --> ⊢ 0 ≤ Q n (40 * b) g
  · have d' := d.comp (rL e).contDiff
    --> d' : ContDiff ℝ ∞ (g ∘ ⇑(rL e))
    have s' := s.comp_homeomorph (rL e).toHomeomorph
    --> s' : HasCompactSupport (g ∘ ⇑(rL e).toHomeomorph)
    refine (H _ d' s' fun i j k l x => ?_).trans_eq ((Q_hi _ _ d' s').e.symm.trans (Q_re e _ _ d s).e)
    --> i j : Fin (n ^ 2);  k : i ≠ j;  l : ↑i < n ^ 2 / 2 ↔ ↑j < n ^ 2 / 2;  x : Fin (n ^ 2) → ℂ
    --> ⊢ (g ∘ ⇑(rL e)) (x ∘ ⇑(Equiv.swap i j)) = -(g ∘ ⇑(rL e)) x
    refine (congrArg g (show _ = (x ∘ e) ∘ Equiv.swap (e.symm i) (e.symm j) from funext fun m => congrArg x ?_)).trans (a (e.symm i) (e.symm j) (by simpa) (by simpa only [← p, e.apply_symm_apply]) (x ∘ e))
    --> m : St n  ⊢ (Equiv.swap i j) (e m) = e ((Equiv.swap (e.symm i) (e.symm j)) m)
    simp [e.injective.map_swap]
  --> ⊢ Q n (40 * b) g ≤ ∫ (u : St n → ℂ), A u
  have I : HI _ (qd n (40 * b) g) _ := Q_hi n _ d2 s2
  --> I : HI volume (qd n (40 * b) g) (Q n (40 * b) g)
  refine HI.le ⟨I.i.comp_add_left R, (integral_add_left_eq_self _ R).trans I.e⟩ (hi i) ?_
  --> ⊢ ∀ᵐ (x : St n → ℂ), qd n (40 * b) g (R + x) ≤ A x
  filter_upwards [(measurePreserving_add_left volume R).quasiMeasurePreserving.ae ae_inj, h] with u k h
  --> u : St n → ℂ;  k : Function.Injective (R + u);  h : 1 / 80 * kin f u + VV c u * f u ^ 2 ≤ A u
  --> ⊢ qd n (40 * b) g (R + u) ≤ A u
  grw [← h]; simp only [qd, g, kin, fderiv_comp_add_left, neg_add_cancel_left, VV]
  --> ⊢ 1 / 80 * ∑ x, ∑ x_1, (fderiv ℝ f u) (Pi.single x (dir x_1)) ^ 2 + Cou n (R + u) * f u ^ 2 - ↑n ^ 2 * (40 * b) * f u ^ 2 ≤ 1 / 80 * ∑ i, ∑ k, (fderiv ℝ f u) (Pi.single i (dir k)) ^ 2 + (∑ i, ∑ j ∈ univ.erase i, 1 / 2 * WW (lat (zi i - zi j)) (u i - u j) + ↑n ^ 2 * c) * f u ^ 2
  by_cases z : f u = 0; /-> z : f u = 0 -/ simp [z]
  --> z : ¬f u = 0
  have := St' u (fun i => (hD u z i).1) k
  --> this : Cou n (pos u) - ∑ i, ∑ j ∈ univ.erase i, 1 / 2 * WW (lat (zi i - zi j)) (u i - u j) ≤ ↑n ^ 2 * (c + 40 * b)
  rw [show pos u = R + u from rfl] at this; /-> this : Cou n (R + u) - ∑ i, ∑ j ∈ univ.erase i, 1 / 2 * WW (lat (zi i - zi j)) (u i - u j) ≤ ↑n ^ 2 * (c + 40 * b) -/ linear_combination f u ^ 2 * this
end W
end

/-! ## The cost of resampling -/
noncomputable section
namespace W
open MeasureTheory Real Filter Topology Finset Numerics
open scoped ContDiff
attribute [-simp] Complex.inner
def Wp (d : ℤ × ℤ) (a : ℂ) := if d ∈ Bx 300 then WW (lat d) a else i3 d * (1.524 / ‖lat d‖ ^ 2 * inner ℝ (lat d) a ^ 2 - 0.487 * ‖a‖ ^ 2)
lemma WW_le {R a : ℂ} {x} (h : 0 < ‖R‖) (e : inner ℝ R a = -(‖R‖ * x)) (l : x < ‖R‖) {c} (k : x ^ 2 * ‖R‖ ≤ c * (‖R‖ - x)) : WW R a ≤ 1 / ‖R‖ ^ 3 * c := by
  have := real_inner_le_norm R (R + a)
  --> this : inner ℝ R (R + a) ≤ ‖R‖ * ‖R + a‖
  rw [inner_add_right, real_inner_self_eq_norm_sq] at this
  --> this : ‖R‖ ^ 2 + inner ℝ R a ≤ ‖R‖ * ‖R + a‖
  have p := sub_pos.2 l
  --> p : 0 < ‖R‖ - x
  grw [WW, ← show ‖R‖ - x ≤ ‖R + a‖ by nlinarith, e]; field_simp; /-> ⊢ ‖R‖ * (‖R‖ * (‖R‖ - (‖R‖ - x)) + -(x * (‖R‖ - x))) ≤ (‖R‖ - x) * c -/ linarith
lemma WW_Wp (d) {a : ℂ} (h : ‖a‖ ≤ 4) : WW (lat d) a ≤ Wp d a := by
  unfold Wp i3; split_ifs with m; /-> m : d ∈ Bx 300  ⊢ WW (lat d) a ≤ WW (lat d) a -/ rfl
  --> m : d ∉ Bx 300
  --> ⊢ WW (lat d) a ≤ 1 / ‖lat d‖ ^ 3 * (1.524 / ‖lat d‖ ^ 2 * inner ℝ (lat d) a ^ 2 - 0.487 * ‖a‖ ^ 2)
  have l : 494 ≤ ‖lat d‖ := le_trans (by norm_num) (lat_ge 300 (by bx))
  generalize lat d = R at *
  --> R : ℂ;  l : 494 ≤ ‖R‖  ⊢ WW R a ≤ 1 / ‖R‖ ^ 3 * (1.524 / ‖R‖ ^ 2 * inner ℝ R a ^ 2 - 0.487 * ‖a‖ ^ 2)
  have p : 0 < ‖R‖ := by linarith
  have r : 0.9919 * ‖R‖ ≤ ‖R + a‖ := by linarith [norm_le_add_norm_add R a]
  have e := norm_add_sq_real R a
  --> e : ‖R + a‖ ^ 2 = ‖R‖ ^ 2 + 2 * inner ℝ R a + ‖a‖ ^ 2
  unfold WW; generalize ‖R + a‖ = s at *
  --> s : ℝ;  r : 0.9919 * ‖R‖ ≤ s;  e : s ^ 2 = ‖R‖ ^ 2 + 2 * inner ℝ R a + ‖a‖ ^ 2
  --> ⊢ 1 / s - 1 / ‖R‖ + inner ℝ R a / ‖R‖ ^ 3 ≤ 1 / ‖R‖ ^ 3 * (1.524 / ‖R‖ ^ 2 * inner ℝ R a ^ 2 - 0.487 * ‖a‖ ^ 2)
  have q : 0 < s := by linarith
  have : 1 / s ≤ 1 / ‖R‖ - (s ^ 2 - ‖R‖ ^ 2) / (2 * ‖R‖ ^ 3) + 0.381 * (s ^ 2 - ‖R‖ ^ 2) ^ 2 / ‖R‖ ^ 5 := by
    have : (2 * ‖R‖ + s) * ‖R‖ ^ 2 ≤ 0.762 * (s + ‖R‖) ^ 2 * s := by nth_grw 2 [← r]; /-> ⊢ (2 * ‖R‖ + s) * ‖R‖ ^ 2 ≤ 0.762 * (0.9919 * ‖R‖ + ‖R‖) ^ 2 * s -/ nlinarith [sq_nonneg ‖R‖]
    field_simp; /-> ⊢ ‖R‖ ^ 5 * 2 ≤ s * (‖R‖ ^ 2 * (‖R‖ ^ 2 * 2 - (s ^ 2 - ‖R‖ ^ 2)) + (s ^ 2 - ‖R‖ ^ 2) ^ 2 * 2 * 0.381) -/ linear_combination (s - ‖R‖) ^ 2 * this
  have k : 4 * inner ℝ R a + ‖a‖ ^ 2 ≤ 13 / 381 * ‖R‖ ^ 2 := by grw [real_inner_le_norm, h]; /-> ⊢ 4 * (‖R‖ * 4) + 4 ^ 2 ≤ 13 / 381 * ‖R‖ ^ 2 -/ nlinarith only [l]
  grw [this, e]; field_simp; /-> ⊢ ‖R‖ ^ 2 * (‖R‖ ^ 2 * 2 - (‖R‖ ^ 2 + 2 * inner ℝ R a + ‖a‖ ^ 2 - ‖R‖ ^ 2)) + 2 * (‖R‖ ^ 2 + 2 * inner ℝ R a + ‖a‖ ^ 2 - ‖R‖ ^ 2) ^ 2 * 0.381 - ‖R‖ ^ 4 * 2 + ‖R‖ ^ 2 * 2 * inner ℝ R a ≤ 2 * (inner ℝ R a ^ 2 * 1.524 - ‖R‖ ^ 2 * ‖a‖ ^ 2 * 0.487) -/ linarith [mul_le_mul_of_nonneg_left k (sq_nonneg ‖a‖)]
lemma Wp_ge {d a} (h : d ≠ 0) (k : lat d + a ≠ 0) : 0 ≤ Wp d a + i3 d * (‖a‖ ^ 2 / 2) := by
  have := lat_pos h; have := norm_pos_iff.2 k
  --> this✝ : 0 < ‖lat d‖;  this : 0 < ‖lat d + a‖
  unfold Wp; split_ifs
  --> h✝ : d ∈ Bx 300  ⊢ 0 ≤ WW (lat d) a + i3 d * (‖a‖ ^ 2 / 2)
  · rw [WW, i3, real_inner_eq_norm_add_mul_self_sub_norm_mul_self_sub_norm_mul_self_div_two]; field_simp
    --> ⊢ 0 * ‖lat d + a‖ * ‖lat d‖ ^ 3 * 2 ≤ ‖lat d‖ ^ 2 * (‖lat d‖ - ‖lat d + a‖) * 2 + ‖lat d + a‖ * (‖lat d + a‖ ^ 2 - ‖lat d‖ ^ 2 - ‖a‖ ^ 2) + ‖lat d + a‖ * ‖a‖ ^ 2
    linarith [(by positivity : 0 ≤ (‖lat d‖ - ‖lat d + a‖) ^ 2 * (2 * ‖lat d‖ + ‖lat d + a‖))]
  --> h✝ : d ∉ Bx 300
  --> ⊢ 0 ≤ i3 d * (1.524 / ‖lat d‖ ^ 2 * inner ℝ (lat d) a ^ 2 - 0.487 * ‖a‖ ^ 2) + i3 d * (‖a‖ ^ 2 / 2)
  · have := i3_nn d; ring_nf; /-> this : 0 ≤ i3 d  ⊢ 0 ≤ i3 d * ‖lat d‖⁻¹ ^ 2 * inner ℝ (lat d) a ^ 2 * (381 / 250) + i3 d * ‖a‖ ^ 2 * (13 / 1000) -/ positivity
def vv (k : ℕ) : ℂ := ⟨vx k, vy k⟩
lemma hgt_eq : hgt = hh := rfl
lemma vv_norm {k} (h : k < 10) : ‖vv k‖ = 1 := by
  rw [Complex.norm_eq_sqrt_sq_add_sq, sqrt_eq_one]; /-> ⊢ (vv k).re ^ 2 + (vv k).im ^ 2 = 1 -/ interval_cases k <;> norm_num [vv, vx, vy, div_pow, hgt_eq, hh_sq]
lemma hex (u : ℂ) : ∃ a b, inner ℝ (vv 0) u = a + b ∧ inner ℝ (vv 1) u = a ∧ inner ℝ (vv 2) u = -b ∧ inner ℝ (vv 3) u = -(a + b) ∧ inner ℝ (vv 4) u = -a ∧ inner ℝ (vv 5) u = b ∧ ‖u‖ ^ 2 = 2 / 3 * (a ^ 2 + b ^ 2 + (a + b) ^ 2) := by
  refine ⟨_, _, ?_, rfl, ?_, ?_, ?_, rfl, ?_⟩ <;> simp only [inn, nsq] <;> norm_num [vv, vx, vy, hgt_eq] <;> ring_nf
  --> ⊢ u.re ^ 2 + u.im ^ 2 = u.re ^ 2 + u.im ^ 2 * hh ^ 2 * (16000000 / 43525443)
  rw [hh_sq]; /-> ⊢ u.re ^ 2 + u.im ^ 2 = u.re ^ 2 + u.im ^ 2 * (0.95225 ^ 2 * 3) * (16000000 / 43525443) -/ ring
def Hx (t : ℝ) (u : ℂ) := ∑ m ∈ range 6, exp (t * inner ℝ (vv m) u)
lemma exp_ge (n : ℕ) (x : ℝ) (h : 0 ≤ x - n + 1) : 2.718 ^ n * (x - n + 1) ≤ exp x := by
  grw [add_one_le_exp, show 2.718 ≤ exp 1 by linarith [exp_one_gt_d9]]; /-> ⊢ rexp 1 ^ n * rexp (x - ↑n) ≤ rexp x -/ simp [← exp_add]
lemma Hx_ge (t u) : 2.77 * t ^ 2 * ‖u‖ ^ 2 ≤ Hx t u := by
  have (x : ℝ) (h : 0 ≤ x) : 1.8468 * x ^ 2 ≤ exp x := by
    grw [show exp x = exp (x / 2) ^ 2 by simp [sq, ← exp_add], ← exp_ge 1] <;> norm_num <;> nlinarith
  have (x : ℝ) : 1.8468 * x ^ 2 ≤ exp x + exp (-x) := by
    rcases le_total 0 x with h | h
    --> h : 0 ≤ x
    · linarith [this x h, exp_pos (-x)]
    --> h : x ≤ 0
    · linarith [this (-x) (by linarith), exp_pos x]
  obtain ⟨a, b, h⟩ := hex u
  --> a b : ℝ
  --> h : inner ℝ (vv 0) u = a + b ∧ inner ℝ (vv 1) u = a ∧ inner ℝ (vv 2) u = -b ∧ inner ℝ (vv 3) u = -(a + b) ∧ inner ℝ (vv 4) u = -a ∧ inner ℝ (vv 5) u = b ∧ ‖u‖ ^ 2 = 2 / 3 * (a ^ 2 + b ^ 2 + (a + b) ^ 2)
  simp only [Hx, sum_range_succ, sum_range_zero, h, mul_neg]
  --> ⊢ 2.77 * t ^ 2 * (2 / 3 * (a ^ 2 + b ^ 2 + (a + b) ^ 2)) ≤ 0 + rexp (t * (a + b)) + rexp (t * a) + rexp (-(t * b)) + rexp (-(t * (a + b))) + rexp (-(t * a)) + rexp (t * b)
  linarith [this (t * a), this (t * b), this (t * (a + b)), sq_nonneg (t * a), sq_nonneg (t * b), sq_nonneg (t * (a + b))]
lemma Hx_nn (t u) : 0 ≤ Hx t u := by unfold Hx; /-> ⊢ 0 ≤ ∑ m ∈ range 6, rexp (t * inner ℝ (vv m) u) -/ positivity
lemma shell {d} (h : d ≠ 0) : 3.29 ≤ ‖lat d‖ ∨ ∃ m ∈ range 6, lat d = (-1.9045 : ℝ) • vv m := by
  obtain ⟨p, q⟩ := d
  --> p q : ℤ;  h : (p, q) ≠ 0  ⊢ 3.29 ≤ ‖lat (p, q)‖ ∨ ∃ m ∈ range 6, lat (p, q) = -1.9045 • vv m
  rcases le_or_gt 3 (p ^ 2 + p * q + q ^ 2) with k | k
  --> k : 3 ≤ p ^ 2 + p * q + q ^ 2
  · left; refine le_of_sq_le_sq ?_ (norm_nonneg _); rify at k; rw [lat_sq]; dsimp; /-> k : 3 ≤ ↑p ^ 2 + ↑p * ↑q + ↑q ^ 2  ⊢ 3.29 ^ 2 ≤ 1.9045 ^ 2 * (↑p ^ 2 + ↑p * ↑q + ↑q ^ 2) -/ linarith
  --> k : p ^ 2 + p * q + q ^ 2 < 3
  obtain ⟨_, _, _, _⟩ : -2 < p ∧ p < 2 ∧ -2 < q ∧ q < 2 := by refine ⟨?_, ?_, ?_, ?_⟩ <;> nlinarith [sq_nonneg (p + 2 * q), sq_nonneg (q + 2 * p)]
  right; /-> ⊢ ∃ m ∈ range 6, lat (p, q) = -1.9045 • vv m -/ interval_cases p <;> interval_cases q <;> first | (exfalso; revert k h; decide) | norm_num [range_add_one, lat, pt, vv, vx, vy, Complex.ext_iff, hgt_eq, mul_div_cancel₀]
def Hex (u : ℂ) := ∀ m < 6, inner ℝ (vv m) u ≤ 1.7
lemma Hex.norm {u} (h : Hex u) : ‖u‖ ≤ 2 := by
  obtain ⟨a, b, e⟩ := hex u
  --> a b : ℝ
  --> e : inner ℝ (vv 0) u = a + b ∧ inner ℝ (vv 1) u = a ∧ inner ℝ (vv 2) u = -b ∧ inner ℝ (vv 3) u = -(a + b) ∧ inner ℝ (vv 4) u = -a ∧ inner ℝ (vv 5) u = b ∧ ‖u‖ ^ 2 = 2 / 3 * (a ^ 2 + b ^ 2 + (a + b) ^ 2)
  refine le_of_sq_le_sq ?_ (by simp)
  --> ⊢ ‖u‖ ^ 2 ≤ 2 ^ 2
  simp only [Hex, Nat.forall_lt_succ_right, e] at h ⊢
  --> h : ((((((∀ m < 0, inner ℝ (vv m) u ≤ 1.7) ∧ a + b ≤ 1.7) ∧ a ≤ 1.7) ∧ -b ≤ 1.7) ∧ -(a + b) ≤ 1.7) ∧ -a ≤ 1.7) ∧ b ≤ 1.7
  --> ⊢ 2 / 3 * (a ^ 2 + b ^ 2 + (a + b) ^ 2) ≤ 2 ^ 2
  casesm* _ ∧ _; rcases le_total 0 a with p | p <;> rcases le_total 0 b with q | q <;> nlinarith
lemma vv_le {k} (h : k < 10) (u) : -‖u‖ ≤ inner ℝ (vv k) u ∧ inner ℝ (vv k) u ≤ ‖u‖ := abs_le.1 (by simpa [vv_norm h] using abs_real_inner_le_norm (vv k) u)
lemma WW_bad {d} (h : d ≠ 0) {t u : ℂ} (a : ‖t‖ ≤ 0.15) (H : Hex u) : WW (lat d) (t - u) ≤ i3 d * (0.3 + 0.153 * Hx 3 u + 0.00016 * Hx 8 u) ∧ (‖u‖ ≤ 0.15 → WW (lat d) (t - u) ≤ i3 d * 0.3) := by
  have p := lat_pos h
  --> p : 0 < ‖lat d‖
  have b := H.norm
  --> b : ‖u‖ ≤ 2
  obtain ⟨x, e⟩ : ∃ x, inner ℝ (lat d) (t - u) = -(‖lat d‖ * x) := ⟨-inner ℝ (lat d) (t - u) / ‖lat d‖, by field_simp⟩
  have l := abs_real_inner_le_norm (lat d) (t - u)
  --> l : |inner ℝ (lat d) (t - u)| ≤ ‖lat d‖ * ‖t - u‖
  rw [e, abs_neg, abs_mul, abs_norm, mul_le_mul_iff_right₀ p] at l; grw [norm_sub_le, a] at l
  --> l : |x| ≤ 0.15 + ‖u‖
  have l1 := (le_abs_self x).trans l
  --> l1 : x ≤ 0.15 + ‖u‖
  have r1 := lat_1 h
  --> r1 : 1 ≤ ‖lat d‖
  refine ⟨?_, fun k => WW_le p e (by linarith) (by grw [← sq_abs, l, k]; /-> k : ‖u‖ ≤ 0.15  ⊢ (0.15 + 0.15) ^ 2 * ‖lat d‖ ≤ 0.3 * (‖lat d‖ - x) -/ linarith)⟩
  --> ⊢ WW (lat d) (t - u) ≤ i3 d * (0.3 + 0.153 * Hx 3 u + 16e-5 * Hx 8 u)
  have k : 2.9 * x ^ 2 ≤ 0.3 + 0.153 * Hx 3 u := by grw [← Hx_ge, ← sq_abs x, l]; /-> ⊢ 2.9 * (0.15 + ‖u‖) ^ 2 ≤ 0.3 + 0.153 * (2.77 * 3 ^ 2 * ‖u‖ ^ 2) -/ nlinarith only [sq_nonneg (‖u‖ - 0.5), sq_nonneg (‖u‖ - 0.45)]
  have := i3_nn d
  --> this : 0 ≤ i3 d
  grw [← k]
  --> ⊢ WW (lat d) (t - u) ≤ i3 d * (2.9 * x ^ 2 + 16e-5 * Hx 8 u)
  have s := shell (neg_ne_zero.2 h)
  --> s : 3.29 ≤ ‖lat (-d)‖ ∨ ∃ m ∈ range 6, lat (-d) = -1.9045 • vv m
  simp only [lat_neg, norm_neg, neg_smul, neg_inj] at s
  --> s : 3.29 ≤ ‖lat d‖ ∨ ∃ m ∈ range 6, lat d = 1.9045 • vv m
  obtain s | ⟨m, m6, s⟩ := s
  --> s : 3.29 ≤ ‖lat d‖
  · grw [← Hx_nn]; /-> ⊢ WW (lat d) (t - u) ≤ i3 d * (2.9 * x ^ 2 + 16e-5 * 0) -/ exact WW_le p e (by linarith) (by linarith [mul_le_mul_of_nonneg_left (show ‖lat d‖ ≤ 2.9 * (‖lat d‖ - x) by linarith) (sq_nonneg x)])
  --> m : ℕ;  m6 : m ∈ range 6;  s : lat d = 1.9045 • vv m
  have m1 : m < 10 := by bx
  have r : ‖lat d‖ = 1.9045 := by rw [s, norm_smul, vv_norm m1]; /-> ⊢ ‖1.9045‖ * 1 = 1.9045 -/ norm_num
  have x1 : x - 0.15 ≤ inner ℝ (vv m) u := by rw [r, s, real_inner_smul_left, inner_sub_right] at e; /-> e : 1.9045 * (inner ℝ (vv m) t - inner ℝ (vv m) u) = -(1.9045 * x) -/ linarith [vv_le m1 t]
  have x2 : x ≤ 1.85 := by linarith [H m (mr% m6)]
  have E (n) (h) := (exp_ge n (8 * (x - 0.15)) h).trans (c := Hx 8 u) (le_trans (by gcongr) (single_le_sum (fun _ _ => (exp_pos _).le) m6))
  --> E : ∀ (n : ℕ), 0 ≤ 8 * (x - 0.15) - ↑n + 1 → 2.718 ^ n * (8 * (x - 0.15) - ↑n + 1) ≤ Hx 8 u
  have y := Hx_nn 8 u
  --> y : 0 ≤ Hx 8 u
  refine WW_le p e (by linarith) ?_
  --> ⊢ x ^ 2 * ‖lat d‖ ≤ (2.9 * x ^ 2 + 16e-5 * Hx 8 u) * (‖lat d‖ - x)
  rw [r]; generalize Hx 8 u = Y at *; clear * - x2 E y
  --> Y : ℝ;  E : ∀ (n : ℕ), 0 ≤ 8 * (x - 0.15) - ↑n + 1 → 2.718 ^ n * (8 * (x - 0.15) - ↑n + 1) ≤ Y
  --> y : 0 ≤ Y  ⊢ x ^ 2 * 1.9045 ≤ (2.9 * x ^ 2 + 16e-5 * Y) * (1.9045 - x)
  have c {a b : ℝ} (p : a ≤ x) (q : x ≤ b) := mul_nonneg (sub_nonneg.2 p) (sub_nonneg.2 q)
  --> c : ∀ {a b : ℝ}, a ≤ x → x ≤ b → 0 ≤ (x - a) * (b - x)
  have z : 0 ≤ 1.9045 - x := by linarith
  rcases le_total x 1.24 with q | p; /-> q : x ≤ 1.24 -/ nlinarith [sq_nonneg x]
  --> p : 1.24 ≤ x
  rcases le_total x 1.3 with q | p; grw [← E 8 (by norm_num; linarith)]; norm_num; /-> q : x ≤ 1.3  ⊢ x ^ 2 * (3809 / 2000) ≤ (29 / 10 * x ^ 2 + 1 / 6250 * (11634712439848979339841921 / 3906250000000000000000 * (8 * (x - 3 / 20) - 8 + 1))) * (3809 / 2000 - x) -/ nlinarith [c p q]
  --> p : 1.3 ≤ x
  rcases le_total x 1.33 with q | p; grw [← E 9 (by norm_num; linarith)]; norm_num; /-> q : x ≤ 1.33  ⊢ x ^ 2 * (3809 / 2000) ≤ (29 / 10 * x ^ 2 + 1 / 6250 * (15811574205754762922845170639 / 1953125000000000000000000 * (8 * (x - 3 / 20) - 9 + 1))) * (3809 / 2000 - x) -/ nlinarith [c p q]
  --> p : 1.33 ≤ x
  rcases le_total x 1.57 with q | p; grw [← E 10 (by norm_num; linarith)]; norm_num; /-> q : x ≤ 1.57  ⊢ x ^ 2 * (3809 / 2000) ≤ (29 / 10 * x ^ 2 + 1 / 6250 * (21487929345620722812146586898401 / 976562500000000000000000000 * (8 * (x - 3 / 20) - 10 + 1))) * (3809 / 2000 - x) -/ nlinarith [c p q]
  --> p : 1.57 ≤ x
  rcases le_total x 1.75 with q | p; grw [← E 12 (by norm_num; linarith)]; norm_num; /-> q : x ≤ 1.75  ⊢ x ^ 2 * (3809 / 2000) ≤ (29 / 10 * x ^ 2 + 1 / 6250 * (39685648437769346168020100557505737281 / 244140625000000000000000000000000 * (8 * (x - 3 / 20) - 12 + 1))) * (3809 / 2000 - x) -/ nlinarith [c p q]
  --> p : 1.75 ≤ x
  grw [← E 13 (by norm_num; linarith)]; norm_num; /-> ⊢ x ^ 2 * (3809 / 2000) ≤ (29 / 10 * x ^ 2 + 1 / 6250 * (53932796226928541442339316657650296964879 / 122070312500000000000000000000000000 * (8 * (x - 3 / 20) - 13 + 1))) * (3809 / 2000 - x) -/ nlinarith [c p x2]
def hp (u v : ℂ) := 0.3 + 0.153 * Hx 3 v + 0.00016 * Hx 8 v + 0.081 * Hx 1.5 (u - v)
def Mv (u y : ℂ) (b : ℝ) := 0 ≤ b ∧ Hex y ∧ (y = u ∨ ‖y‖ ≤ 0.15 ∧ 1 ≤ b)
lemma pair_le {d u v y z b c} (h : d ≠ 0) (k : lat d + (u - v) ≠ 0) (p : Mv u y b) (q : Mv v z c) : WW (lat d) (y - z) ≤ Wp d (u - v) + i3 d * (b * hp u v) + i3 d * (c * hp v u) := by
  have i := i3_nn d
  --> i : 0 ≤ i3 d
  have e (u v) : 0.3 + 0.153 * Hx 3 v + 0.00016 * Hx 8 v + ‖u - v‖ ^ 2 / 2 ≤ hp u v := by unfold hp; /-> ⊢ … ≤ 0.3 + 0.153 * Hx 3 v + 16e-5 * Hx 8 v + 81e-3 * Hx 1.5 (u - v) -/ linarith [Hx_ge 1.5 (u - v), sq_nonneg ‖u - v‖]
  have n (u v) : 0 ≤ hp u v := by linarith [e u v, Hx_nn 3 v, Hx_nn 8 v, sq_nonneg ‖u - v‖]
  have := n u v; have := n v u; have := Wp_ge h k
  --> this✝¹ : 0 ≤ hp u v;  this✝ : 0 ≤ hp v u;  this : 0 ≤ Wp d (u - v) + i3 d * (‖u - v‖ ^ 2 / 2)
  obtain ⟨b0, p, rfl | ⟨a, b1⟩⟩ := p <;> obtain ⟨c0, q, rfl | ⟨a', c1⟩⟩ := q
  --> b0 : 0 ≤ b;  p : Hex y;  c0 : 0 ≤ c;  q : Hex z;  k : lat d + (y - z) ≠ 0;  this✝¹ : 0 ≤ hp y z
  --> this✝ : 0 ≤ hp z y;  this : 0 ≤ Wp d (y - z) + i3 d * (‖y - z‖ ^ 2 / 2)
  --> ⊢ WW (lat d) (y - z) ≤ Wp d (y - z) + i3 d * (b * hp y z) + i3 d * (c * hp z y)
  · grw [← b0, ← c0, WW_Wp d (by grw [norm_sub_le, p.norm, q.norm]; norm_num)]; /-> ⊢ Wp d (y - z) ≤ Wp d (y - z) + i3 d * (0 * hp y z) + i3 d * (0 * hp z y) -/ simp
  --> b0 : 0 ≤ b;  p : Hex y;  k : lat d + (y - v) ≠ 0;  this✝¹ : 0 ≤ hp y v;  this✝ : 0 ≤ hp v y
  --> this : 0 ≤ Wp d (y - v) + i3 d * (‖y - v‖ ^ 2 / 2);  c0 : 0 ≤ c;  q : Hex z;  a' : ‖z‖ ≤ 0.15
  --> c1 : 1 ≤ c  ⊢ WW (lat d) (y - z) ≤ Wp d (y - v) + i3 d * (b * hp y v) + i3 d * (c * hp v y)
  · have w := (WW_bad (neg_ne_zero.2 h) a' p).1
    --> w : WW (lat (-d)) (z - y) ≤ i3 (-d) * (0.3 + 0.153 * Hx 3 y + 16e-5 * Hx 8 y)
    rw [← neg_sub y, WW, i3, lat_neg, ← neg_add, norm_neg, norm_neg, inner_neg_neg, ← WW, ← i3] at w
    --> w : WW (lat d) (y - z) ≤ i3 d * (0.3 + 0.153 * Hx 3 y + 16e-5 * Hx 8 y)
    grw [← b0, ← c1, ← e v y, w, norm_sub_rev]; /-> ⊢ i3 d * (0.3 + 0.153 * Hx 3 y + 16e-5 * Hx 8 y) ≤ Wp d (y - v) + i3 d * (0 * hp y v) + i3 d * (1 * (0.3 + 0.153 * Hx 3 y + 16e-5 * Hx 8 y + ‖y - v‖ ^ 2 / 2)) -/ linarith
  --> b0 : 0 ≤ b;  p : Hex y;  a : ‖y‖ ≤ 0.15;  b1 : 1 ≤ b;  c0 : 0 ≤ c;  q : Hex z
  --> k : lat d + (u - z) ≠ 0;  this✝¹ : 0 ≤ hp u z;  this✝ : 0 ≤ hp z u
  --> this : 0 ≤ Wp d (u - z) + i3 d * (‖u - z‖ ^ 2 / 2)
  --> ⊢ WW (lat d) (y - z) ≤ Wp d (u - z) + i3 d * (b * hp u z) + i3 d * (c * hp z u)
  · grw [← b1, ← c0, ← e u z, (WW_bad h a q).1]; /-> ⊢ i3 d * (0.3 + 0.153 * Hx 3 z + 16e-5 * Hx 8 z) ≤ Wp d (u - z) + i3 d * (1 * (0.3 + 0.153 * Hx 3 z + 16e-5 * Hx 8 z + ‖u - z‖ ^ 2 / 2)) + i3 d * (0 * hp z u) -/ linarith
  --> b0 : 0 ≤ b;  p : Hex y;  a : ‖y‖ ≤ 0.15;  b1 : 1 ≤ b;  c0 : 0 ≤ c;  q : Hex z;  a' : ‖z‖ ≤ 0.15
  --> c1 : 1 ≤ c
  · grw [← b1, ← c0, ← e u v, (WW_bad h a q).2 a', ← Hx_nn, ← Hx_nn]; /-> ⊢ i3 d * 0.3 ≤ Wp d (u - v) + i3 d * (1 * (0.3 + 0.153 * 0 + 16e-5 * 0 + ‖u - v‖ ^ 2 / 2)) + i3 d * (0 * hp v u) -/ linarith

variable {n : ℕ} [NeZero n]
abbrev Fn (n : ℕ) := (St n → ℂ) →L[ℝ] ℝ
def pr (i : St n) (v : ℂ) : Fn n := (innerSL ℝ v).comp (.proj i)
@[simp] lemma pr_eq (i : St n) (v u) : pr i v u = inner ℝ v (u i) := rfl
def tX (i : St n) (k : ℕ) : Fn n := pr i (vv k) - tw k • pr (i + cz n (tn k - 1, 0)) (vv k)
def ind (c x : ℝ) : ℝ := if c < x then 1 else 0
lemma ind_nn (c x) : 0 ≤ ind c x := by unfold ind; positivity
def bad (i : St n) (u : St n → ℂ) := ∑ k ∈ range 10, ind (tc k - 0.07) (tX i k u)
def UU (c e : ℝ) (u : St n → ℂ) := ∑ i, (∑ j ∈ univ.erase i, (1 / 2 * Wp (zi i - zi j) (u i - u j) + i3 (zi i - zi j) * (bad i u * hp (u i) (u j))) + ∑ k ∈ range 10, (3.5 + e * (1 + tw k ^ 2)) * ind (tc k - 0.07) (tX i k u) + c)
lemma mix_ok (c) (S : Finset (St n)) {u t : St n → ℂ} (ht : ‖t‖ ≤ 0.15) (g : ∀ i ∉ S, ∀ k < 10, tX i k u ≤ tc k) (b : ∀ i ∈ S, 1 ≤ bad i u) : mix S u t ∈ Dom n ∧ ((pos u).Injective → VV c (mix S u t) + 3.5 * #S ≤ UU c 0 u) := by
  have T (i) := (norm_le_pi_norm t i).trans ht
  --> T : ∀ (i : St n), ‖t i‖ ≤ 0.15
  have M (i) : Mv (u i) (mix S u t i) (bad i u) := ⟨sum_nonneg fun _ _ => ind_nn _ _, by
    --> i : St n  ⊢ Hex (mix S u t i) ∧ (mix S u t i = u i ∨ ‖mix S u t i‖ ≤ 0.15 ∧ 1 ≤ bad i u)
    rw [mix_eq]; split_ifs with h
    --> h : i ∈ S  ⊢ Hex (t i) ∧ (t i = u i ∨ ‖t i‖ ≤ 0.15 ∧ 1 ≤ bad i u)
    · exact ⟨fun m k => by linarith [T i, vv_le (k := m) (by omega) (t i)], .inr ⟨T i, b i h⟩⟩
    --> h : i ∉ S  ⊢ Hex (u i) ∧ (u i = u i ∨ ‖u i‖ ≤ 0.15 ∧ 1 ≤ bad i u)
    · exact ⟨fun m k => by simpa [tX, tw, tc, k, show m < 8 by omega] using g i h m (by omega), .inl rfl⟩⟩
  refine ⟨fun i => ⟨(M i).2.1.norm, ?_, ?_⟩, fun I => ?_⟩
  --> i : St n  ⊢ |(mix S u t i).im| ≤ 1.649
  · rw [mix_eq]; split_ifs with h
    --> h : i ∈ S  ⊢ |(t i).im| ≤ 1.649
    · grw [Complex.abs_im_le_norm, T]; /-> ⊢ 0.15 ≤ 1.649 -/ norm_num
    --> h : i ∉ S  ⊢ |(u i).im| ≤ 1.649
    · simpa [tX, tw, tc, inn, vv, vx, vy, abs_le'] using And.intro (g i h 6 (by omega)) (g i h 7 (by omega))
  --> i : St n  ⊢ (mix S u t i).re - (mix S u t (i + (cz n) (1, 0))).re ≤ 1.904
  · have p := (M i).2.1 0 (by omega)
    --> p : inner ℝ (vv 0) (mix S u t i) ≤ 1.7
    have q := (M (i + cz n (1, 0))).2.1 3 (by omega)
    --> q : inner ℝ (vv 3) (mix S u t (i + (cz n) (1, 0))) ≤ 1.7
    have r (i) := abs_le.1 ((Complex.abs_re_le_norm _).trans (T i))
    --> r : ∀ (i : St n), -0.15 ≤ (t i).re ∧ (t i).re ≤ 0.15
    simp [inn, vv, vx, vy, mix_eq] at p q ⊢
    --> p : (if i ∈ S then t i else u i).re ≤ 1.7
    --> q : -(if i + (cz n) (1, 0) ∈ S then t (i + (cz n) (1, 0)) else u (i + (cz n) (1, 0))).re ≤ 1.7
    --> ⊢ (if i ∈ S then t i else u i).re ≤ 1.904 + (if i + (cz n) (1, 0) ∈ S then t (i + (cz n) (1, 0)) else u (i + (cz n) (1, 0))).re
    split_ifs at p q ⊢ with h; /-> h : i ∈ S;  p : (t i).re ≤ 1.7;  h✝ : i + (cz n) (1, 0) ∈ S;  q : -(t (i + (cz n) (1, 0))).re ≤ 1.7  ⊢ (t i).re ≤ 1.904 + (t (i + (cz n) (1, 0))).re -/ any_goals linarith [r i, r (i + cz n (1, 0))]
    --> h : i ∉ S;  p : (u i).re ≤ 1.7;  h✝ : i + (cz n) (1, 0) ∉ S;  q : -(u (i + (cz n) (1, 0))).re ≤ 1.7
    --> ⊢ (u i).re ≤ 1.904 + (u (i + (cz n) (1, 0))).re
    simpa [tX, tw, tc, inn, vv, vx, vy, tn] using g i h 8 (by omega)
  --> I : Function.Injective (pos u)  ⊢ VV c (mix S u t) + 3.5 * ↑(#S) ≤ UU c 0 u
  have p := sum_le_sum (s := univ) fun i _ => sum_le_sum (s := univ.erase i) fun j k => pair_le (dv_ne k) (fun e => ne_of_mem_erase k (I (by simp only [pos, Pi.add_apply, lat_sub] at e ⊢; linear_combination -e))) (M i) (M j)
  --> p : ∑ i, ∑ i_1 ∈ univ.erase i, WW (lat (zi i - zi i_1)) (mix S u t i - mix S u t i_1) ≤ ∑ i, ∑ i_1 ∈ univ.erase i, (Wp (zi i - zi i_1) (u i - u i_1) + i3 (zi i - zi i_1) * (bad i u * hp (u i) (u i_1)) + i3 (zi i - zi i_1) * (bad i_1 u * hp (u i_1) (u i)))
  have q := (sum_le_sum b).trans (sum_le_univ_sum_of_nonneg fun i => (M i).1)
  --> q : ∑ i ∈ S, 1 ≤ ∑ x, bad x u
  have e : ∑ i, ∑ j ∈ univ.erase i, i3 (zi i - zi j) * (bad j u * hp (u j) (u i)) = ∑ i, ∑ j ∈ univ.erase i, i3 (zi i - zi j) * (bad i u * hp (u i) (u j)) := by
    rw [sum_comm' (t' := univ) (s' := univ.erase) (by simp [eq_comm])]; congr! 3; simp only [i3, lat_sub]; /-> x✝¹ : St n;  a✝¹ : x✝¹ ∈ univ;  x✝ : St n;  a✝ : x✝ ∈ univ.erase x✝¹  ⊢ 1 / ‖lat (zi x✝) - lat (zi x✝¹)‖ ^ 3 = 1 / ‖lat (zi x✝¹) - lat (zi x✝)‖ ^ 3 -/ rw [norm_sub_rev]
  simp only [VV, UU, zero_mul, add_zero, sum_add_distrib, ← mul_sum, ← bad.eq_1, sum_St] at p ⊢
  --> p : … ≤ ∑ x, ∑ x_1 ∈ univ.erase x, Wp (zi x - zi x_1) (u x - u x_1) + ∑ x, ∑ x_1 ∈ univ.erase x, i3 (zi x - zi x_1) * (bad x u * hp (u x) (u x_1)) + ∑ x, ∑ x_1 ∈ univ.erase x, i3 (zi x - zi x_1) * (bad x_1 u * hp (u x_1) (u x))
  --> ⊢ 1 / 2 * ∑ i, ∑ i_1 ∈ univ.erase i, WW (lat (zi i - zi i_1)) (mix S u t i - mix S u t i_1) + ↑n ^ 2 * c + 3.5 * ↑(#S) ≤ 1 / 2 * ∑ i, ∑ i_1 ∈ univ.erase i, Wp (zi i - zi i_1) (u i - u i_1) + ∑ x, ∑ x_1 ∈ univ.erase x, i3 (zi x - zi x_1) * (bad x u * hp (u x) (u x_1)) + 3.5 * ∑ i, bad i u + ↑n ^ 2 * c
  simp at q; /-> q : ↑(#S) ≤ ∑ x, bad x u -/ linarith
lemma det {c a b} (H : Pos (Dom n) (VV c)) (n2 : 1 < n) {f : (St n → ℂ) → ℝ} (d : ContDiff ℝ ∞ f) (i : Integrable (f · ^ 2)) (hK : HI volume (kin f) a) (hU : HI volume (fun u => UU c 6.33 u * f u ^ 2) b) : 0 ≤ 1 / 80 * a + b := by
  obtain ⟨r, g, r1, r2, r3, r4, r5⟩ := ramp (a := -0.07) (b := 0) (s := 22.5) pi_div_two_pos (by norm_num) (by norm_num; /-> ⊢ π / 2 / (45 / 2) < 7 / 100 -/ linarith [pi_lt_d2])
  --> r g : ℝ → ℝ;  r1 : ContDiff ℝ ∞ r;  r2 : ∀ (x : ℝ), HasDerivAt r (g x) x
  --> r3 : ∀ (x : ℝ), 0 ≤ g x ∧ g x ≤ 22.5;  r4 : ∀ x ≤ -7e-2, r x = 0 ∧ g x = 0
  --> r5 : ∀ (x : ℝ), 0 ≤ x → r x = π / 2
  have I := HI.sum univ fun j _ => .sum (range 10) fun k _ => (hi (i.bdd_mul (f := fun u => ind (tc k - 0.07) (tX j k u)) (c := 1) (Measurable.ite (measurableSet_lt (by fun_prop) (by fun_prop)) measurable_const measurable_const).aestronglyMeasurable (.of_forall fun u => by unfold ind; split_ifs <;> simp))).mul (506.4 * (1 + tw k ^ 2))
  --> I : HI volume (fun x => ∑ i, ∑ i_1 ∈ range 10, 506.4 * (1 + tw i_1 ^ 2) * (ind (tc i_1 - 7e-2) ((tX i i_1) x) * f x ^ 2)) (∑ i, ∑ i_1 ∈ range 10, 506.4 * (1 + tw i_1 ^ 2) * ∫ (x : St n → ℂ), ind (tc i_1 - 7e-2) ((tX i i_1) x) * f x ^ 2)
  let θ (m : St n × Fin 10) (u) := r (tX m.1 m.2 u - tc m.2)
  refine (H.remove (θ := θ) (U := UU c 0) ((measurePreserving_add_left volume fun i => lat (zi i)).quasiMeasurePreserving.ae ae_inj) (fun m => by fun_prop) (image Prod.fst) d i (hK.add I) ((hU.sub (I.mul (1 / 80))).congr (fun u => ?_) rfl) (fun u => ?_) fun w u t ht z => ?_).trans_eq (by ring)
  --> u : St n → ℂ
  --> ⊢ UU c 6.33 u * f u ^ 2 - 1 / 80 * ∑ i, ∑ i_1 ∈ range 10, 506.4 * (1 + tw i_1 ^ 2) * (ind (tc i_1 - 7e-2) ((tX i i_1) u) * f u ^ 2) = UU c 0 u * f u ^ 2
  · rw [UU, UU, sum_mul, sum_mul, mul_sum, ← sum_sub_distrib]; congr! 1
    --> x✝ : St n;  a✝ : x✝ ∈ univ  ⊢ (long)
    simp only [sum_range_succ, sum_range_zero]; ring
  --> u : St n → ℂ
  --> ⊢ kin f u + (∑ m, kin (θ m) u) * f u ^ 2 ≤ kin f u + ∑ i, ∑ i_1 ∈ range 10, 506.4 * (1 + tw i_1 ^ 2) * (ind (tc i_1 - 7e-2) ((tX i i_1) u) * f u ^ 2)
  · rw [Fintype.sum_prod_type]; simp only [sum_mul, sum_range, ← mul_assoc]; gcongr with j _ k
    --> j : St n;  a✝¹ : j ∈ univ;  k : Fin 10;  a✝ : k ∈ univ
    --> ⊢ kin (θ (j, k)) u ≤ 506.4 * (1 + tw ↑k ^ 2) * ind (tc ↑k - 7e-2) ((tX j ↑k) u)
    have e : fderiv ℝ (θ (j, k)) u = _ := ((r2 _).comp_hasFDerivAt u ((tX j k).hasFDerivAt.sub_const (tc k))).fderiv
    --> e : fderiv ℝ (θ (j, k)) u = g ((tX j ↑k) u - tc ↑k) • tX j ↑k
    have : Fact (1 < n) := ⟨n2⟩
    have ne : j + cz n (tn k - 1, 0) ≠ j := by unfold tn; /-> ⊢ j + (cz n) (↑(if ↑k = 9 then 0 else 2) - 1, 0) ≠ j -/ split_ifs <;> simp [cz]
    have v := nsq (vv k); rw [vv_norm k.2] at v
    --> v : 1 ^ 2 = (vv ↑k).re ^ 2 + (vv ↑k).im ^ 2
    trans g (tX j k u - tc k) ^ 2 * (1 + tw k ^ 2)
    --> ⊢ kin (θ (j, k)) u ≤ g ((tX j ↑k) u - tc ↑k) ^ 2 * (1 + tw ↑k ^ 2)
    · simp only [kin, e, ContinuousLinearMap.smul_apply, smul_eq_mul, mul_pow, ← mul_sum]; gcongr
      --> ⊢ ∑ i, ∑ i_1, (tX j ↑k) (Pi.single i (dir i_1)) ^ 2 ≤ 1 + tw ↑k ^ 2
      rw [Fintype.sum_eq_add _ _ ne fun x h => by simp [tX, h.1.symm, h.2.symm]]
      --> ⊢ ∑ i, (tX j ↑k) (Pi.single (j + (cz n) (↑(tn ↑k) - 1, 0)) (dir i)) ^ 2 + ∑ i, (tX j ↑k) (Pi.single j (dir i)) ^ 2 ≤ 1 + tw ↑k ^ 2
      simp [tX, Pi.single_eq_of_ne ne, Pi.single_eq_of_ne ne.symm, dir, inn]; /-> ⊢ (tw ↑k * (vv ↑k).re) ^ 2 + (tw ↑k * (vv ↑k).im) ^ 2 + ((vv ↑k).re ^ 2 + (vv ↑k).im ^ 2) ≤ 1 + tw ↑k ^ 2 -/ linear_combination (-1 - tw k ^ 2) * v
    --> ⊢ g ((tX j ↑k) u - tc ↑k) ^ 2 * (1 + tw ↑k ^ 2) ≤ 506.4 * (1 + tw ↑k ^ 2) * ind (tc ↑k - 7e-2) ((tX j ↑k) u)
    unfold ind; split_ifs
    --> h✝ : tc ↑k - 7e-2 < (tX j ↑k) u
    --> ⊢ g ((tX j ↑k) u - tc ↑k) ^ 2 * (1 + tw ↑k ^ 2) ≤ 506.4 * (1 + tw ↑k ^ 2) * 1
    · have := r3 (tX j k u - tc k); rw [mul_one]; gcongr; /-> this : 0 ≤ g ((tX j ↑k) u - tc ↑k) ∧ g ((tX j ↑k) u - tc ↑k) ≤ 22.5  ⊢ g ((tX j ↑k) u - tc ↑k) ^ 2 ≤ 506.4 -/ nlinarith
    --> h✝ : ¬tc ↑k - 7e-2 < (tX j ↑k) u
    --> ⊢ g ((tX j ↑k) u - tc ↑k) ^ 2 * (1 + tw ↑k ^ 2) ≤ 506.4 * (1 + tw ↑k ^ 2) * 0
    · simp [r4 (tX j k u - tc k) (by linarith)]
  --> w : Finset (St n × Fin 10);  u t : St n → ℂ;  ht : ‖t‖ ≤ 0.15;  z : chi θ univ w u ≠ 0
  --> ⊢ mix (image Prod.fst w) u t ∈ Dom n ∧ (Function.Injective ((fun i => lat (zi i)) + u) → VV c (mix (image Prod.fst w) u t) + 3.5 * ↑(#(image Prod.fst w)) ≤ UU c 0 u)
  have z (m) := prod_ne_zero_iff.1 z m (mem_univ _)
  --> z : ∀ (m : St n × Fin 10), (if m ∈ w then sin (θ m u) else cos (θ m u)) ≠ 0
  refine mix_ok c _ ht (fun j m k l => ?_) fun j m' => ?_
  --> j : St n;  m : j ∉ image Prod.fst w;  k : ℕ;  l : k < 10  ⊢ (tX j k) u ≤ tc k
  · by_contra! h; apply z (j, ⟨k, l⟩)
    --> h : tc k < (tX j k) u
    --> ⊢ (if (j, ⟨k, l⟩) ∈ w then sin (θ (j, ⟨k, l⟩) u) else cos (θ (j, ⟨k, l⟩) u)) = 0
    rw [if_neg fun a => m (mem_image_of_mem _ a)]; /-> ⊢ cos (θ (j, ⟨k, l⟩) u) = 0 -/ simp [θ, r5 _ (sub_pos.2 h).le]
  --> j : St n;  m' : j ∈ image Prod.fst w  ⊢ 1 ≤ bad j u
  obtain ⟨m, k, rfl⟩ := mem_image.1 m'
  --> m : St n × Fin 10;  k : m ∈ w;  m' : m.1 ∈ image Prod.fst w  ⊢ 1 ≤ bad m.1 u
  refine le_trans (if_pos ?_).ge (single_le_sum (f := fun k => ind (tc k - 0.07) (tX m.1 k u)) (fun _ _ => ind_nn _ _) (mem_range.2 m.2.2))
  --> ⊢ tc ↑m.2 - 7e-2 < (tX m.1 ↑m.2) u
  by_contra! h; apply z m
  --> h : (tX m.1 ↑m.2) u ≤ tc ↑m.2 - 7e-2  ⊢ (if m ∈ w then sin (θ m u) else cos (θ m u)) = 0
  simp [θ, k, r4 (tX m.1 m.2 u - tc m.2) (by linarith)]
end W
end

/-! ## Gaussian expectations -/
noncomputable section
namespace W
open MeasureTheory ProbabilityTheory Real Filter Topology Finset Numerics
open Complex (I)
attribute [-simp] Complex.inner
variable {n : ℕ} [NeZero n] {μ : Measure (St n → ℂ)} {B : LinearMap.BilinForm ℝ (Fn n)}
structure Ga (μ : Measure (St n → ℂ)) (B : LinearMap.BilinForm ℝ (Fn n)) : Prop where
  s : ∀ X Y, B X Y = B Y X
  c : ∀ X Y : Fn n, ∫ u, exp (Y u) * Complex.exp (X u * I) ∂μ = exp (B Y Y / 2) * Complex.exp (B X Y * I - B X X / 2)
lemma Ga.exp (G : Ga μ B) (Y : Fn n) : HI μ (fun u => exp (Y u)) (exp (B Y Y / 2)) := by
  have := G.c 0 Y
  --> this : ∫ (u : St n → ℂ), ↑(rexp (Y u)) * Complex.exp (↑(0 u) * I) ∂μ = ↑(rexp ((B Y) Y / 2)) * Complex.exp (↑((B 0) Y) * I - ↑((B 0) 0) / 2)
  simp [-Complex.ofReal_exp, integral_complex_ofReal] at this
  --> this : ∫ (x : St n → ℂ), rexp (Y x) ∂μ = rexp ((B Y) Y / 2)
  exact ⟨.of_integral_ne_zero (by simp [this]), this⟩
lemma Ga.one (G : Ga μ B) : HI μ (fun _ => 1) 1 := by simpa using G.exp 0
lemma Ga.prob (G : Ga μ B) : IsProbabilityMeasure μ := isProbabilityMeasure_iff_real.2 (by simpa using G.one.e)
lemma Ga.nonneg (G : Ga μ B) (X) : 0 ≤ B X X := by
  have := (G.one.mul 2).le ((G.exp X).add (G.exp (-X))) (.of_forall fun u => by simp; /-> u : St n → ℂ  ⊢ 2 ≤ rexp (X u) + rexp (-X u) -/ linarith [add_one_le_exp (X u), add_one_le_exp (-X u)])
  --> this : 2 * 1 ≤ rexp ((B X) X / 2) + rexp ((B (-X)) (-X) / 2)
  simp at this; /-> this : 2 ≤ rexp ((B X) X / 2) + rexp ((B X) X / 2) -/ linarith [(one_le_exp_iff (x := B X X / 2)).1 (by linarith)]
lemma Ga.law (G : Ga μ B) (X Y : Fn n) : (μ.tilted Y).map X = gaussianReal (B X Y) (B X X).toNNReal := by
  refine Measure.ext_of_charFun (funext fun t => ?_)
  --> t : ℝ
  --> ⊢ charFun (Measure.map (⇑X) (μ.tilted ⇑Y)) t = charFun (gaussianReal ((B X) Y) ((B X) X).toNNReal) t
  rw [charFun_gaussianReal, charFun_apply_real, integral_map (by fun_prop) (by fun_prop), integral_tilted, (G.exp Y).e]
  --> ⊢ ∫ (x : St n → ℂ), (rexp (Y x) / rexp ((B Y) Y / 2)) • Complex.exp (↑t * ↑(X x) * I) ∂μ = Complex.exp (↑t * ↑((B X) Y) * I - ↑↑((B X) X).toNNReal * ↑t ^ 2 / 2)
  have := G.c (t • X) Y
  --> this : ∫ (u : St n → ℂ), ↑(rexp (Y u)) * Complex.exp (↑((t • X) u) * I) ∂μ = ↑(rexp ((B Y) Y / 2)) * Complex.exp (↑((B (t • X)) Y) * I - ↑((B (t • X)) (t • X)) / 2)
  simp at this; simp [div_mul_eq_mul_div, integral_div, this, G.nonneg]; /-> this : ∫ (u : St n → ℂ), Complex.exp ↑(Y u) * Complex.exp (↑t * ↑(X u) * I) ∂μ = Complex.exp (↑((B Y) Y) / 2) * Complex.exp (↑t * ↑((B X) Y) * I - ↑t * (↑t * ↑((B X) X)) / 2)  ⊢ Complex.exp (↑t * ↑((B X) Y) * I - ↑t * (↑t * ↑((B X) X)) / 2) = Complex.exp (↑t * ↑((B X) Y) * I - ↑((B X) X) * ↑t ^ 2 / 2) -/ ring_nf
lemma HI.map {X : Fn n} {f a} (h : HI (μ.map X) f a) : HI μ (fun u => f (X u)) a := ⟨h.i.comp_measurable X.measurable, (integral_map (by fun_prop) h.i.1).symm.trans h.e⟩
lemma Ga.mom (G : Ga μ B) (X : Fn n) : HI μ X 0 ∧ HI μ (X · ^ 2) (B X X) := by
  have := G.prob
  --> this : IsProbabilityMeasure μ
  have e := G.law X 0
  --> e : Measure.map (⇑X) (μ.tilted ⇑0) = gaussianReal ((B X) 0) ((B X) X).toNNReal
  rw [show ⇑(0 : Fn n) = 0 from rfl, tilted_zero, map_zero] at e
  --> e : Measure.map (⇑X) μ = gaussianReal 0 ((B X) X).toNNReal
  refine ⟨HI.map (f := id) ?_, HI.map (f := (· ^ 2)) ?_⟩ <;> rw [e]
  --> ⊢ HI (gaussianReal 0 ((B X) X).toNNReal) id 0
  · exact ⟨(memLp_id_gaussianReal 1).integrable (by simp), by simp⟩
  --> ⊢ HI (gaussianReal 0 ((B X) X).toNNReal) (fun x => x ^ 2) ((B X) X)
  refine ⟨(memLp_id_gaussianReal 2).integrable_sq, ?_⟩
  --> ⊢ ∫ (x : ℝ), x ^ 2 ∂gaussianReal 0 ((B X) X).toNNReal = (B X) X
  rw [← variance_of_integral_eq_zero (by fun_prop) (by simp)]; /-> ⊢ Var[fun x => x; gaussianReal 0 ((B X) X).toNNReal] = (B X) X -/ simp [G.nonneg]
def Ub (μ : Measure (St n → ℂ)) (f : (St n → ℂ) → ℝ) (a : ℝ) := ∃ b, HI μ f b ∧ b ≤ a
section
variable {f g : (St n → ℂ) → ℝ} {a b : ℝ}
lemma HI.ub (h : HI μ f a) : Ub μ f a := ⟨_, h, le_rfl⟩
lemma Ub.add : Ub μ f a → Ub μ g b → Ub μ (fun u => f u + g u) (a + b) | ⟨_, p, q⟩, ⟨_, r, s⟩ => ⟨_, p.add r, add_le_add q s⟩
lemma Ub.mul (h : 0 ≤ b) : Ub μ f a → Ub μ (fun u => b * f u) (b * a) | ⟨_, p, q⟩ => ⟨_, p.mul _, by gcongr⟩
lemma Ub.congr : Ub μ f a → (∀ u, f u = g u) → a ≤ b → Ub μ g b | ⟨_, p, q⟩, e, l => ⟨_, p.congr e rfl, q.trans l⟩
lemma Ub.le (h : Ub μ f a) (l : a ≤ b) : Ub μ f b := h.congr (fun _ => rfl) l
lemma Ub.sum {κ : Type} {s : Finset κ} {f : κ → (St n → ℂ) → ℝ} {a : κ → ℝ} (h : ∀ i ∈ s, Ub μ (f i) (a i)) : Ub μ (fun x => ∑ i ∈ s, f i x) (∑ i ∈ s, a i) := by
  choose! b p q using h; /-> b : κ → ℝ;  p : ∀ i ∈ s, HI μ (f i) (b i);  q : ∀ i ∈ s, b i ≤ a i -/ exact ⟨_, .sum s p, sum_le_sum q⟩
end
lemma ind_i {ν : Measure ℝ} [IsFiniteMeasure ν] (c) : Integrable (ind c) ν := (integrable_const 1).indicator measurableSet_Ioi
lemma mills_le (m c) {v : NNReal} (h : (0 : ℝ) < v) : ∫ x, ind c x ∂gaussianReal m v ≤ mills (c - m) v := by
  unfold mills; split_ifs with k; swap
  --> k : ¬0 < c - m  ⊢ ∫ (x : ℝ), ind c x ∂gaussianReal m v ≤ 1
  · exact (integral_mono (ind_i c) (integrable_const 1) fun x => by unfold ind; split_ifs <;> simp).trans (by simp)
  --> k : 0 < c - m
  --> ⊢ ∫ (x : ℝ), ind c x ∂gaussianReal m v ≤ rexp (-(c - m) ^ 2 / (2 * ↑v)) / √(2 * π * ↑v) * (↑v / (c - m))
  have p : -((c - m) / v) < 0 := neg_neg_of_pos (by positivity)
  rw [integral_gaussianReal_eq_integral_smul (NNReal.coe_pos.1 h).ne']
  --> ⊢ ∫ (x : ℝ), gaussianPDFReal m v x • ind c x ≤ rexp (-(c - m) ^ 2 / (2 * ↑v)) / √(2 * π * ↑v) * (↑v / (c - m))
  refine (integral_mono_of_nonneg (.of_forall fun x => mul_nonneg (gaussianPDFReal_nonneg _ _ _) (ind_nn _ _)) (((integrableOn_exp_mul_Ioi p c).integrable_indicator measurableSet_Ioi).const_mul ((√(2 * π * v))⁻¹ * exp (-(c - m) ^ 2 / (2 * v) - -((c - m) / v) * c))) (.of_forall fun x => ?_)).trans_eq ?_
  --> x : ℝ
  --> ⊢ (fun x => gaussianPDFReal m v x * ind c x) x ≤ (fun x => (√(2 * π * ↑v))⁻¹ * rexp (-(c - m) ^ 2 / (2 * ↑v) - -((c - m) / ↑v) * c) * (Set.Ioi c).indicator (fun x => rexp (-((c - m) / ↑v) * x)) x) x
  · simp only [ind, Set.indicator, Set.mem_Ioi]; split_ifs; swap; /-> h✝ : ¬c < x  ⊢ gaussianPDFReal m v x * 0 ≤ (√(2 * π * ↑v))⁻¹ * rexp (-(c - m) ^ 2 / (2 * ↑v) - -((c - m) / ↑v) * c) * 0 -/ simp
    --> h✝ : c < x  ⊢ gaussianPDFReal m v x * 1 ≤ … * rexp (-((c - m) / ↑v) * x)
    rw [mul_one, gaussianPDFReal, mul_assoc (_⁻¹), ← exp_add]; gcongr; field_simp; /-> ⊢ -(x - m) ^ 2 ≤ (c - m) * (-(c - m) - -(2 * c) + -(x * 2)) -/ linarith [sq_nonneg (x - c)]
  --> ⊢ ∫ (a : ℝ), (√(2 * π * ↑v))⁻¹ * rexp (-(c - m) ^ 2 / (2 * ↑v) - -((c - m) / ↑v) * c) * (Set.Ioi c).indicator (fun x => rexp (-((c - m) / ↑v) * x)) a = …
  rw [integral_const_mul, integral_indicator measurableSet_Ioi, integral_exp_mul_Ioi p, exp_sub]; /-> ⊢ (√(2 * π * ↑v))⁻¹ * (rexp (-(c - m) ^ 2 / (2 * ↑v)) / rexp (-((c - m) / ↑v) * c)) * (-rexp (-((c - m) / ↑v) * c) / -((c - m) / ↑v)) = … -/ field_simp
lemma Ga.tail (G : Ga μ B) {X : Fn n} (h : 0 < B X X) (Y : Fn n) (c) : Ub μ (fun u => Real.exp (Y u) * ind c (X u)) (Real.exp (B Y Y / 2) * mills (c - B X Y) (B X X)) := by
  obtain ⟨i, e⟩ := (hi (ind_i (ν := (μ.tilted Y).map X) c)).map
  --> i : Integrable (fun u => ind c (X u)) (μ.tilted ⇑Y)
  --> e : ∫ (x : St n → ℂ), ind c (X x) ∂μ.tilted ⇑Y = ∫ (x : ℝ), ind c x ∂Measure.map (⇑X) (μ.tilted ⇑Y)
  refine ⟨_, hi ((integrable_tilted_iff (G.exp Y).i _).1 i), ?_⟩
  --> ⊢ ∫ (x : St n → ℂ), rexp (Y x) * ind c (X x) ∂μ ≤ rexp ((B Y) Y / 2) * mills (c - (B X) Y) ((B X) X)
  have := mills_le (B X Y) c (v := (B X X).toNNReal) (by simpa)
  --> this : ∫ (x : ℝ), ind c x ∂gaussianReal ((B X) Y) ((B X) X).toNNReal ≤ mills (c - (B X) Y) ↑((B X) X).toNNReal
  rw [← G.law, ← e, integral_tilted, (G.exp Y).e] at this
  --> this : ∫ (x : St n → ℂ), (rexp (Y x) / rexp ((B Y) Y / 2)) • ind c (X x) ∂μ ≤ mills (c - (B X) Y) ↑((B X) X).toNNReal
  simpa [div_mul_eq_mul_div, integral_div, h.le, div_le_iff₀' (exp_pos _)] using this
lemma g1 {p : ℝ} (h : 0 < p) (c d : ℂ) {f : ℝ → ℂ} (e : ∀ x, f x = (-p : ℝ) * x ^ 2 + c * x + d) : ∫ x, Complex.exp (f x) = √(π / p) * Complex.exp (d + c ^ 2 / (4 * p)) := by
  simp only [e]; rw [integral_cexp_quadratic (by simpa), sqrt_eq_rpow, Complex.ofReal_cpow (by positivity)]; /-> ⊢ (↑π / -↑(-p)) ^ (1 / 2) * Complex.exp (d - c ^ 2 / (4 * ↑(-p))) = ↑(π / p) ^ ↑(1 / 2) * Complex.exp (d + c ^ 2 / (4 * ↑p)) -/ simp [div_neg]
lemma Ga.gauss (G : Ga μ B) (X Y : Fn n) (x y) {t} (h : 0 < t) (D : 0 < gdet (B X X) (B X Y) (B Y Y) t) :
    HI μ (fun u => ga t ⟨x + X u, y + Y u⟩) (Real.exp (-gnum x y (B X X) (B X Y) (B Y Y) t / gdet (B X X) (B X Y) (B Y Y) t) / √(gdet (B X X) (B X Y) (B Y Y) t)) := by
  have := G.prob
  --> this : IsProbabilityMeasure μ
  refine ⟨bdd_i 1 (by simp [ga_le h.le]) (by simp only [ga, nsq]; fun_prop), ?_⟩
  --> ⊢ ∫ (x_1 : St n → ℂ), ga t { re := x + X x_1, im := y + Y x_1 } ∂μ = … / …
  have c0 : 0 < 1 + 2 * t * B Y Y := by have := G.nonneg Y; /-> this : 0 ≤ (B Y) Y -/ positivity
  obtain ⟨s, rfl⟩ : ∃ s, s ^ 2 = t := ⟨_, sq_sqrt h.le⟩
  --> ⊢ ∫ (x_1 : St n → ℂ), ga (s ^ 2) … ∂μ = rexp (-gnum x y ((B X) X) ((B X) Y) ((B Y) Y) (s ^ 2) / gdet ((B X) X) ((B X) Y) ((B Y) Y) (s ^ 2)) / √(gdet ((B X) X) ((B X) Y) ((B Y) Y) (s ^ 2))
  have e := integral_integral_swap (μ := μ) (ν := volume) (f := fun u (k : ℂ) => Complex.exp (-1 * ‖k‖ ^ 2 + 2 * s * I * inner ℝ (⟨x + X u, y + Y u⟩ : ℂ) k))
  --> e : Integrable (Function.uncurry fun u k => Complex.exp (-1 * ↑‖k‖ ^ 2 + 2 * ↑s * I * ↑(inner ℝ { re := x + X u, im := y + Y u } k))) (μ.prod ℙ) → ∫ (x_1 : St n → ℂ), ∫ (y_1 : ℂ), Complex.exp (-1 * ↑‖y_1‖ ^ 2 + 2 * ↑s * I * ↑(inner ℝ { re := x + X x_1, im := y + Y x_1 } y_1)) ∂μ = ∫ (y_1 : ℂ), ∫ (x_1 : St n → ℂ), Complex.exp (-1 * ↑‖y_1‖ ^ 2 + 2 * ↑s * I * ↑(inner ℝ { re := x + X x_1, im := y + Y x_1 } y_1)) ∂μ
  have i := fun i => And.intro (Integrable.integral_prod_right i) (e i)
  obtain ⟨i, e⟩ := i (((ga_i one_pos).comp_snd _).mono' (Continuous.aestronglyMeasurable (by unfold Function.uncurry; simp only [inn]; fun_prop)) (.of_forall fun p => by simp [Function.uncurry, Complex.norm_exp, ga, sq]))
  --> i : Integrable (fun y_1 => ∫ (x_1 : St n → ℂ), Function.uncurry (fun u k => Complex.exp (-1 * ↑‖k‖ ^ 2 + 2 * ↑s * I * ↑(inner ℝ { re := x + X u, im := y + Y u } k))) (x_1, y_1) ∂μ) ℙ
  --> e : ∫ (x_1 : St n → ℂ), ∫ (y_1 : ℂ), Complex.exp (-1 * ↑‖y_1‖ ^ 2 + 2 * ↑s * I * ↑(inner ℝ { re := x + X x_1, im := y + Y x_1 } y_1)) ∂μ = ∫ (y_1 : ℂ), ∫ (x_1 : St n → ℂ), Complex.exp (-1 * ↑‖y_1‖ ^ 2 + 2 * ↑s * I * ↑(inner ℝ { re := x + X x_1, im := y + Y x_1 } y_1)) ∂μ
  have m := Complex.volume_preserving_equiv_real_prod.symm
  --> m : MeasurePreserving ⇑Complex.measurableEquivRealProd.symm ℙ ℙ
  have e := e.trans ((m.integral_comp' _).symm.trans (integral_prod _ (m.integrable_comp_of_integrable i)))
  --> e : … = ∫ (x_1 : ℝ) (y_1 : ℝ), ∫ (x_2 : St n → ℂ), Complex.exp (-1 * ↑‖Complex.measurableEquivRealProd.symm (x_1, y_1)‖ ^ 2 + 2 * ↑s * I * ↑(inner ℝ { re := x + X x_2, im := y + Y x_2 } (Complex.measurableEquivRealProd.symm (x_1, y_1)))) ∂μ
  have f (p q : ℝ) : ∫ u, Complex.exp (-1 * ‖(⟨p, q⟩ : ℂ)‖ ^ 2 + 2 * s * I * inner ℝ (⟨x + X u, y + Y u⟩ : ℂ) ⟨p, q⟩) ∂μ =
      Complex.exp ((-(1 + 2 * s ^ 2 * B Y Y) : ℝ) * q ^ 2 + (2 * s * I * y - 4 * s ^ 2 * B X Y * p) * q + (2 * s * I * x * p - (1 + 2 * s ^ 2 * B X X) * p ^ 2)) := by
    have := congrArg (Complex.exp (-p ^ 2 - q ^ 2 + 2 * s * I * (x * p + y * q)) * ·) (G.c ((2 * s * p) • X + (2 * s * q) • Y) 0)
    --> this : Complex.exp (-↑p ^ 2 - ↑q ^ 2 + 2 * ↑s * I * (↑x * ↑p + ↑y * ↑q)) * ∫ (u : St n → ℂ), ↑(rexp (0 u)) * Complex.exp (↑(((2 * s * p) • X + (2 * s * q) • Y) u) * I) ∂μ = Complex.exp (-↑p ^ 2 - ↑q ^ 2 + 2 * ↑s * I * (↑x * ↑p + ↑y * ↑q)) * (↑(rexp ((B 0) 0 / 2)) * Complex.exp (↑((B ((2 * s * p) • X + (2 * s * q) • Y)) 0) * I - ↑((B ((2 * s * p) • X + (2 * s * q) • Y)) ((2 * s * p) • X + (2 * s * q) • Y)) / 2))
    rw [← Complex.ofReal_pow, nsq]
    --> ⊢ ∫ (u : St n → ℂ), Complex.exp (-1 * ↑({ re := p, im := q }.re ^ 2 + { re := p, im := q }.im ^ 2) + …) ∂μ = …
    simp [← integral_const_mul, ← Complex.exp_add, G.s Y X] at this
    --> this : ∫ (a : St n → ℂ), Complex.exp (-↑p ^ 2 - ↑q ^ 2 + 2 * ↑s * I * (↑x * ↑p + ↑y * ↑q) + (2 * ↑s * ↑p * ↑(X a) + 2 * ↑s * ↑q * ↑(Y a)) * I) ∂μ = Complex.exp (-↑p ^ 2 - ↑q ^ 2 + 2 * ↑s * I * (↑x * ↑p + ↑y * ↑q) + -((2 * ↑s * ↑p * (2 * ↑s * ↑p * ↑((B X) X) + 2 * ↑s * ↑q * ↑((B X) Y)) + 2 * ↑s * ↑q * (2 * ↑s * ↑p * ↑((B X) Y) + 2 * ↑s * ↑q * ↑((B Y) Y))) / 2))
    simp only [inn]; push_cast
    --> ⊢ ∫ (u : St n → ℂ), Complex.exp (-1 * (↑p ^ 2 + ↑q ^ 2) + 2 * ↑s * I * ((↑x + ↑(X u)) * ↑p + (↑y + ↑(Y u)) * ↑q)) ∂μ = Complex.exp (-(1 + 2 * ↑s ^ 2 * ↑((B Y) Y)) * ↑q ^ 2 + … + …)
    refine Eq.trans ?_ (this.trans (congrArg _ (by ring))); congr; ext; congr 1; /-> x✝ : St n → ℂ  ⊢ -1 * (↑p ^ 2 + ↑q ^ 2) + 2 * ↑s * I * ((↑x + ↑(X x✝)) * ↑p + (↑y + ↑(Y x✝)) * ↑q) = -↑p ^ 2 - ↑q ^ 2 + 2 * ↑s * I * (↑x * ↑p + ↑y * ↑q) + (2 * ↑s * ↑p * ↑(X x✝) + 2 * ↑s * ↑q * ↑(Y x✝)) * I -/ ring
  simp only [Function.comp, Function.uncurry, Complex.measurableEquivRealProd_symm_apply, f, g1 c0 _ _ fun _ => rfl, integral_const_mul, GaussianFourier.integral_cexp_neg_mul_sq_norm_add (b := 1) one_pos] at e
  --> e : (↑π / 1) ^ (↑(Module.finrank ℝ ℂ) / 2) * ∫ (a : St n → ℂ), Complex.exp ((2 * ↑s * I) ^ 2 * ↑‖{ re := x + X a, im := y + Y a }‖ ^ 2 / (4 * 1)) ∂μ = ↑√(π / (1 + 2 * s ^ 2 * (B Y) Y)) * ∫ (a : ℝ), Complex.exp (2 * ↑s * I * ↑x * ↑a - (1 + 2 * ↑s ^ 2 * ↑((B X) X)) * ↑a ^ 2 + (2 * ↑s * I * ↑y - 4 * ↑s ^ 2 * ↑((B X) Y) * ↑a) ^ 2 / (4 * ↑(1 + 2 * s ^ 2 * (B Y) Y)))
  have c1 := Complex.ofReal_ne_zero.2 c0.ne'
  --> c1 : ↑(1 + 2 * s ^ 2 * (B Y) Y) ≠ 0
  have c2 := Complex.ofReal_ne_zero.2 D.ne'
  --> c2 : ↑(gdet ((B X) X) ((B X) Y) ((B Y) Y) (s ^ 2)) ≠ 0
  clear * - e c0 c1 c2 D
  generalize B X X = a, B X Y = b, B Y Y = c at *
  --> a b c : ℝ;  D : 0 < gdet a b c (s ^ 2);  c0 : 0 < 1 + 2 * s ^ 2 * c
  --> e : … = ↑√(π / (1 + 2 * s ^ 2 * c)) * ∫ (a_1 : ℝ), Complex.exp (2 * ↑s * I * ↑x * ↑a_1 - (1 + 2 * ↑s ^ 2 * ↑a) * ↑a_1 ^ 2 + (2 * ↑s * I * ↑y - 4 * ↑s ^ 2 * ↑b * ↑a_1) ^ 2 / (4 * ↑(1 + 2 * s ^ 2 * c)))
  --> c1 : ↑(1 + 2 * s ^ 2 * c) ≠ 0;  c2 : ↑(gdet a b c (s ^ 2)) ≠ 0
  --> ⊢ … = rexp (-gnum x y a b c (s ^ 2) / gdet a b c (s ^ 2)) / √(gdet a b c (s ^ 2))
  rw [g1 (div_pos D c0) (I * (2 * s * x - 4 * s ^ 3 * b * y / (1 + 2 * s ^ 2 * c : ℝ))) (I ^ 2 * s ^ 2 * y ^ 2 / (1 + 2 * s ^ 2 * c : ℝ)) fun p => by
    --> p : ℝ
    --> ⊢ 2 * ↑s * I * ↑x * ↑p - (1 + 2 * ↑s ^ 2 * ↑a) * ↑p ^ 2 + (2 * ↑s * I * ↑y - 4 * ↑s ^ 2 * ↑b * ↑p) ^ 2 / (4 * ↑(1 + 2 * s ^ 2 * c)) = ↑(-(gdet a b c (s ^ 2) / (1 + 2 * s ^ 2 * c))) * ↑p ^ 2 + I * (2 * ↑s * ↑x - 4 * ↑s ^ 3 * ↑b * ↑y / ↑(1 + 2 * s ^ 2 * c)) * ↑p + I ^ 2 * ↑s ^ 2 * ↑y ^ 2 / ↑(1 + 2 * s ^ 2 * c)
    rw [Complex.ofReal_neg, Complex.ofReal_div]; generalize h : ((1 + 2 * s ^ 2 * c : ℝ) : ℂ) = w at c1 ⊢; field_simp; simp [← h, gdet, -Complex.I_sq]; ring] at e
  --> e : … = ↑√(π / (1 + 2 * s ^ 2 * c)) * (↑√(π / (gdet a b c (s ^ 2) / (1 + 2 * s ^ 2 * c))) * Complex.exp (I ^ 2 * ↑s ^ 2 * ↑y ^ 2 / ↑(1 + 2 * s ^ 2 * c) + (I * (2 * ↑s * ↑x - 4 * ↑s ^ 3 * ↑b * ↑y / ↑(1 + 2 * s ^ 2 * c))) ^ 2 / (4 * ↑(gdet a b c (s ^ 2) / (1 + 2 * s ^ 2 * c)))))
  rw [← mul_assoc, ← Complex.ofReal_mul, ← sqrt_mul (by positivity), div_mul_div_comm, mul_div_cancel₀ _ c0.ne', sqrt_div (by positivity), sqrt_mul_self pi_pos.le] at e
  --> e : … = ↑(π / √(gdet a b c (s ^ 2))) * …
  refine Complex.ofReal_injective (mul_left_cancel₀ (Complex.ofReal_ne_zero.2 pi_ne_zero) (Eq.trans ?_ (e.trans ?_)))
  --> ⊢ ↑π * ↑(∫ (x_1 : St n → ℂ), … ∂μ) = (↑π / 1) ^ (↑(Module.finrank ℝ ℂ) / 2) * ∫ (a : St n → ℂ), Complex.exp ((2 * ↑s * I) ^ 2 * ↑‖{ re := x + X a, im := y + Y a }‖ ^ 2 / (4 * 1)) ∂μ
  · simp [← integral_complex_ofReal, ga, mul_pow]; congr; ext; congr 1; /-> x✝ : St n → ℂ  ⊢ -(↑s ^ 2 * ↑‖{ re := x + X x✝, im := y + Y x✝ }‖ ^ 2) = -(2 ^ 2 * ↑s ^ 2 * ↑‖{ re := x + X x✝, im := y + Y x✝ }‖ ^ 2) / 4 -/ ring
  --> ⊢ ↑(π / √(gdet a b c (s ^ 2))) * Complex.exp (I ^ 2 * ↑s ^ 2 * ↑y ^ 2 / ↑(1 + 2 * s ^ 2 * c) + (I * (2 * ↑s * ↑x - 4 * ↑s ^ 3 * ↑b * ↑y / ↑(1 + 2 * s ^ 2 * c))) ^ 2 / (4 * ↑(gdet a b c (s ^ 2) / (1 + 2 * s ^ 2 * c)))) = ↑π * ↑(… / √(gdet a b c (s ^ 2)))
  simp only [Complex.ofReal_div, Complex.ofReal_exp]; rw [mul_comm_div]; congr 3
  --> ⊢ … + … / (4 * (↑(gdet a b c (s ^ 2)) / ↑(1 + 2 * s ^ 2 * c))) = ↑(-gnum x y a b c (s ^ 2)) / ↑(gdet a b c (s ^ 2))
  generalize h : ((1 + 2 * s ^ 2 * c : ℝ) : ℂ) = w at c1 ⊢; field_simp; simp [← h, gdet, gnum]; /-> w : ℂ;  h : ↑(1 + 2 * s ^ 2 * c) = w;  c1 : w ≠ 0  ⊢ ↑s ^ 2 * (↑y ^ 2 * 4 * ((1 + 2 * ↑s ^ 2 * ↑a) * (1 + 2 * ↑s ^ 2 * ↑c) - (2 * ↑s ^ 2 * ↑b) ^ 2) + ((1 + 2 * ↑s ^ 2 * ↑c) * 2 * ↑x - ↑s ^ 2 * ↑y * 4 * ↑b) ^ 2) = (1 + 2 * ↑s ^ 2 * ↑c) * 4 * (↑s ^ 2 * (↑x ^ 2 + ↑y ^ 2 + 2 * ↑s ^ 2 * (↑c * ↑x ^ 2 - 2 * ↑b * ↑x * ↑y + ↑a * ↑y ^ 2))) -/ ring
lemma riemann {J : ℝ → ℝ} {h v : ℝ} (p : 0 < h) (c : ℕ → ℝ) (l : ∀ (m : ℕ) u, HI (volume.restrict (Set.Ioc (m * h) (m * h + h))) J u → u ≤ c m) (H : HI (volume.restrict (Set.Ioi 0)) J v) (M : ℕ) :
    ∃ w, HI (volume.restrict (Set.Ioi (M * h))) J w ∧ v ≤ ∑ m ∈ range M, c m + w := by
  induction M with
  --> ⊢ ∃ w, HI (ℙ.restrict (Set.Ioi (↑0 * h))) J w ∧ v ≤ ∑ m ∈ range 0, c m + w
  | zero => exact ⟨v, by simpa, by simp⟩
  | succ M k =>
    --> k : ∃ w, HI (ℙ.restrict (Set.Ioi (↑M * h))) J w ∧ v ≤ ∑ m ∈ range M, c m + w
    --> ⊢ ∃ w, HI (ℙ.restrict (Set.Ioi (↑(M + 1) * h))) J w ∧ v ≤ ∑ m ∈ range (M + 1), c m + w
    obtain ⟨w, a, b⟩ := k
    --> w : ℝ;  a : HI (ℙ.restrict (Set.Ioi (↑M * h))) J w;  b : v ≤ ∑ m ∈ range M, c m + w
    have q : M * h ≤ M * h + h := by linarith
    obtain ⟨u, d, e⟩ := a.split q
    --> u : ℝ;  d : HI (ℙ.restrict (Set.Ioc (↑M * h) (↑M * h + h))) J u
    --> e : HI (ℙ.restrict (Set.Ioi (↑M * h + h))) J (w - u)
    refine ⟨w - u, by simpa [add_mul], ?_⟩
    --> ⊢ v ≤ ∑ m ∈ range (M + 1), c m + (w - u)
    rw [sum_range_succ]; /-> ⊢ v ≤ ∑ x ∈ range M, c x + c M + (w - u) -/ linarith [l M u d]
lemma prim_hi {r a b : ℝ} (p : 0 < r) (l : a ≤ b) (A B) : HI (volume.restrict (Set.Ioc a b)) (fun s => exp (-s ^ 2 * r ^ 2) * (A + B * s ^ 2)) (prim r A B b - prim r A B a) := by
  refine ⟨Continuous.integrableOn_Ioc (by fun_prop), ?_⟩
  --> ⊢ ∫ (x : ℝ) in Set.Ioc a b, rexp (-x ^ 2 * r ^ 2) * (A + B * x ^ 2) = prim r A B b - prim r A B a
  rw [← intervalIntegral.integral_of_le l]
  --> ⊢ ∫ (x : ℝ) in a..b, rexp (-x ^ 2 * r ^ 2) * (A + B * x ^ 2) = prim r A B b - prim r A B a
  refine intervalIntegral.integral_eq_sub_of_hasDerivAt (fun s _ => ?_) (Continuous.intervalIntegrable (by fun_prop) _ _)
  --> s : ℝ;  x✝ : s ∈ Set.uIcc a b  ⊢ HasDerivAt (prim r A B) (rexp (-s ^ 2 * r ^ 2) * (A + B * s ^ 2)) s
  refine ((((((by fun_prop : Continuous fun t => exp (-t ^ 2)).integral_hasStrictDerivAt 0 _).hasDerivAt.comp s ((hasDerivAt_id s).const_mul r)).const_mul (2 / √π)).const_mul ((A + B / (2 * r ^ 2)) * √π / (2 * r))).sub (((hasDerivAt_id s).mul ((hasDerivAt_pow 2 s).neg.mul_const (r ^ 2)).exp).const_mul (B / (2 * r ^ 2)))).congr_deriv ?_
  --> ⊢ (A + B / (2 * r ^ 2)) * √π / (2 * r) * (2 / √π * (rexp (-(r * id s) ^ 2) * (r * 1))) - B / (2 * r ^ 2) * (1 * rexp ((-fun x => x ^ 2) s * r ^ 2) + id s * (rexp ((-fun x => x ^ 2) s * r ^ 2) * (-(↑2 * s ^ (2 - 1)) * r ^ 2))) = rexp (-s ^ 2 * r ^ 2) * (A + B * s ^ 2)
  simp [mul_pow]; field_simp; /-> ⊢ A * 2 * r ^ 2 + B - B * (1 + -(2 * r ^ 2 * s ^ 2)) = 2 * r ^ 2 * (A + B * s ^ 2) -/ ring
lemma J_tail {x y a b c t T} (p : 0 < T) (l : T ≤ t) (c0 : 0 ≤ c) (q : 0 < qok x y a b c T) : exp (-t * (x ^ 2 + y ^ 2)) * JJ x y a b c t ≤ (exp (-gx x y a b c T) / (2 * √(a * c - b ^ 2)) + (a + c) * (T ^ 2 * exp (-T * (x ^ 2 + y ^ 2)))) * t⁻¹ := by
  simp only [qok, lt_min_iff] at q
  --> q : ((0 < a ∧ 0 < a * c - b ^ 2) ∧ 0 < gx x y a b c T ∧ 0 < T * (x ^ 2 + y ^ 2) - 2) ∧ 0 < c * x ^ 2 - 2 * b * x * y + a * y ^ 2 - 2 * gx x y a b c T * (a * c - b ^ 2) ∧ 0 < gnum x y a b c T - gx x y a b c T * gdet a b c T
  obtain ⟨⟨⟨a0, d⟩, g0, r⟩, A, C⟩ := q
  --> a0 : 0 < a;  d : 0 < a * c - b ^ 2;  g0 : 0 < gx x y a b c T;  r : 0 < T * (x ^ 2 + y ^ 2) - 2
  --> A : 0 < c * x ^ 2 - 2 * b * x * y + a * y ^ 2 - 2 * gx x y a b c T * (a * c - b ^ 2)
  --> C : 0 < gnum x y a b c T - gx x y a b c T * gdet a b c T
  have t0 := p.trans_le l
  --> t0 : 0 < t
  generalize gx x y a b c T = g at *
  --> g : ℝ;  g0 : 0 < g;  A : 0 < c * x ^ 2 - 2 * b * x * y + a * y ^ 2 - 2 * g * (a * c - b ^ 2)
  --> C : 0 < gnum x y a b c T - g * gdet a b c T  ⊢ … ≤ (rexp (-g) / (2 * √(a * c - b ^ 2)) + …) * t⁻¹
  have e (t) : gdet a b c t = 1 + 2 * t * (a + c) + 4 * t ^ 2 * (a * c - b ^ 2) := by unfold gdet; /-> ⊢ (1 + 2 * t * a) * (1 + 2 * t * c) - (2 * t * b) ^ 2 = 1 + 2 * t * (a + c) + 4 * t ^ 2 * (a * c - b ^ 2) -/ ring
  simp only [JJ, gnum, e] at C ⊢; clear e
  --> C : 0 < T * (x ^ 2 + y ^ 2 + 2 * T * (c * x ^ 2 - 2 * b * x * y + a * y ^ 2)) - g * (1 + 2 * T * (a + c) + 4 * T ^ 2 * (a * c - b ^ 2))
  --> ⊢ rexp (-t * (x ^ 2 + y ^ 2)) * (rexp (t * (x ^ 2 + y ^ 2)) * (rexp (-(t * (x ^ 2 + y ^ 2 + 2 * t * (c * x ^ 2 - 2 * b * x * y + a * y ^ 2))) / (1 + 2 * t * (a + c) + 4 * t ^ 2 * (a * c - b ^ 2))) / √(1 + 2 * t * (a + c) + 4 * t ^ 2 * (a * c - b ^ 2))) - 1 + t * (a + c)) ≤ …
  generalize a * c - b ^ 2 = D, c * x ^ 2 - 2 * b * x * y + a * y ^ 2 = Q, x ^ 2 + y ^ 2 = R at *
  --> D Q R : ℝ;  d : 0 < D;  r : 0 < T * R - 2;  A : 0 < Q - 2 * g * D
  --> C : 0 < T * (R + 2 * T * Q) - g * (1 + 2 * T * (a + c) + 4 * T ^ 2 * D)
  --> ⊢ rexp (-t * R) * (rexp (t * R) * (rexp (-(t * (R + 2 * t * Q)) / (1 + 2 * t * (a + c) + 4 * t ^ 2 * D)) / √(1 + 2 * t * (a + c) + 4 * t ^ 2 * D)) - 1 + t * (a + c)) ≤ (rexp (-g) / (2 * √D) + (a + c) * (T ^ 2 * rexp (-T * R))) * t⁻¹
  have h1 : g ≤ t * (R + 2 * t * Q) / (1 + 2 * t * (a + c) + 4 * t ^ 2 * D) := by
    rw [le_div_iff₀ (by positivity)]; refine le_of_mul_le_mul_left ?_ p
    --> ⊢ T * (g * (1 + 2 * t * (a + c) + 4 * t ^ 2 * D)) ≤ T * (t * (R + 2 * t * Q))
    linear_combination t * C.le + (g + 2 * t * T * (Q - 2 * g * D)) * l
  have h2 : 2 * √D * t ≤ √(1 + 2 * t * (a + c) + 4 * t ^ 2 * D) := le_sqrt_of_sq_le (by simp only [mul_pow, sq_sqrt d.le]; /-> ⊢ 2 ^ 2 * D * t ^ 2 ≤ 1 + 2 * t * (a + c) + 4 * t ^ 2 * D -/ linarith [(by positivity : 0 ≤ t * (a + c))])
  have h3 : t * exp (-t * R) ≤ T ^ 2 * exp (-T * R) * t⁻¹ := by
    rw [show exp (-T * R) = exp ((t - T) * R / 2) ^ 2 * exp (-t * R) by simp only [sq, ← exp_add]; ring_nf, ← mul_assoc, ← mul_pow]
    --> ⊢ t * rexp (-t * R) ≤ (T * rexp ((t - T) * R / 2)) ^ 2 * rexp (-t * R) * t⁻¹
    grw [← show t ≤ T * exp ((t - T) * R / 2) by grw [← add_one_le_exp]; nlinarith only [r, l]]; field_simp; rfl
  rw [add_mul _ _ t⁻¹, mul_assoc (a + c)]; grw [neg_div, ← h1, ← h2, ← h3, sub_le_self _ zero_le_one, neg_mul, exp_neg (t * R)]; apply le_of_eq; /-> ⊢ (rexp (t * R))⁻¹ * (rexp (t * R) * (rexp (-g) / (2 * √D * t)) + t * (a + c)) = rexp (-g) / (2 * √D) * t⁻¹ + (a + c) * (t * (rexp (t * R))⁻¹) -/ field_simp
set_option maxHeartbeats 2000000 in
lemma Ga.WW (G : Ga μ B) (X Y : Fn n) {x y h} {M : ℕ} (M0 : 0 < M) (h0 : 0 < h) (q : 0 < qok x y (B X X) (B X Y) (B Y Y) ((M * h) ^ 2)) (R0 : 0 < ‖(⟨x, y⟩ : ℂ)‖) (ne : ∀ᵐ u ∂μ, (⟨x + X u, y + Y u⟩ : ℂ) ≠ 0) :
    Ub μ (fun u => WW ⟨x, y⟩ ⟨X u, Y u⟩) (QW x y (B X X) (B X Y) (B Y Y) M h) := by
  have := G.prob
  --> this : IsProbabilityMeasure μ
  have S0 : 0 < M * h := by positivity
  let Q (u) := 2 * x * X u + 2 * y * Y u + (X u ^ 2 + Y u ^ 2)
  let φ (t u) := Real.exp (-(t * Q u)) - 1 + t * Q u
  have mo {t T} (a : 0 ≤ t) (b : t ≤ T) (u) : φ t u ≤ φ T u := by
    simp only [φ]; generalize Q u = q
    --> q : ℝ  ⊢ rexp (-(t * q)) - 1 + t * q ≤ rexp (-(T * q)) - 1 + T * q
    have : 0 ≤ q * (1 - Real.exp (-(t * q))) := by
      rcases le_total 0 q with h | h
      --> h0 : 0 < h✝;  q✝ : 0 < qok x y ((B X) X) ((B X) Y) ((B Y) Y) ((↑M * h✝) ^ 2);  S0 : 0 < ↑M * h✝
      --> h : 0 ≤ q
      exacts [mul_nonneg h (by simp; positivity), mul_nonneg_of_nonpos_of_nonpos h (by simp; /-> h : q ≤ 0  ⊢ t * q ≤ 0 -/ nlinarith only [a, h])]
    grw [show -(T * q) = -(t * q) + (t - T) * q by ring, exp_add, ← add_one_le_exp ((t - T) * q)]; /-> ⊢ rexp (-(t * q)) - 1 + t * q ≤ rexp (-(t * q)) * ((t - T) * q + 1) - 1 + T * q -/ nlinarith only [this, b]
  have p0 (s u) : 0 ≤ φ (s ^ 2) u := le_trans (by simp [φ]) (mo le_rfl (sq_nonneg s) u)
  have m2 := (G.mom X).2.add (G.mom Y).2
  --> m2 : HI μ (fun x => X x ^ 2 + Y x ^ 2) ((B X) X + (B Y) Y)
  have E {t} (p : 0 < t) : HI μ (φ t) (JJ x y (B X X) (B X Y) (B Y Y) t) := by
    refine ((((G.gauss X Y x y p ?_).mul (Real.exp (t * (x ^ 2 + y ^ 2)))).sub G.one).add (((((G.mom X).1.mul (2 * x)).add ((G.mom Y).1.mul (2 * y))).add m2).mul t)).congr (fun u => ?_) (by simp [JJ])
    --> ⊢ 0 < gdet ((B X) X) ((B X) Y) ((B Y) Y) t
    · simp only [qok, lt_min_iff] at q; unfold gdet; /-> ⊢ 0 < (1 + 2 * t * (B X) X) * (1 + 2 * t * (B Y) Y) - (2 * t * (B X) Y) ^ 2 -/ linarith [mul_pos (pow_pos p 2) q.1.1.2, mul_nonneg p.le (G.nonneg X), mul_nonneg p.le (G.nonneg Y)]
    --> u : St n → ℂ
    --> ⊢ rexp (t * (x ^ 2 + y ^ 2)) * ga t { re := x + X u, im := y + Y u } - 1 + t * (2 * x * X u + 2 * y * Y u + (X u ^ 2 + Y u ^ 2)) = φ t u
    simp only [φ, Q, ga, nsq, ← exp_add]; /-> ⊢ rexp (t * (x ^ 2 + y ^ 2) + -t * ((x + X u) ^ 2 + (y + Y u) ^ 2)) - 1 + … = rexp (-(t * (2 * x * X u + 2 * y * Y u + (X u ^ 2 + Y u ^ 2)))) - 1 + t * (2 * x * X u + 2 * y * Y u + (X u ^ 2 + Y u ^ 2)) -/ ring_nf
  let F (s u) := Real.exp (-s ^ 2 * (x ^ 2 + y ^ 2)) * φ (s ^ 2) u
  have F0 (s u) : 0 ≤ F s u := mul_nonneg (exp_pos _).le (p0 _ _)
  have b1 {a b} (p : 0 ≤ a) (s) (m : s ∈ Set.Ioc a b) : ∫ u, F s u ∂μ ≤ Real.exp (-a ^ 2 * (x ^ 2 + y ^ 2)) * JJ x y (B X X) (B X Y) (B Y Y) (b ^ 2) := by
    obtain ⟨l, r⟩ := m
    --> l : a < s;  r : s ≤ b
    have s0 := p.trans_lt l
    --> s0 : 0 < s
    refine (hi ((E (pow_pos s0 2)).mul _).i).le ((E (pow_pos (s0.trans_le r) 2)).mul _) (.of_forall fun u => ?_)
    --> u : St n → ℂ
    --> ⊢ rexp (-s ^ 2 * (x ^ 2 + y ^ 2)) * φ (s ^ 2) u ≤ rexp (-a ^ 2 * (x ^ 2 + y ^ 2)) * φ (b ^ 2) u
    exact mul_le_mul (by gcongr) (mo (sq_nonneg _) (by gcongr) u) (p0 _ _) (exp_pos _).le
  have b2 := ae_restrict_of_forall_mem (μ := volume) measurableSet_Ioi fun s (m : M * h < s) => ((E (pow_pos (S0.trans m) 2)).mul _).e.trans_le (J_tail (pow_pos S0 2) (by gcongr) (G.nonneg Y) q)
  --> b2 : ∀ᵐ (x_1 : ℝ) ∂ℙ.restrict (Set.Ioi (↑M * h)), ∫ (x_2 : St n → ℂ), rexp (-x_1 ^ 2 * (x ^ 2 + y ^ 2)) * φ (x_1 ^ 2) x_2 ∂μ ≤ (rexp (-gx x y ((B X) X) ((B X) Y) ((B Y) Y) ((↑M * h) ^ 2)) / (2 * √((B X) X * (B Y) Y - (B X) Y ^ 2)) + ((B X) X + (B Y) Y) * (((↑M * h) ^ 2) ^ 2 * rexp (-(↑M * h) ^ 2 * (x ^ 2 + y ^ 2)))) * (x_1 ^ 2)⁻¹
  have Fm : StronglyMeasurable (Function.uncurry F) := Continuous.stronglyMeasurable (by unfold Function.uncurry; /-> ⊢ Continuous fun a => F a.1 a.2 -/ fun_prop)
  have i : IntegrableOn (fun s => ∫ u, F s u ∂μ) (Set.Ioi 0) := by
    rw [← Set.Ioc_union_Ioi_eq_Ioi S0.le]
    --> ⊢ IntegrableOn (fun s => ∫ (u : St n → ℂ), F s u ∂μ) (Set.Ioc 0 (↑M * h) ∪ Set.Ioi (↑M * h)) ℙ
    have e (s) := norm_of_nonneg (integral_nonneg (μ := μ) (F0 s))
    --> e : ∀ (s : ℝ), ‖∫ (x : St n → ℂ), F s x ∂μ‖ = ∫ (x : St n → ℂ), F s x ∂μ
    exact .union (Integrable.of_bound Fm.integral_prod_right.aestronglyMeasurable _ (ae_restrict_of_forall_mem measurableSet_Ioc fun s m => (e s).trans_le (b1 le_rfl s m))) (((hi_inv S0).mul _).i.mono' Fm.integral_prod_right.aestronglyMeasurable (b2.mono fun s => (e s).trans_le))
  have j := (integrable_prod_iff (μ := volume.restrict (Set.Ioi 0)) (ν := μ) Fm.aestronglyMeasurable).2 ⟨ae_restrict_of_forall_mem measurableSet_Ioi fun s m => by exact ((E (pow_pos m 2)).mul (Real.exp (-s ^ 2 * (x ^ 2 + y ^ 2)))).i, by simp only [Function.uncurry, norm_of_nonneg (F0 _ _)]; /-> ⊢ Integrable (fun x => ∫ (y : St n → ℂ), F x y ∂μ) (ℙ.restrict (Set.Ioi 0)) -/ exact i⟩
  --> j : Integrable (Function.uncurry F) ((ℙ.restrict (Set.Ioi 0)).prod μ)
  have E0 (s : ℝ) : HI μ (φ (s ^ 2)) (JJ x y (B X X) (B X Y) (B Y Y) (s ^ 2)) := by
    by_cases z : s = 0
    --> z : s = 0
    · constructor <;> simp [z, φ, JJ, gnum, gdet]
    --> z : ¬s = 0
    exact E (by positivity)
  have ch {a b} (p : 0 ≤ a) (l : a < b) (v) (H : HI (volume.restrict (Set.Ioc a b)) (fun s => ∫ u, F s u ∂μ) v) : v ≤ chord √(x ^ 2 + y ^ 2) a b (JJ x y (B X X) (B X Y) (B Y Y) (a ^ 2)) (JJ x y (B X X) (B X Y) (B Y Y) (b ^ 2)) := by
    rw [chord]; split_ifs
    --> h✝ : 7.0123456 < a * √(x ^ 2 + y ^ 2)
    --> ⊢ v ≤ (b - a) * (rexp (-a ^ 2 * √(x ^ 2 + y ^ 2) ^ 2) * JJ x y ((B X) X) ((B X) Y) ((B Y) Y) (b ^ 2))
    · rw [sq_sqrt (by positivity)]; /-> ⊢ v ≤ (b - a) * (rexp (-a ^ 2 * (x ^ 2 + y ^ 2)) * JJ x y ((B X) X) ((B X) Y) ((B Y) Y) (b ^ 2)) -/ exact H.le (hi_const l.le _) (ae_restrict_of_forall_mem measurableSet_Ioc (b1 p))
    --> h✝ : ¬7.0123456 < a * √(x ^ 2 + y ^ 2)  ⊢ (long)
    refine H.le (prim_hi (by rwa [Complex.norm_eq_sqrt_sq_add_sq] at R0) l.le _ _) (ae_restrict_of_forall_mem measurableSet_Ioc fun s ⟨m, m'⟩ => ?_)
    --> s : ℝ;  x✝ : s ∈ Set.Ioc a b;  m : a < s;  m' : s ≤ b
    --> ⊢ ∫ (u : St n → ℂ), F s u ∂μ ≤ rexp (-s ^ 2 * √(x ^ 2 + y ^ 2) ^ 2) * ((b ^ 2 * JJ x y ((B X) X) ((B X) Y) ((B Y) Y) (a ^ 2) - a ^ 2 * JJ x y ((B X) X) ((B X) Y) ((B Y) Y) (b ^ 2)) / (b ^ 2 - a ^ 2) + (JJ x y ((B X) X) ((B X) Y) ((B Y) Y) (b ^ 2) - JJ x y ((B X) X) ((B X) Y) ((B Y) Y) (a ^ 2)) / (b ^ 2 - a ^ 2) * s ^ 2)
    have d0 : 0 < b ^ 2 - a ^ 2 := by nlinarith only [p, l]
    have d1 : 0 ≤ b ^ 2 - s ^ 2 := by nlinarith only [p, m, m']
    have d2 : 0 ≤ s ^ 2 - a ^ 2 := by nlinarith only [p, m]
    rw [sq_sqrt (by positivity)]
    --> ⊢ ∫ (u : St n → ℂ), F s u ∂μ ≤ rexp (-s ^ 2 * (x ^ 2 + y ^ 2)) * …
    refine ((E0 s).mul _).e.trans_le (mul_le_mul_of_nonneg_left (((E0 s).le (((E0 a).mul ((b ^ 2 - s ^ 2) / (b ^ 2 - a ^ 2))).add ((E0 b).mul ((s ^ 2 - a ^ 2) / (b ^ 2 - a ^ 2)))) (.of_forall fun u => ?_)).trans_eq (by ring)) (exp_pos _).le)
    --> u : St n → ℂ
    --> ⊢ φ (s ^ 2) u ≤ (b ^ 2 - s ^ 2) / (b ^ 2 - a ^ 2) * φ (a ^ 2) u + (s ^ 2 - a ^ 2) / (b ^ 2 - a ^ 2) * φ (b ^ 2) u
    simp only [φ]; generalize Q u = q
    --> q : ℝ
    --> ⊢ rexp (-(s ^ 2 * q)) - 1 + s ^ 2 * q ≤ (b ^ 2 - s ^ 2) / (b ^ 2 - a ^ 2) * (rexp (-(a ^ 2 * q)) - 1 + a ^ 2 * q) + (s ^ 2 - a ^ 2) / (b ^ 2 - a ^ 2) * (rexp (-(b ^ 2 * q)) - 1 + b ^ 2 * q)
    have k (t : ℝ) : Real.exp (-(s ^ 2 * q)) * ((s ^ 2 - t) * q + 1) ≤ Real.exp (-(t * q)) := by grw [add_one_le_exp, ← exp_add]; gcongr; /-> ⊢ -(s ^ 2 * q) + (s ^ 2 - t) * q ≤ -(t * q) -/ linarith only []
    grw [← k (a ^ 2), ← k (b ^ 2)]; apply le_of_eq; field_simp; /-> ⊢ (rexp (-(s ^ 2 * q)) - 1 + s ^ 2 * q) * (b ^ 2 - a ^ 2) = (b ^ 2 - s ^ 2) * (rexp (-(s ^ 2 * q)) * (q * (s ^ 2 - a ^ 2) + 1) - 1 + q * a ^ 2) + (s ^ 2 - a ^ 2) * (rexp (-(s ^ 2 * q)) * (q * (s ^ 2 - b ^ 2) + 1) - 1 + q * b ^ 2) -/ ring
  obtain ⟨w, a, b⟩ := riemann h0 _ (fun m => ch (by positivity) (lt_add_of_pos_right _ h0)) (hi i) M
  --> w : ℝ;  a : HI (ℙ.restrict (Set.Ioi (↑M * h))) (fun s => ∫ (u : St n → ℂ), F s u ∂μ) w
  --> b : ∫ (x : ℝ) in Set.Ioi 0, ∫ (u : St n → ℂ), F x u ∂μ ≤ ∑ m ∈ range M, chord (√(x ^ 2 + y ^ 2)) (↑m * h) (↑m * h + h) (JJ x y ((B X) X) ((B X) Y) ((B Y) Y) ((↑m * h) ^ 2)) (JJ x y ((B X) X) ((B X) Y) ((B Y) Y) ((↑m * h + h) ^ 2)) + w
  grw [a.le ((hi_inv S0).mul _) b2, integral_integral_swap j] at b
  --> b : ∫ (y : St n → ℂ), ∫ (x : ℝ) in Set.Ioi 0, F x y ∂μ ≤ … + (rexp (-gx x y ((B X) X) ((B X) Y) ((B Y) Y) ((↑M * h) ^ 2)) / (2 * √((B X) X * (B Y) Y - (B X) Y ^ 2)) + ((B X) X + (B Y) Y) * (((↑M * h) ^ 2) ^ 2 * rexp (-(↑M * h) ^ 2 * (x ^ 2 + y ^ 2)))) * (↑M * h)⁻¹
  have K := ((hi j.integral_prod_right).mul (2 / √π)).sub (m2.mul (2 * ‖(⟨x, y⟩ : ℂ)‖ ^ 3)⁻¹)
  --> K : HI μ (fun x_1 => (2 / √π * ∫ (x : ℝ) in Set.Ioi 0, Function.uncurry F (x, x_1)) - (2 * ‖{ re := x, im := y }‖ ^ 3)⁻¹ * (X x_1 ^ 2 + Y x_1 ^ 2)) (2 / √π * ∫ (x : St n → ℂ), ∫ (x_1 : ℝ) in Set.Ioi 0, Function.uncurry F (x_1, x) ∂μ - (2 * ‖{ re := x, im := y }‖ ^ 3)⁻¹ * ((B X) X + (B Y) Y))
  refine (fun e => ⟨_, ⟨K.i.congr e, (integral_congr_ae e).symm.trans K.e⟩, ?_⟩) (ne.mono fun u z => ?_)
  swap
  --> e : ∀ᵐ (x_1 : St n → ℂ) ∂μ, (fun x_2 => (2 / √π * ∫ (x : ℝ) in Set.Ioi 0, Function.uncurry F (x, x_2)) - (2 * ‖{ re := x, im := y }‖ ^ 3)⁻¹ * (X x_2 ^ 2 + Y x_2 ^ 2)) x_1 = (fun u => W.WW { re := x, im := y } { re := X u, im := Y u }) x_1
  --> ⊢ 2 / √π * ∫ (x : St n → ℂ), ∫ (x_1 : ℝ) in Set.Ioi 0, Function.uncurry F (x_1, x) ∂μ - (2 * ‖{ re := x, im := y }‖ ^ 3)⁻¹ * ((B X) X + (B Y) Y) ≤ QW x y ((B X) X) ((B X) Y) ((B Y) Y) M h
  · dsimp only [Function.uncurry]; grw [b, Complex.norm_eq_sqrt_sq_add_sq, inv_mul_eq_div]; rfl
  --> u : St n → ℂ;  z : { re := x + X u, im := y + Y u } ≠ 0
  --> ⊢ (fun x_1 => (2 / √π * ∫ (x : ℝ) in Set.Ioi 0, Function.uncurry F (x, x_1)) - (2 * ‖{ re := x, im := y }‖ ^ 3)⁻¹ * (X x_1 ^ 2 + Y x_1 ^ 2)) u = … u
  dsimp only [Function.uncurry]
  --> ⊢ (2 / √π * ∫ (x : ℝ) in Set.Ioi 0, F x u) - (2 * ‖{ re := x, im := y }‖ ^ 3)⁻¹ * (X u ^ 2 + Y u ^ 2) = …
  rw [(((hi (gs_i z).restrict).sub (gs_hi R0 (Q u))).congr (g := (F · u)) (fun s => by simp only [F, φ]; rw [mul_add (Real.exp _), mul_sub (Real.exp _), ← exp_add]; simp only [ga, nsq, Q]; ring_nf) rfl).e, mul_sub, ← inv_eq, W.WW, inn]
  --> ⊢ 1 / ‖{ re := x + X u, im := y + Y u }‖ - 2 / √π * (√π / 2 * (1 / ‖{ re := x, im := y }‖ - Q u / (2 * ‖{ re := x, im := y }‖ ^ 3))) - … = 1 / ‖{ re := x, im := y } + { re := X u, im := Y u }‖ - 1 / ‖{ re := x, im := y }‖ + ({ re := x, im := y }.re * { re := X u, im := Y u }.re + { re := x, im := y }.im * { re := X u, im := Y u }.im) / ‖{ re := x, im := y }‖ ^ 3
  change _ = 1 / ‖(⟨x + X u, y + Y u⟩ : ℂ)‖ - _ + _
  --> ⊢ … = 1 / ‖{ re := x + X u, im := y + Y u }‖ - 1 / ‖{ re := x, im := y }‖ + …
  simp only [Q]; field_simp; /-> ⊢ 2 * ‖{ re := x, im := y }‖ ^ 3 - ‖{ re := x + X u, im := y + Y u }‖ * (2 * ‖{ re := x, im := y }‖ ^ 2 - (2 * (x * X u + y * Y u) + (X u ^ 2 + Y u ^ 2))) - ‖{ re := x + X u, im := y + Y u }‖ * (X u ^ 2 + Y u ^ 2) = 2 * (‖{ re := x, im := y }‖ ^ 2 * (‖{ re := x, im := y }‖ - ‖{ re := x + X u, im := y + Y u }‖) + ‖{ re := x + X u, im := y + Y u }‖ * (x * X u + y * Y u)) -/ ring

variable [UF]
def Rel (B : LinearMap.BilinForm ℝ (Fn n)) (i j : St n) (p q : ℕ) := ∀ o : ℕ, o < 3 → ∀ v w, B (pr (i + cz n (o - 1, 0)) v) (pr j w) = CF (p + o) q v.re v.im w.re w.im
variable {i j : St n} {p q : ℕ}
lemma Rel.r1 (h : Rel B i j p q) (v w) : B (pr i v) (pr j w) = CF (p + 1) q v.re v.im w.re w.im := by simpa [Prod.mk_zero_zero] using h 1 (by omega) v w
lemma Rel.r2 (h : Rel B i j p q) (k v w) : B (pr (i + cz n (tn k - 1, 0)) v) (pr j w) = CF (p + tn k) q v.re v.im w.re w.im := h _ (by unfold tn; split_ifs <;> omega) v w
variable (G : Ga μ B) (Z : ∀ i, Rel B i i 300 300) (R : Rel B i j p q)
include G Z R
lemma TL_ok {k} (h : k < 10) (m a b) : Ub μ (fun u => exp (a * inner ℝ (vv m) (u i) + b * inner ℝ (vv m) (u j)) * ind (tc k - 0.07) (tX i k u)) (TL p q k m a b) := by
  have e : B (tX i k) (tX i k) = tvar k := by
    simp only [tX, map_sub, map_smul, LinearMap.sub_apply, LinearMap.smul_apply, smul_eq_mul, G.s (pr i _) (pr (i + _) _), (Z _).r1, (Z _).r2, tvar, C0, vv]; /-> ⊢ CF (300 + 1) 300 (vx k) (vy k) (vx k) (vy k) - tw k * CF (300 + tn k) 300 (vx k) (vy k) (vx k) (vy k) - tw k * (CF (300 + tn k) 300 (vx k) (vy k) (vx k) (vy k) - tw k * CF (300 + 1) 300 (vx k) (vy k) (vx k) (vy k)) = (1 + tw k ^ 2) * CF 301 300 (vx k) (vy k) (vx k) (vy k) - 2 * tw k * CF (300 + tn k) 300 (vx k) (vy k) (vx k) (vy k) -/ ring
  refine (G.tail (e ▸ UF.f2 k h) (a • pr i (vv m) + b • pr j (vv m)) _).le (le_of_eq ?_)
  --> ⊢ rexp ((B (a • pr i (vv m) + b • pr j (vv m))) (a • pr i (vv m) + b • pr j (vv m)) / 2) * mills (tc k - 7e-2 - (B (tX i k)) (a • pr i (vv m) + b • pr j (vv m))) ((B (tX i k)) (tX i k)) = TL p q k m a b
  rw [e]; simp only [tX, map_sub, map_add, map_smul, LinearMap.sub_apply, LinearMap.add_apply, LinearMap.smul_apply, smul_eq_mul, (Z _).r1, (Z _).r2, R.r1, R.r2, G.s (pr j _) (pr i _), TL, C0, vv]; ring_nf
lemma pen_ok : Ub μ (fun u => bad i u * hp (u i) (u j)) (pen p q) := by
  refine Ub.congr (.sum fun k h => .sum fun m _ => have T := TL_ok G Z R (mr% h) m; ((((T _ _).mul ?_).add ((T _ _).mul ?_)).add ((T _ _).mul ?_)).add ((T _ _).mul ?_)) (fun u => ?_) (pen.eq_1 p q).ge
  --> k : ℕ;  h : k ∈ range 10;  m : ℕ;  x✝ : m ∈ range 6
  --> T : ∀ (a b : ℝ), Ub μ (fun u => rexp (a * inner ℝ (vv m) (u i) + b * inner ℝ (vv m) (u j)) * ind (tc k - 7e-2) ((tX i k) u)) (TL p q k m a b)
  --> ⊢ 0 ≤ 5e-2
  iterate 4 norm_num
  --> u : St n → ℂ  ⊢ (long)
  rw [bad, sum_mul]; congr! 1
  --> a✝ : x✝ ∈ range 10  ⊢ (long)
  rw [hp, show (0.3 : ℝ) = ∑ m ∈ range 6, 0.05 by norm_num]
  simp only [Hx, mul_sum, ← sum_add_distrib, sum_mul]; congr! 1
  --> a✝¹ : x✝¹ ∈ range 10;  a✝ : x✝ ∈ range 6  ⊢ (long)
  simp [inner_sub_right]; ring_nf
lemma SG_ok (v w) : B (pr i v - pr j v) (pr i w - pr j w) = SG p q v.re v.im w.re w.im := by
  simp only [map_sub, LinearMap.sub_apply, (Z _).r1, R.r1, G.s (pr j _) (pr i _), SG, C0]; /-> ⊢ CF (300 + 1) 300 v.re v.im w.re w.im - CF (p + 1) q w.re w.im v.re v.im - (CF (p + 1) q v.re v.im w.re w.im - CF (300 + 1) 300 v.re v.im w.re w.im) = 2 * CF 301 300 v.re v.im w.re w.im - CF (p + 1) q v.re v.im w.re w.im - CF (p + 1) q w.re w.im v.re v.im -/ ring
def PW (d : ℤ × ℤ) (i j : St n) (u : St n → ℂ) := 1 / 2 * Wp d (u i - u j) + i3 d * (bad i u * hp (u i) (u j))
lemma far_ok {d} (h : d ∉ Bx 300) : Ub μ (PW d i j) (|far p q| * i3 d) := by
  have m (v) := (G.mom (pr i v - pr j v)).2
  --> m : ∀ (v : ℂ), HI μ (fun x => (pr i v - pr j v) x ^ 2) ((B (pr i v - pr j v)) (pr i v - pr j v))
  have l := lat_pos (d := d) (by bx)
  --> l : 0 < ‖lat d‖
  have i0 := i3_nn d
  --> i0 : 0 ≤ i3 d
  refine ((((((m (lat d)).mul (1.524 / ‖lat d‖ ^ 2)).sub (((m 1).add (m I)).mul 0.487)).mul (i3 d)).mul (1 / 2)).ub.add ((pen_ok G Z R).mul i0)).congr (fun u => ?_) ?_
  --> u : St n → ℂ
  --> ⊢ 1 / 2 * (i3 d * (1.524 / ‖lat d‖ ^ 2 * (pr i (lat d) - pr j (lat d)) u ^ 2 - 0.487 * ((pr i 1 - pr j 1) u ^ 2 + (pr i I - pr j I) u ^ 2))) + i3 d * (bad i u * hp (u i) (u j)) = PW d i j u
  · simp only [PW, Wp, if_neg h, ContinuousLinearMap.sub_apply, pr_eq, ← inner_sub_right]; /-> ⊢ 1 / 2 * (i3 d * (1.524 / ‖lat d‖ ^ 2 * inner ℝ (lat d) (u i - u j) ^ 2 - 0.487 * (inner ℝ 1 (u i - u j) ^ 2 + inner ℝ I (u i - u j) ^ 2))) + i3 d * (bad i u * hp (u i) (u j)) = 1 / 2 * (i3 d * (1.524 / ‖lat d‖ ^ 2 * inner ℝ (lat d) (u i - u j) ^ 2 - 0.487 * ‖u i - u j‖ ^ 2)) + i3 d * (bad i u * hp (u i) (u j)) -/ simp [inn, nsq]
  --> ⊢ 1 / 2 * (i3 d * (1.524 / ‖lat d‖ ^ 2 * (B (pr i (lat d) - pr j (lat d))) (pr i (lat d) - pr j (lat d)) - 0.487 * ((B (pr i 1 - pr j 1)) (pr i 1 - pr j 1) + (B (pr i I - pr j I)) (pr i I - pr j I)))) + i3 d * pen p q ≤ |far p q| * i3 d
  grw [← le_abs_self, far]; simp only [SG_ok G Z R]
  --> ⊢ 1 / 2 * (i3 d * (1.524 / ‖lat d‖ ^ 2 * SG p q (lat d).re (lat d).im (lat d).re (lat d).im - 0.487 * (SG p q (Complex.re 1) (Complex.im 1) (Complex.re 1) (Complex.im 1) + SG p q I.re I.im I.re I.im))) + i3 d * pen p q ≤ (1 / 2 * (1.524 * (max (SG p q 1 0 1 0) (SG p q 0 1 0 1) + |SG p q 1 0 0 1|) - 0.487 * (SG p q 1 0 1 0 + SG p q 0 1 0 1)) + pen p q) * i3 d
  have e (x y) : SG p q x y x y = x ^ 2 * SG p q 1 0 1 0 + y ^ 2 * SG p q 0 1 0 1 + 2 * x * y * SG p q 1 0 0 1 := by
    have s := G.s (pr i 1) (pr i I)
    --> s : (B (pr i 1)) (pr i I) = (B (pr i I)) (pr i 1)
    simp [(Z i).r1, CF] at s
    --> s : UC 30 30 0 1 = UC 30 30 1 0
    unfold SG C0 CF; norm_num [s]; split_ifs <;> ring
  have k (x y a c b : ℝ) : x ^ 2 * a + y ^ 2 * c + 2 * x * y * b ≤ (x ^ 2 + y ^ 2) * (max a c + |b|) := by
    linear_combination x ^ 2 * le_max_left a c + y ^ 2 * le_max_right a c + (x + y) ^ 2 / 2 * le_abs_self b + (x - y) ^ 2 / 2 * neg_le_abs b
  grw [e (lat d).re, k, ← nsq, ← mul_assoc (1.524 / _), div_mul_cancel₀ _ (by positivity)]; dsimp; /-> ⊢ 1 / 2 * (i3 d * …) + i3 d * pen p q ≤ (1 / 2 * (1.524 * (max (SG p q 1 0 1 0) (SG p q 0 1 0 1) + |SG p q 1 0 0 1|) - 0.487 * (SG p q 1 0 1 0 + SG p q 0 1 0 1)) + pen p q) * i3 d -/ linarith
lemma near_ok (hp : p < 601) (hq : q < 601) (z : dz 300 p q ≠ 0) (ne : ∀ᵐ u ∂μ, lat (dz 300 p q) + (u i - u j) ≠ 0) : Ub μ (PW (dz 300 p q) i j) (near p q) := by
  obtain ⟨a, b, c⟩ := (UF.f3 p hp q hq).resolve_left (mt dz_0.2 z)
  --> a : 0 < QM p q;  b : 0 < QH p q
  --> c : 0 < qok (lx 300 p q) (ly 300 q) (SG p q 1 0 1 0) (SG p q 1 0 0 1) (SG p q 0 1 0 1) ((↑(QM p q) * QH p q) ^ 2)
  rw [near, if_neg (mt dz_0.2 z), ← lr_eq]
  --> ⊢ Ub μ (PW (dz 300 p q) i j) (1 / 2 * QW (lx 300 p q) (ly 300 q) (SG p q 1 0 1 0) (SG p q 1 0 0 1) (SG p q 0 1 0 1) (QM p q) (QH p q) + 1 / ‖lat (dz 300 p q)‖ ^ 3 * if 270 ≤ q ∧ q ≤ 330 then pen p q else pen0)
  refine .add (.mul (by simp) ?_) (.mul (i3_nn _) ?_)
  --> ⊢ Ub μ (fun u => Wp (dz 300 p q) (u i - u j)) (QW (lx 300 p q) (ly 300 q) (SG p q 1 0 1 0) (SG p q 1 0 0 1) (SG p q 0 1 0 1) (QM p q) (QH p q))
  · have := G.WW (pr i 1 - pr j 1) (pr i I - pr j I) (x := lx 300 p q) (y := ly 300 q) a b
    simp only [SG_ok G Z R] at this
    refine (this c (lat_dz .. ▸ lat_pos z) (ne.mono fun u => by simp [lat_dz, Complex.ext_iff, inn])).congr (fun u => ?_) le_rfl
    --> u : St n → ℂ
    --> ⊢ WW { re := lx 300 p q, im := ly 300 q } { re := (pr i 1 - pr j 1) u, im := (pr i I - pr j I) u } = Wp (dz 300 p q) (u i - u j)
    rw [Wp, if_pos (by clear * - hp hq; bx), lat_dz]; /-> ⊢ … = WW { re := lx 300 p q, im := ly 300 q } (u i - u j) -/ congr <;> simp [inn]
  --> ⊢ Ub μ (fun u => bad i u * W.hp (u i) (u j)) (if 270 ≤ q ∧ q ≤ 330 then pen p q else pen0)
  split_ifs with h
  --> h : 270 ≤ q ∧ q ≤ 330  ⊢ Ub μ (fun u => bad i u * W.hp (u i) (u j)) (pen p q)
  · exact pen_ok G Z R
  --> h : ¬(270 ≤ q ∧ q ≤ 330)  ⊢ Ub μ (fun u => bad i u * W.hp (u i) (u j)) pen0
  exact pen_ok G Z fun o k v w => by rw [R o k, CF, CF, if_neg (by omega), if_neg (by omega)]
end W
end

/-! ## The trial state and the upper bound -/
noncomputable section
namespace W
open MeasureTheory Real Filter Topology Finset Numerics
open scoped ContDiff Matrix
attribute [-simp] Complex.inner
variable {n : ℕ} [NeZero n]
abbrev Ix (n : ℕ) := St n × Fin 2
def cvec : (St n → ℂ) ≃ₗ[ℝ] (Ix n → ℝ) where
  toFun u m := ![(u m.1).re, (u m.1).im] m.2
  invFun v i := ⟨v (i, 0), v (i, 1)⟩
  map_add' _ _ := by ext ⟨i, k⟩; /-> i : St n;  k : Fin 2  ⊢ ![((x✝¹ + x✝) (i, k).1).re, ((x✝¹ + x✝) (i, k).1).im] (i, k).2 = ((fun m => ![(x✝¹ m.1).re, (x✝¹ m.1).im] m.2) + fun m => ![(x✝ m.1).re, (x✝ m.1).im] m.2) (i, k) -/ fin_cases k <;> rfl
  map_smul' _ _ := by ext ⟨i, k⟩; /-> i : St n;  k : Fin 2  ⊢ ![((x✝¹ • x✝) (i, k).1).re, ((x✝¹ • x✝) (i, k).1).im] (i, k).2 = ((RingHom.id ℝ) x✝¹ • fun m => ![(x✝ m.1).re, (x✝ m.1).im] m.2) (i, k) -/ fin_cases k <;> simp
  left_inv _ := rfl
  right_inv _ := by ext ⟨i, k⟩; /-> i : St n;  k : Fin 2  ⊢ (fun u m => ![(u m.1).re, (u m.1).im] m.2) ((fun v i => { re := v (i, 0), im := v (i, 1) }) x✝) (i, k) = x✝ (i, k) -/ fin_cases k <;> rfl
lemma cvec_1 (u : St n → ℂ) (m) : cvec u m = ![(u m.1).re, (u m.1).im] m.2 := rfl
lemma cvec_2 (v : Ix n → ℝ) (i) : cvec.symm v i = ⟨v (i, 0), v (i, 1)⟩ := rfl
attribute [local irreducible] Finset.range
lemma ite_sum_zero {p : Prop} [Decidable p] {s : Finset ℕ} (f : ℕ → ℝ) : (if p then ∑ i ∈ s, f i else 0) = ∑ i ∈ s, if p then f i else 0 := by simp
lemma state (M N : Matrix (Ix n) (Ix n) ℝ) (h : N * M = 1) : ∃ (f : (St n → ℂ) → ℝ) (μ : _) (B : _), ContDiff ℝ ∞ f ∧ Ga μ B ∧ μ ≪ volume ∧ (∀ g a, HI μ g a → HI volume (fun u => g u * f u ^ 2) a) ∧
    HI volume (kin f) (∑ j, ∑ m, N m j ^ 2 / 4) ∧ ∀ i j v w, B (pr i v) (pr j w) = ∑ a, ∑ b, ![v.re, v.im] a * ![w.re, w.im] b * (M * Mᵀ) (i, a) (j, b) := by
  let T := (cvec.trans (Matrix.toLin'OfInv (mul_eq_one_comm.1 h) h)).toContinuousLinearEquiv
  let e (m) := T.symm (Pi.single m 1)
  let B : LinearMap.BilinForm ℝ (Fn n) := LinearMap.mk₂ ℝ (fun X Y => ∑ m, X (e m) * Y (e m)) (by simp [add_mul, sum_add_distrib]) (by simp [mul_sum, mul_assoc]) (by simp [mul_add, sum_add_distrib]) (by simp [mul_sum, mul_left_comm])
  have Be (X Y) : B X Y = ∑ m, X (e m) * Y (e m) := rfl
  have ex (X : Fn n) (u) : X u = ∑ m, X (e m) * T u m := by
    conv_lhs => rw [← T.symm_apply_apply u, pi_eq_sum_univ' (T u)]
    --> ⊢ X (T.symm (∑ i, T u i • Pi.single i 1)) = ∑ m, X (e m) * T u m
    simp only [map_sum, map_smul, smul_eq_mul, mul_comm, e]
  have hm := Measure.isAddLeftInvariant_eq_smul (volume.map T) volume
  --> hm : Measure.map (⇑T) volume = (Measure.map (⇑T) volume).addHaarScalarFactor volume • volume
  have k0 := Measure.addHaarScalarFactor_pos_of_isAddHaarMeasure (volume.map T) volume
  --> k0 : 0 < (Measure.map (⇑T) volume).addHaarScalarFactor volume
  generalize Measure.addHaarScalarFactor (volume.map T) volume = k at hm k0
  --> k : NNReal;  hm : Measure.map (⇑T) volume = k • volume;  k0 : 0 < k
  let Z : ℝ := k * (π / (1 / 2)) ^ (Fintype.card (Ix n) / 2 : ℝ)
  have Z0 : 0 < Z := by positivity
  let f (u) := exp (-1 / 4 * ∑ m, T u m ^ 2 - log Z / 2)
  have f2 (u) : f u ^ 2 = exp (-(1 / 2) * ∑ m, T u m ^ 2) / Z := by rw [← exp_log Z0, ← exp_sub, sq, ← exp_add]; /-> ⊢ rexp (-1 / 4 * ∑ m, T u m ^ 2 - log Z / 2 + (-1 / 4 * ∑ m, T u m ^ 2 - log Z / 2)) = rexp (-(1 / 2) * ∑ m, T u m ^ 2 - log Z) -/ ring_nf
  have mf : Measurable fun u => (f u ^ 2).toNNReal := by fun_prop
  let μ := volume.withDensity fun u => ((f u ^ 2).toNNReal : ENNReal)
  have tr (g a) (h : HI μ g a) : HI volume (fun u => g u * f u ^ 2) a := HI.congr ⟨(integrable_withDensity_iff_integrable_smul mf).1 h.i, (integral_withDensity_eq_integral_smul mf g).symm⟩ (by simp [NNReal.smul_def, sq_nonneg, mul_comm]) h.e
  have G : Ga μ B := by
    refine ⟨by simp [Be, mul_comm], fun X Y => ?_⟩
    --> X Y : Fn n
    --> ⊢ ∫ (u : St n → ℂ), ↑(rexp (Y u)) * Complex.exp (↑(X u) * Complex.I) ∂μ = ↑(rexp ((B Y) Y / 2)) * Complex.exp (↑((B X) Y) * Complex.I - ↑((B X) X) / 2)
    rw [integral_withDensity_eq_integral_smul mf]
    --> ⊢ ∫ (x : St n → ℂ), (f x ^ 2).toNNReal • (↑(rexp (Y x)) * Complex.exp (↑(X x) * Complex.I)) ∂volume = …
    trans (∫ v : Ix n → ℝ, Complex.exp (-(1 / 2) * ∑ m, (v m : ℂ) ^ 2 + ∑ m, (Y (e m) + X (e m) * Complex.I) * (v m : ℝ)) ∂volume.map T) / Z
    --> ⊢ … = (∫ (v : Ix n → ℝ), Complex.exp (-(1 / 2) * ∑ m, ↑(v m) ^ 2 + ∑ m, (↑(Y (e m)) + ↑(X (e m)) * Complex.I) * ↑(v m)) ∂Measure.map (⇑T) volume) / ↑Z
    · rw [integral_map (by fun_prop) (by fun_prop), ← integral_div]; congr; ext u
      --> u : St n → ℂ
      --> ⊢ (f u ^ 2).toNNReal • (↑(rexp (Y u)) * Complex.exp (↑(X u) * Complex.I)) = Complex.exp (-(1 / 2) * ∑ m, ↑(T u m) ^ 2 + ∑ m, … * ↑(T u m)) / ↑Z
      rw [NNReal.smul_def, coe_toNNReal _ (sq_nonneg _), f2, ex X u, ex Y u]
      --> ⊢ (rexp (-(1 / 2) * ∑ m, T u m ^ 2) / Z) • (↑(rexp (∑ m, Y (e m) * T u m)) * Complex.exp (↑(∑ m, X (e m) * T u m) * Complex.I)) = …
      simp only [Complex.real_smul, add_mul, sum_add_distrib, Complex.exp_add, mul_right_comm _ Complex.I, ← sum_mul]; push_cast; /-> ⊢ Complex.exp (-(1 / 2) * ∑ x, ↑(T u x) ^ 2) / ↑Z * (Complex.exp (∑ x, ↑(Y (e x)) * ↑(T u x)) * Complex.exp ((∑ x, ↑(X (e x)) * ↑(T u x)) * Complex.I)) = Complex.exp (-(1 / 2) * ∑ x, ↑(T u x) ^ 2) * (Complex.exp (∑ x, ↑(Y (e x)) * ↑(T u x)) * Complex.exp ((∑ i, ↑(X (e i)) * ↑(T u i)) * Complex.I)) / ↑Z -/ ring
    --> ⊢ (∫ (v : Ix n → ℝ), Complex.exp (-(1 / 2) * ∑ m, ↑(v m) ^ 2 + ∑ m, (↑(Y (e m)) + ↑(X (e m)) * Complex.I) * ↑(v m)) ∂Measure.map (⇑T) volume) / ↑Z = …
    rw [hm, integral_smul_nnreal_measure, GaussianFourier.integral_cexp_neg_mul_sum_add (by simp), NNReal.smul_def, Complex.real_smul, ← mul_assoc, div_eq_iff (by simpa using Z0.ne'), mul_comm _ (Z : ℂ)]; congr 1
    --> ⊢ ↑↑k * (↑π / (1 / 2)) ^ (↑(Fintype.card (Ix n)) / 2) = ↑Z
    · rw [Complex.ofReal_mul, Complex.ofReal_cpow (by positivity)]; push_cast; /-> ⊢ ↑↑k * (↑π / (1 / 2)) ^ (↑(Fintype.card (Ix n)) / 2) = ↑↑k * (↑π / (1 / 2)) ^ (↑(Fintype.card (Ix n)) / 2) -/ rfl
    --> ⊢ Complex.exp ((∑ i, (↑(Y (e i)) + ↑(X (e i)) * Complex.I) ^ 2) / (4 * (1 / 2))) = …
    simp only [Be]; push_cast; simp only [← Complex.exp_add, sum_div, sum_mul, ← sum_sub_distrib, ← sum_add_distrib]; congr! 2; ring_nf; simp; /-> x✝ : Ix n;  a✝ : x✝ ∈ univ  ⊢ -(↑(X (e x✝)) ^ 2 * 2⁻¹) = ↑(X (e x✝)) ^ 2 * (-1 / 2) -/ ring
  refine ⟨f, μ, B, by fun_prop, G, withDensity_absolutelyContinuous _ _, tr, ?_, fun i j v w => ?_⟩
  --> ⊢ HI volume (kin f) (∑ j, ∑ m, N m j ^ 2 / 4)
  · let P (m) : Fn n := (ContinuousLinearMap.proj m).comp T.toContinuousLinearMap
    let X (j) : Fn n := ∑ m, (-N m j / 2) • P m
    refine (tr _ _ (.sum univ fun j _ => (G.mom (X j)).2)).congr (fun u => ?_) ?_
    --> u : St n → ℂ  ⊢ (∑ i, (X i) u ^ 2) * f u ^ 2 = kin f u
    · rw [Fintype.sum_prod_type]; simp only [kin, sum_mul, ← mul_pow]; congr! 3 with i _ a
      --> i : St n;  a✝¹ : i ∈ univ;  a : Fin 2;  a✝ : a ∈ univ
      --> ⊢ (X (i, a)) u * f u = (fderiv ℝ f u) (Pi.single i (dir a))
      erw [(((HasFDerivAt.fun_sum (u := univ) fun m _ => ((P m).hasFDerivAt (x := u)).pow 2).const_mul (-1 / 4)).sub_const (log Z / 2)).exp.fderiv]
      --> ⊢ (X (i, a)) u * f u = (rexp (-1 / 4 * ∑ i, (P i) u ^ 2 - log Z / 2) • (-1 / 4) • ∑ i, (2 • (P i) u ^ (2 - 1)) • P i) (Pi.single i (dir a))
      have (m : Ix n) : T (Pi.single i (dir a)) m = N m (i, a) := by
        change (N *ᵥ cvec _) m = _
        --> ⊢ (N *ᵥ cvec (Pi.single i (dir a))) m = N m (i, a)
        rw [show cvec (Pi.single i (dir a)) = Pi.single (i, a) 1 by ext ⟨j, b⟩; by_cases h : j = i <;> fin_cases a <;> fin_cases b <;> simp [cvec_1, dir, h]]; /-> ⊢ (N *ᵥ Pi.single (i, a) 1) m = N m (i, a) -/ simp
      simp only [ContinuousLinearMap.smul_apply, ContinuousLinearMap.sum_apply, smul_eq_mul, X]
      --> ⊢ (∑ x, -N x (i, a) / 2 * (P x) u) * f u = … * (-1 / 4 * ∑ x, 2 • (P x) u ^ (2 - 1) * (P x) (Pi.single i (dir a)))
      change _ = f u * _
      --> ⊢ (∑ x, -N x (i, a) / 2 * (P x) u) * f u = f u * (-1 / 4 * ∑ x, 2 • (P x) u ^ (2 - 1) * (P x) (Pi.single i (dir a)))
      rw [sum_mul, mul_sum, mul_sum]; congr! 1; simp [P, this]; /-> x✝ : Ix n;  a✝ : x✝ ∈ univ  ⊢ -N x✝ (i, a) / 2 * T u x✝ * f u = f u * (-1 / 4 * (2 * T u x✝ * N x✝ (i, a))) -/ ring
    --> ⊢ ∑ i, (B (X i)) (X i) = ∑ j, ∑ m, N m j ^ 2 / 4
    simp only [Be]; congr! 2; simp [X, P, e, Pi.single_apply]; /-> x✝¹ : Ix n;  a✝¹ : x✝¹ ∈ univ;  x✝ : Ix n;  a✝ : x✝ ∈ univ  ⊢ -N x✝ x✝¹ / 2 * (-N x✝ x✝¹ / 2) = N x✝ x✝¹ ^ 2 / 4 -/ ring
  --> i j : St n;  v w : ℂ
  have (m : Ix n) (i : St n) : e m i = ⟨M (i, 0) m, M (i, 1) m⟩ := by change cvec.symm (M *ᵥ _) i = _; /-> ⊢ cvec.symm (M *ᵥ Pi.single m 1) i = { re := M (i, 0) m, im := M (i, 1) m } -/ simp [cvec_2]
  simp only [Be, Fin.sum_univ_two, Matrix.mul_apply, mul_sum, ← sum_add_distrib]; congr! 1; simp [this, inn]; /-> x✝ : Ix n;  a✝ : x✝ ∈ univ  ⊢ (v.re * M (i, 0) x✝ + v.im * M (i, 1) x✝) * (w.re * M (j, 0) x✝ + w.im * M (j, 1) x✝) = v.re * w.re * (M (i, 0) x✝ * M (j, 0) x✝) + v.re * w.im * (M (i, 0) x✝ * M (j, 1) x✝) + (v.im * w.re * (M (i, 1) x✝ * M (j, 0) x✝) + v.im * w.im * (M (i, 1) x✝ * M (j, 1) x✝)) -/ ring

abbrev Kn := ℕ → ℕ → ℕ → ℕ → ℝ
def TMat (n L : ℕ) (A : Kn) : Matrix (Ix n) (Ix n) ℝ := .of fun i j => ∑ p ∈ range (2 * L + 1), ∑ q ∈ range (2 * L + 1), if j.1 = i.1 - cz n (dz L p q) then A p q i.2 j.2 else 0
lemma shift {p m N} (h : p + m ≤ N) (f : ℕ → ℝ) : ∑ P ∈ range N, (if p ≤ P then if P < p + m then f P else 0 else 0) = ∑ r ∈ range m, f (p + r) := by
  simp only [← ite_and, ← sum_filter]; rw [show filter _ (range N) = Ico p (p + m) by ext; simp; omega, sum_Ico_eq_sum_range]; /-> ⊢ ∑ k ∈ range (p + m - p), f (p + k) = ∑ r ∈ range m, f (p + r) -/ simp
lemma TMat_vec (L A i) (v : Ix n → ℝ) : ∑ j, TMat n L A i j * v j = ∑ p ∈ range (2 * L + 1), ∑ q ∈ range (2 * L + 1), ∑ c : Fin 2, A p q i.2 c * v (i.1 - cz n (dz L p q), c) := by
  simp only [TMat, Matrix.of_apply, sum_mul]; rw [sum_comm_cycle, sum_comm_cycle]
  --> ⊢ ∑ z ∈ range (2 * L + 1), ∑ x ∈ range (2 * L + 1), ∑ y, (if y.1 = i.1 - (cz n) (dz L z x) then A z x ↑i.2 ↑y.2 else 0) * v y = …
  refine sum_congr rfl fun _ _ => sum_congr rfl fun _ _ => ?_
  --> x✝² : x✝³ ∈ range (2 * L + 1);  x✝ : x✝¹ ∈ range (2 * L + 1)
  --> ⊢ ∑ y, (if y.1 = i.1 - (cz n) (dz L x✝³ x✝¹) then A x✝³ x✝¹ ↑i.2 ↑y.2 else 0) * v y = ∑ c, A x✝³ x✝¹ ↑i.2 ↑c * v (i.1 - (cz n) (dz L x✝³ x✝¹), c)
  rw [Fintype.sum_prod_type_right]; /-> ⊢ ∑ y, ∑ x, (if (x, y).1 = i.1 - (cz n) (dz L x✝³ x✝¹) then A x✝³ x✝¹ ↑i.2 ↑(x, y).2 else 0) * v (x, y) = … -/ simp
lemma TMat_mul (L K A B) : TMat n L A * TMat n K B = TMat n (L + K) fun P Q a b => ∑ p ∈ range (2 * L + 1), ∑ q ∈ range (2 * L + 1),
    if p ≤ P ∧ P < p + (2 * K + 1) ∧ q ≤ Q ∧ Q < q + (2 * K + 1) then ∑ c ∈ range 2, A p q a c * B (P - p) (Q - q) c b else 0 := by
  ext i j; rw [Matrix.mul_apply, TMat_vec]; simp only [TMat, Matrix.of_apply, ite_sum_zero (s := range (2 * L + 1))]
  --> i j : Ix n  ⊢ (long)
  conv_rhs => rw [sum_comm_cycle]
  refine sum_congr rfl fun p h => ?_
  --> p : ℕ;  h : p ∈ range (2 * L + 1)  ⊢ (long)
  conv_rhs => rw [sum_comm_cycle]
  refine sum_congr rfl fun q k => ?_
  --> q : ℕ;  k : q ∈ range (2 * L + 1)
  --> ⊢ (∑ x, A p q ↑i.2 ↑x * ∑ x_1 ∈ range (2 * K + 1), ∑ x_2 ∈ range (2 * K + 1), if j.1 = i.1 - (cz n) (dz L p q) - (cz n) (dz K x_1 x_2) then B x_1 x_2 ↑x ↑j.2 else 0) = ∑ x ∈ range (2 * (L + K) + 1), ∑ y ∈ range (2 * (L + K) + 1), if j.1 = i.1 - (cz n) (dz (L + K) x y) then if p ≤ x ∧ x < p + (2 * K + 1) ∧ q ≤ y ∧ y < q + (2 * K + 1) then ∑ c ∈ range 2, A p q (↑i.2) c * B (x - p) (y - q) c ↑j.2 else 0 else 0
  have (a b : Prop) [Decidable a] [Decidable b] (x : ℝ) : ite a (ite b x 0) 0 = ite b (ite a x 0) 0 := by split_ifs <;> rfl
  simp only [this (j.1 = _)]; simp only [ite_and, sum_ite_irrel, sum_const_zero, mul_sum]
  rw [shift (by bx), sum_comm]; refine sum_congr rfl fun r _ => ?_
  --> r : ℕ;  x✝ : r ∈ range (2 * K + 1)
  --> ⊢ (∑ x, ∑ i_1 ∈ range (2 * K + 1), A p q ↑i.2 ↑x * if j.1 = i.1 - (cz n) (dz L p q) - (cz n) (dz K r i_1) then B r i_1 ↑x ↑j.2 else 0) = ∑ x ∈ range (2 * (L + K) + 1), if q ≤ x then if x < q + (2 * K + 1) then if j.1 = i.1 - (cz n) (dz (L + K) (p + r) x) then ∑ c ∈ range 2, A p q (↑i.2) c * B (p + r - p) (x - q) c ↑j.2 else 0 else 0 else 0
  rw [shift (by bx), sum_comm]; refine sum_congr rfl fun s _ => ?_
  --> s : ℕ;  x✝ : s ∈ range (2 * K + 1)
  --> ⊢ (∑ x, A p q ↑i.2 ↑x * if j.1 = i.1 - (cz n) (dz L p q) - (cz n) (dz K r s) then B r s ↑x ↑j.2 else 0) = if j.1 = i.1 - (cz n) (dz (L + K) (p + r) (q + s)) then ∑ c ∈ range 2, A p q (↑i.2) c * B (p + r - p) (q + s - q) c ↑j.2 else 0
  rw [show dz (L + K) (p + r) (q + s) = dz L p q + dz K r s by bx]; /-> ⊢ … = if j.1 = i.1 - (cz n) (dz L p q + dz K r s) then … else 0 -/ simp [sub_sub, sum_range]
lemma TMat_ev {L A} {i j : St n} {a b p q} (h : p < 2 * L + 1) (k : q < 2 * L + 1) (e : ∀ r < 2 * L + 1, ∀ s < 2 * L + 1, j = i - cz n (dz L r s) ↔ r = p ∧ s = q) : TMat n L A (i, a) (j, b) = A p q a b := by
  rw [TMat, Matrix.of_apply, sum_congr rfl fun r x => sum_congr rfl fun s y => if_congr (e r (mr% x) s (mr% y)) rfl rfl]
  --> ⊢ (∑ r ∈ range (2 * L + 1), ∑ s ∈ range (2 * L + 1), if r = p ∧ s = q then A r s ↑(i, a).2 ↑(j, b).2 else 0) = A p q ↑a ↑b
  simp only [ite_and, sum_ite_irrel, sum_const_zero, sum_ite_eq', mem_range, h, k, if_true]
lemma cz_inj {d e} (h : d - e ∈ Bx 1000) (l : 1000 < n) : cz n d = cz n e ↔ d = e := by
  refine ⟨fun k => sub_eq_zero.1 ?_, congrArg _⟩
  --> k : (cz n) d = (cz n) e  ⊢ d - e = 0
  rw [← sub_eq_zero, ← map_sub] at k; rw [mem_Bx] at h
  --> h : (d - e).1.natAbs ≤ 1000 ∧ (d - e).2.natAbs ≤ 1000;  k : (cz n) (d - e) = 0
  exact Prod.ext (Int.eq_zero_of_dvd_of_natAbs_lt_natAbs ((ZMod.intCast_zmod_eq_zero_iff_dvd _ n).1 (congrArg Prod.fst k)) (by omega)) (Int.eq_zero_of_dvd_of_natAbs_lt_natAbs ((ZMod.intCast_zmod_eq_zero_iff_dvd _ n).1 (congrArg Prod.snd k)) (by omega))
lemma TMat_le {L A} {ε : ℝ} (h : ∑ p ∈ range (2 * L + 1), ∑ q ∈ range (2 * L + 1), ∑ a ∈ range 2, ∑ b ∈ range 2, |A p q a b| ≤ ε) (v : Ix n → ℝ) : ‖WithLp.toLp 2 (TMat n L A *ᵥ v)‖ ≤ ε * ‖WithLp.toLp 2 v‖ := by
  grw [← h]; simp only [sum_range (n := 2), sum_mul]
  --> ⊢ ‖WithLp.toLp 2 (TMat n L A *ᵥ v)‖ ≤ ∑ x ∈ range (2 * L + 1), ∑ x_1 ∈ range (2 * L + 1), ∑ x_2, ∑ i, |A x x_1 ↑x_2 ↑i| * ‖WithLp.toLp 2 v‖
  refine le_trans (le_of_eq (congrArg _ ?_)) (norm_sum_le_of_le _ fun p _ => norm_sum_le_of_le _ fun q _ => norm_sum_le_of_le _ fun a _ => norm_sum_le_of_le _ fun b _ =>
    show ‖A p q a b • WithLp.toLp 2 fun i : Ix n => if i.2 = a then v (i.1 - cz n (dz L p q), b) else 0‖ ≤ _ from ?_)
  --> ⊢ WithLp.toLp 2 (TMat n L A *ᵥ v) = ∑ b ∈ range (2 * L + 1), ∑ b_1 ∈ range (2 * L + 1), ∑ b_2, ∑ b_3, A b b_1 ↑b_2 ↑b_3 • WithLp.toLp 2 fun i => if i.2 = b_2 then v (i.1 - (cz n) (dz L b b_1), b_3) else 0
  · ext i; /-> i : Ix n  ⊢ (WithLp.toLp 2 (TMat n L A *ᵥ v)).ofLp i = (∑ b ∈ range (2 * L + 1), …).ofLp i -/ simp [Matrix.mulVec, dotProduct, TMat_vec, -Fin.sum_univ_two]
  --> p : ℕ;  x✝³ : p ∈ range (2 * L + 1);  q : ℕ;  x✝² : q ∈ range (2 * L + 1);  a : Fin 2;  x✝¹ : a ∈ univ
  --> b : Fin 2;  x✝ : b ∈ univ
  --> ⊢ ‖A p q ↑a ↑b • WithLp.toLp 2 fun i => if i.2 = a then v (i.1 - (cz n) (dz L p q), b) else 0‖ ≤ |A p q ↑a ↑b| * ‖WithLp.toLp 2 v‖
  rw [norm_smul, norm_eq_abs]; gcongr; simp only [EuclideanSpace.norm_eq]; apply sqrt_le_sqrt
  --> ⊢ ∑ x, ‖if x.2 = a then v (x.1 - (cz n) (dz L p q), b) else 0‖ ^ 2 ≤ ∑ x, ‖v x‖ ^ 2
  simp only [Fintype.sum_prod_type (α₂ := Fin 2)]
  --> ⊢ ∑ x, ∑ x_1, ‖if x_1 = a then v (x - (cz n) (dz L p q), b) else 0‖ ^ 2 ≤ ∑ x, ∑ y, ‖v (x, y)‖ ^ 2
  refine le_trans (sum_le_sum fun i _ => ?_) ((Equiv.subRight (cz n (dz L p q))).sum_comp _).le
  --> i : St n;  x✝ : i ∈ univ
  --> ⊢ ∑ x, ‖if x = a then v (i - (cz n) (dz L p q), b) else 0‖ ^ 2 ≤ ∑ y, ‖v ((Equiv.subRight ((cz n) (dz L p q))) i, y)‖ ^ 2
  fin_cases a <;> fin_cases b <;> simp [sq_nonneg]
variable [UF]
lemma A_sym : (TMat n 15 UA)ᵀ = TMat n 15 UA := by
  ext i j; simp only [TMat, Matrix.transpose_apply, Matrix.of_apply]
  --> i j : Ix n
  --> ⊢ (∑ p ∈ range (2 * 15 + 1), ∑ q ∈ range (2 * 15 + 1), if i.1 = j.1 - (cz n) (dz 15 p q) then UA p q ↑j.2 ↑i.2 else 0) = ∑ p ∈ range (2 * 15 + 1), ∑ q ∈ range (2 * 15 + 1), if j.1 = i.1 - (cz n) (dz 15 p q) then UA p q ↑i.2 ↑j.2 else 0
  rw [← sum_flip]; refine sum_congr rfl fun p h => ?_
  --> p : ℕ;  h : p ∈ range (2 * 15 + 1)
  --> ⊢ (∑ q ∈ range (2 * 15 + 1), if i.1 = j.1 - (cz n) (dz 15 (2 * 15 - p) q) then UA (2 * 15 - p) q ↑j.2 ↑i.2 else 0) = …
  rw [← sum_flip]; refine sum_congr rfl fun q k => if_congr ?_ (UF.f0 p (mr% h) q (mr% k) _ i.2.2 _ j.2.2) rfl
  --> q : ℕ;  k : q ∈ range (2 * 15 + 1)
  --> ⊢ i.1 = j.1 - (cz n) (dz 15 (2 * 15 - p) (2 * 15 - q)) ↔ j.1 = i.1 - (cz n) (dz 15 p q)
  rw [show dz 15 (2 * 15 - p) (2 * 15 - q) = -dz 15 p q by bx, map_neg, sub_neg_eq_add, eq_sub_iff_add_eq, eq_comm]
lemma A_inv (l : 1000 < n) : ∃ N : Matrix (Ix n) (Ix n) ℝ, N * TMat n 15 UA = 1 ∧ ∑ j, ∑ m, N m j ^ 2 ≤ n ^ 2 * (1.00002 * UK) := by
  have e : TMat n 90 UE = 1 - TMat n 15 UA * TMat n 75 UB := by
    rw [show TMat n 15 UA * TMat n 75 UB = TMat n 90 UD by rw [TMat_mul]; unfold UD; simp only [Nat.reduceMul, Nat.reduceAdd]]; ext ⟨i, a⟩ ⟨j, b⟩
    --> i : St n;  a : Fin 2;  j : St n;  b : Fin 2
    --> ⊢ TMat n 90 UE (i, a) (j, b) = (1 - TMat n 90 UD) (i, a) (j, b)
    rw [Matrix.sub_apply, eq_sub_iff_add_eq]; simp only [TMat, Matrix.of_apply, ← sum_add_distrib, ← ite_add_zero, UE, sub_add_cancel]
    --> ⊢ (∑ x ∈ range (2 * 90 + 1), ∑ x_1 ∈ range (2 * 90 + 1), if j = i - (cz n) (dz 90 x x_1) then if x = 90 ∧ x_1 = 90 ∧ ↑a = ↑b then 1 else 0 else 0) = 1 (i, a) (j, b)
    rw [sum_eq_single_of_mem 90 (by simp) (by simp +contextual), sum_eq_single_of_mem 90 (by simp) (by simp +contextual), dz_0.2 ⟨rfl, rfl⟩]
    --> ⊢ (if j = i - (cz n) 0 then if 90 = 90 ∧ 90 = 90 ∧ ↑a = ↑b then 1 else 0 else 0) = 1 (i, a) (j, b)
    simp [Matrix.one_apply, ite_and, Fin.val_inj, eq_comm (a := j)]
  have s := A_sym (n := n)
  --> s : (TMat n 15 UA)ᵀ = TMat n 15 UA
  generalize TMat n 15 UA = M at *
  --> M : Matrix (Ix n) (Ix n) ℝ;  e : TMat n 90 UE = 1 - M * TMat n 75 UB;  s : Mᵀ = M
  --> ⊢ ∃ N, N * M = 1 ∧ ∑ j, ∑ m, N m j ^ 2 ≤ ↑n ^ 2 * (1.00002 * UK)
  have b (v) : ∑ i, v i ^ 2 ≤ 1.00002 * ∑ i, (v ᵥ* (M * TMat n 75 UB)) i ^ 2 := by
    have p := real_inner_le_norm (WithLp.toLp 2 (TMat n 90 UE *ᵥ v)) (WithLp.toLp 2 v)
    --> p : inner ℝ (WithLp.toLp 2 (TMat n 90 UE *ᵥ v)) (WithLp.toLp 2 v) ≤ ‖WithLp.toLp 2 (TMat n 90 UE *ᵥ v)‖ * ‖WithLp.toLp 2 v‖
    grw [TMat_le (L := 90) UF.f1, mul_assoc, ← sq, EuclideanSpace.real_norm_sq_eq, EuclideanSpace.inner_toLp_toLp, star_trivial, Matrix.dotProduct_mulVec, e, Matrix.vecMul_sub, Matrix.vecMul_one] at p
    --> p : (v - v ᵥ* (M * TMat n 75 UB)) ⬝ᵥ v ≤ 8e-6 * ∑ i, (WithLp.toLp 2 v).ofLp i ^ 2
    generalize v ᵥ* (M * TMat n 75 UB) = w at *
    --> w : Ix n → ℝ;  p : (v - w) ⬝ᵥ v ≤ 8e-6 * ∑ i, (WithLp.toLp 2 v).ofLp i ^ 2
    --> ⊢ ∑ i, v i ^ 2 ≤ 1.00002 * ∑ i, w i ^ 2
    have := sum_le_sum (s := univ) fun i _ => show (1 - 6.4e-11) * v i ^ 2 ≤ w i ^ 2 + 1.999984 * ((v - w) i * v i) by dsimp; /-> ⊢ (1 - 64e-12) * v i ^ 2 ≤ w i ^ 2 + 1.999984 * ((v i - w i) * v i) -/ linarith [sq_nonneg (w i - 0.999992 * v i)]
    --> this : ∑ i, (1 - 64e-12) * v i ^ 2 ≤ ∑ i, (w i ^ 2 + 1.999984 * ((v - w) i * v i))
    simp only [sum_add_distrib, ← mul_sum, dotProduct] at this p; /-> this : (1 - 64e-12) * ∑ i, v i ^ 2 ≤ ∑ x, w x ^ 2 + 1.999984 * ∑ i, (v - w) i * v i;  p : ∑ i, (v - w) i * v i ≤ 8e-6 * ∑ x, v x ^ 2 -/ linarith [(by positivity : 0 ≤ ∑ i, w i ^ 2)]
  have u : M.det ≠ 0 := fun h => by
    --> h : M.det = 0  ⊢ False
    obtain ⟨v, p, q⟩ := Matrix.exists_vecMul_eq_zero_iff.2 h
    --> v : Ix n → ℝ;  p : v ≠ 0;  q : v ᵥ* M = 0
    refine p (funext fun i => ?_)
    --> i : Ix n  ⊢ v i = 0 i
    simpa [← Matrix.vecMul_vecMul, q] using (single_le_sum (fun i _ => sq_nonneg (v i)) (mem_univ i)).trans (b v)
  have i := M.nonsing_inv_mul u.isUnit
  --> i : M⁻¹ * M = 1
  refine ⟨_, i, ?_⟩
  --> ⊢ ∑ j, ∑ m, M⁻¹ m j ^ 2 ≤ ↑n ^ 2 * (1.00002 * UK)
  rw [sum_comm]; refine (sum_le_sum fun m _ => b (M⁻¹ m)).trans ?_
  --> ⊢ ∑ i, 1.00002 * ∑ i_1, (M⁻¹ i ᵥ* (M * TMat n 75 UB)) i_1 ^ 2 ≤ ↑n ^ 2 * (1.00002 * UK)
  simp only [← Matrix.mul_apply_eq_vecMul, ← mul_assoc M⁻¹, i, one_mul]
  --> ⊢ ∑ x, 1.00002 * ∑ x_1, TMat n 75 UB x x_1 ^ 2 ≤ ↑n ^ 2 * (1.00002 * UK)
  rw [← sum_St, Fintype.sum_prod_type]; refine sum_le_sum fun i _ => ?_
  --> i : St n;  x✝ : i ∈ univ  ⊢ ∑ y, 1.00002 * ∑ x, TMat n 75 UB (i, y) x ^ 2 ≤ 1.00002 * UK
  simp only [sq, TMat_vec, ← mul_sum, UK, sum_range (n := 2)]
  --> ⊢ 1.00002 * ∑ i_1, ∑ x ∈ range (2 * 75 + 1), ∑ x_1 ∈ range (2 * 75 + 1), ∑ x_2, UB x x_1 ↑i_1 ↑x_2 * TMat n 75 UB (i, i_1) (i - (cz n) (dz 75 x x_1), x_2) ≤ 1.00002 * ∑ x ∈ range 151, ∑ x_1 ∈ range 151, ∑ i, ∑ i_1, UB x x_1 ↑i ↑i_1 * UB x x_1 ↑i ↑i_1
  conv_rhs => rw [sum_comm_cycle]
  --> ⊢ … ≤ 1.00002 * ∑ z, ∑ x ∈ range 151, ∑ y ∈ range 151, ∑ i, UB x y ↑z ↑i * UB x y ↑z ↑i
  refine (congrArg _ (sum_congr rfl fun a _ => sum_congr rfl fun p h => sum_congr rfl fun q k => sum_congr rfl fun b _ => ?_)).le
  --> a : Fin 2;  x✝¹ : a ∈ univ;  p : ℕ;  h : p ∈ range (2 * 75 + 1);  q : ℕ;  k : q ∈ range (2 * 75 + 1)
  --> b : Fin 2;  x✝ : b ∈ univ
  --> ⊢ UB p q ↑a ↑b * TMat n 75 UB (i, a) (i - (cz n) (dz 75 p q), b) = UB p q ↑a ↑b * UB p q ↑a ↑b
  rw [TMat_ev (mr% h) (mr% k) fun r x s y => by clear * - h k x y l; rw [sub_right_inj, cz_inj (by bx) l]; /-> r : ℕ;  x : r < 2 * 75 + 1;  s : ℕ;  y : s < 2 * 75 + 1  ⊢ dz 75 p q = dz 75 r s ↔ r = p ∧ s = q -/ bx]
lemma rel_ok {B : LinearMap.BilinForm ℝ (Fn n)} (H : ∀ i j v w, B (pr i v) (pr j w) = ∑ a, ∑ b, ![v.re, v.im] a * ![w.re, w.im] b * TMat n 30 UC (i, a) (j, b)) {i j p q}
    (h : ∀ d ∈ Bx 31, i - j = cz n d ↔ dz 300 p q = d) : Rel B i j p q := fun o k v w => by
  --> ⊢ (B (pr (i + (cz n) (↑o - 1, 0)) v)) (pr j w) = CF (p + o) q v.re v.im w.re w.im
  have e (r) (x : r < 61) (s) (y : s < 61) : j = i + cz n (o - 1, 0) - cz n (dz 30 r s) ↔ r + 271 = p + o ∧ s + 270 = q := by
    refine Iff.trans ?_ ((h (dz 30 r s - ((o - 1 : ℤ), 0)) (by clear H h; bx)).trans (by clear H h; /-> ⊢ dz 300 p q = dz 30 r s - (↑o - 1, 0) ↔ r + 271 = p + o ∧ s + 270 = q -/ bx))
    --> ⊢ j = i + (cz n) (↑o - 1, 0) - (cz n) (dz 30 r s) ↔ i - j = (cz n) (dz 30 r s - (↑o - 1, 0))
    rw [map_sub]; /-> ⊢ j = i + (cz n) (↑o - 1, 0) - (cz n) (dz 30 r s) ↔ i - j = (cz n) (dz 30 r s) - (cz n) (↑o - 1, 0) -/ constructor <;> intro e <;> linear_combination -e
  rw [H, CF]; split_ifs with m
  --> m : 271 ≤ p + o ∧ p + o ≤ 331 ∧ 270 ≤ q ∧ q ≤ 330
  --> ⊢ ∑ a, ∑ b, ![v.re, v.im] a * ![w.re, w.im] b * TMat n 30 UC (i + (cz n) (↑o - 1, 0), a) (j, b) = v.re * w.re * UC (p + o - 271) (q - 270) 0 0 + v.re * w.im * UC (p + o - 271) (q - 270) 0 1 + v.im * w.re * UC (p + o - 271) (q - 270) 1 0 + v.im * w.im * UC (p + o - 271) (q - 270) 1 1
  · simp only [TMat_ev (L := 30) (p := p + o - 271) (q := q - 270) (by omega) (by omega) fun r x s y => (e r x s y).trans (by omega)]; /-> ⊢ ∑ x, ∑ x_1, ![v.re, v.im] x * ![w.re, w.im] x_1 * UC (p + o - 271) (q - 270) ↑x ↑x_1 = … -/ simp [add_assoc]
  --> m : ¬(271 ≤ p + o ∧ p + o ≤ 331 ∧ 270 ≤ q ∧ q ≤ 330)
  --> ⊢ ∑ a, ∑ b, ![v.re, v.im] a * ![w.re, w.im] b * TMat n 30 UC (i + (cz n) (↑o - 1, 0), a) (j, b) = 0
  refine sum_eq_zero fun _ _ => sum_eq_zero fun _ _ => mul_eq_zero_of_right _ ?_
  --> x✝³ : Fin (Nat.succ 0).succ;  x✝² : x✝³ ∈ univ;  x✝¹ : Fin (Nat.succ 0).succ;  x✝ : x✝¹ ∈ univ
  --> ⊢ TMat n 30 UC (i + (cz n) (↑o - 1, 0), x✝³) (j, x✝¹) = 0
  simp only [TMat, Matrix.of_apply, Nat.reduceMul, Nat.reduceAdd]
  --> ⊢ (∑ x ∈ range 61, ∑ x_1 ∈ range 61, if j = i + (cz n) (↑o - 1, 0) - (cz n) (dz 30 x x_1) then UC x x_1 ↑x✝³ ↑x✝¹ else 0) = 0
  exact (sum_eq_zero fun r x => sum_eq_zero fun s y => if_neg (mt (e r (mr% x) s (mr% y)).1 (by clear * - m x y; /-> r : ℕ;  x : r ∈ range 61;  s : ℕ;  y : s ∈ range 61  ⊢ ¬(r + 271 = p + o ∧ s + 270 = q) -/ bx)))
def un (d : ℤ) := (d + 300).toNat
lemma dz_un {d} (h : d ∈ Bx 300) : dz 300 (un d.1) (un d.2) = d := by unfold un; /-> ⊢ dz 300 (d.1 + 300).toNat (d.2 + 300).toNat = d -/ bx
def tot (C : ℝ) (d : ℤ × ℤ) := if d ∈ Bx 300 then near (un d.1) (un d.2) else C * i3 d
lemma tot_eq : ∑ d ∈ Bx 2000, tot |far 0 0| d + |far 0 0| * (1.785 / (2000 : ℕ)) = EP := by
  have e (C d) : tot C d = (if d ∈ Bx 300 then near (un d.1) (un d.2) else 0) + C * if d ∈ Bx 300 then 0 else i3 d := by unfold tot; /-> ⊢ (if d ∈ Bx 300 then near (un d.1) (un d.2) else C * i3 d) = … -/ split_ifs <;> simp
  have f (p q) : dz 2000 p q ∈ Bx 300 ↔ 1700 ≤ p ∧ p ≤ 2300 ∧ 1700 ≤ q ∧ q ≤ 2300 := by clear e; bx
  have g (p q) : un (dz 300 p q).1 = p ∧ un (dz 300 p q).2 = q := by simp [un, dz]
  simp only [e, sum_add_distrib, sum_ite_mem, ← mul_sum]
  --> ⊢ (∑ i ∈ Bx 2000 ∩ Bx 300, near (un i.1) (un i.2) + |far 0 0| * ∑ i ∈ Bx 2000, if i ∈ Bx 300 then 0 else i3 i) + |far 0 0| * (1.785 / ↑2000) = EP
  rw [inter_eq_right.2 fun d h => by clear e f g; bx, add_assoc, ← mul_add, EP]
  --> ⊢ ∑ i ∈ Bx 300, near (un i.1) (un i.2) + |far 0 0| * ((∑ i ∈ Bx 2000, if i ∈ Bx 300 then 0 else i3 i) + 1.785 / ↑2000) = ∑ p ∈ range 601, ∑ q ∈ range 601, near p q + |far 0 0| * ((∑ p ∈ range 4001, ∑ q ∈ range 4001, if 1700 ≤ p ∧ p ≤ 2300 ∧ 1700 ≤ q ∧ q ≤ 2300 then 0 else 1 / lr 2000 p q ^ 3) + 1.785 / 2000)
  simp only [sum_Bx, f, g, i3, lr_eq, Nat.reduceMul, Nat.reduceAdd, Nat.cast_ofNat]
attribute [local irreducible] EM EP UK far near pen TL
lemma upper (b : ℝ) (h : EU < 40 * b) : ¬Claim b := fun H => by
  --> ⊢ False
  obtain ⟨ε, e0, e⟩ := exists_pos_mul_lt (sub_pos.2 h) 2
  --> ε : ℝ;  e0 : 0 < ε;  e : 2 * ε < 40 * b - EU
  obtain ⟨C, hC⟩ := ((Bx 300).image fun d => |far (un d.1) (un d.2)|).exists_le
  --> C : ℝ;  hC : ∀ i ∈ image (fun d => |far (un d.1) (un d.2)|) (Bx 300), i ≤ C
  rw [forall_mem_image] at hC
  --> hC : ∀ ⦃x : ℤ × ℤ⦄, x ∈ Bx 300 → |far (un x.1) (un x.2)| ≤ C
  have C1 : |far 0 0| ≤ C := by simpa [un] using @hC (-300, -300) (by simp [mem_Bx])
  obtain ⟨N, hN⟩ := eventually_atTop.1 ((claim_pos (c := EM - 40 * b + ε) H (by linarith)).and (count 2000 (∑ d ∈ Bx 300, |tot C d| + |C| * (1.785 / (300 : ℕ))) EP e0))
  --> N : ℕ
  --> hN : ∀ (b_1 : ℕ), N ≤ b_1 → (∀ [inst : NeZero b_1], b_1 % 2 = 0 → Pos (Dom b_1) (VV (EM - 40 * b + ε))) ∧ ∀ [inst : NeZero b_1] (f : St b_1 → ℝ), (∀ (i : St b_1), f i ≤ ∑ d ∈ Bx 300, |tot C d| + |C| * (1.785 / ↑300)) → (∀ (i : St b_1), Dp 2000 i → f i ≤ EP) → ∑ i, f i ≤ ↑b_1 ^ 2 * (EP + ε)
  obtain ⟨n, n1, l, ev⟩ : ∃ n, N ≤ n ∧ 1000 < n ∧ n % 2 = 0 := ⟨2 * N + 1002, by omega⟩
  have : NeZero n := ⟨by omega⟩
  obtain ⟨P, K⟩ := hN n n1
  --> P : ∀ [inst : NeZero n], n % 2 = 0 → Pos (Dom n) (VV (EM - 40 * b + ε))
  --> K : ∀ [inst : NeZero n] (f : St n → ℝ), (∀ (i : St n), f i ≤ ∑ d ∈ Bx 300, |tot C d| + |C| * (1.785 / ↑300)) → (∀ (i : St n), Dp 2000 i → f i ≤ EP) → ∑ i, f i ≤ ↑n ^ 2 * (EP + ε)
  obtain ⟨M, m1, m2⟩ := A_inv l
  --> M : Matrix (Ix n) (Ix n) ℝ;  m1 : M * TMat n 15 UA = 1
  --> m2 : ∑ j, ∑ m, M m j ^ 2 ≤ ↑n ^ 2 * (1.00002 * UK)
  obtain ⟨f, μ, B, fd, G, ac, tr, kn, cv⟩ := state _ _ m1
  --> f : (St n → ℂ) → ℝ;  μ : Measure (St n → ℂ);  B : LinearMap.BilinForm ℝ (Fn n);  fd : ContDiff ℝ ∞ f
  --> G : Ga μ B;  ac : μ ≪ volume
  --> tr : ∀ (g : (St n → ℂ) → ℝ) (a : ℝ), HI μ g a → HI volume (fun u => g u * f u ^ 2) a
  --> kn : HI volume (kin f) (∑ j, ∑ m, M m j ^ 2 / 4)
  --> cv : ∀ (i j : St n) (v w : ℂ), (B (pr i v)) (pr j w) = ∑ a, ∑ b, ![v.re, v.im] a * ![w.re, w.im] b * (TMat n 15 UA * (TMat n 15 UA)ᵀ) (i, a) (j, b)
  rw [A_sym, show TMat n 15 UA * TMat n 15 UA = TMat n 30 UC by rw [TMat_mul]; unfold UC; simp only [Nat.reduceMul, Nat.reduceAdd]] at cv
  --> cv : ∀ (i j : St n) (v w : ℂ), (B (pr i v)) (pr j w) = ∑ a, ∑ b, ![v.re, v.im] a * ![w.re, w.im] b * TMat n 30 UC (i, a) (j, b)
  have R {i j d} (m : d ∈ Bx 300) (e : i - j = cz n d) : Rel B i j (un d.1) (un d.2) := rel_ok cv fun c k => by rw [e, dz_un m, cz_inj (by clear * - m k; bx) l]
  have R0 {i j} (e : ∀ d ∈ Bx 300, i - j ≠ cz n d) : Rel B i j 0 0 := rel_ok cv fun c k => iff_of_false (e c (by clear * - k; bx)) (by clear * - k; /-> c : ℤ × ℤ;  k : c ∈ Bx 31  ⊢ ¬dz 300 0 0 = c -/ bx)
  have Z (i) : Rel B i i 300 300 := R (d := 0) (by simp [mem_Bx]) (by simp)
  classical
  let c (i : St n) := if Dp 2000 i then |far 0 0| else C
  have W (i j) (k : j ∈ univ.erase i) : Ub μ (PW (zi i - zi j) i j) (tot (c i) (zi i - zi j)) := by
    unfold tot; split_ifs with m
    --> m : zi i - zi j ∈ Bx 300
    --> ⊢ Ub μ (PW (zi i - zi j) i j) (near (un (zi i - zi j).1) (un (zi i - zi j).2))
    · have := near_ok G Z (R (i := i) (j := j) m (by simp)) (by clear * - m; unfold un; bx) (by clear * - m; unfold un; /-> ⊢ ((zi i - zi j).2 + 300).toNat < 601 -/ bx)
      --> this : dz 300 (un (zi i - zi j).1) (un (zi i - zi j).2) ≠ 0 → (∀ᵐ (u : St n → ℂ) ∂μ, lat (dz 300 (un (zi i - zi j).1) (un (zi i - zi j).2)) + (u i - u j) ≠ 0) → Ub μ (PW (dz 300 (un (zi i - zi j).1) (un (zi i - zi j).2)) i j) (near (un (zi i - zi j).1) (un (zi i - zi j).2))
      rw [dz_un m] at this
      --> this : zi i - zi j ≠ 0 → (∀ᵐ (u : St n → ℂ) ∂μ, lat (zi i - zi j) + (u i - u j) ≠ 0) → Ub μ (PW (zi i - zi j) i j) …
      refine this (dv_ne k) (ac.ae_le (((measurePreserving_add_left volume fun i : St n => lat (zi i)).quasiMeasurePreserving.ae ae_inj).mono fun u I e => ne_of_mem_erase k (I ?_)))
      --> u : St n → ℂ;  I : Function.Injective ((fun i => lat (zi i)) + u)
      --> e : lat (zi i - zi j) + (u i - u j) = 0
      --> ⊢ ((fun i => lat (zi i)) + u) j = ((fun i => lat (zi i)) + u) i
      simp only [Pi.add_apply, lat_sub] at e ⊢; /-> e : lat (zi i) - lat (zi j) + (u i - u j) = 0  ⊢ lat (zi j) + u j = lat (zi i) + u i -/ linear_combination -e
    --> m : zi i - zi j ∉ Bx 300  ⊢ Ub μ (PW (zi i - zi j) i j) (c i * i3 (zi i - zi j))
    by_cases! a : ∀ d ∈ Bx 300, i - j ≠ cz n d
    --> a : ∀ d ∈ Bx 300, i - j ≠ (cz n) d
    · exact (far_ok G Z (R0 a) m).le (mul_le_mul_of_nonneg_right (by simp only [c]; split_ifs; exacts [le_rfl, C1]) (i3_nn _))
    --> a : ∃ d ∈ Bx 300, i - j = (cz n) d
    obtain ⟨d, a, e⟩ := a
    --> d : ℤ × ℤ;  a : d ∈ Bx 300;  e : i - j = (cz n) d
    refine (far_ok G Z (R a e) m).le (mul_le_mul_of_nonneg_right ((hC a).trans (if_neg fun p => m ?_).ge) (i3_nn _))
    --> p : Dp 2000 i  ⊢ zi i - zi j ∈ Bx 300
    rwa [show j = cz n (zi i - d) by simp [← e], zi_cz (by clear * - p a; unfold Dp at p; unfold zi; bx), sub_sub_cancel]
  have E (i) : Ub μ (fun u => ∑ k ∈ range 10, (3.5 + 6.33 * (1 + tw k ^ 2)) * ind (tc k - 0.07) (tX i k u)) EB := .sum fun k m => .mul (by positivity) (by simpa using TL_ok G Z (Z i) (mr% m) 0 0 0)
  obtain ⟨v, v1, v2⟩ : Ub μ (UU (EM - 40 * b + ε) 6.33) _ := .sum fun i _ => ((Ub.sum (W i)).add (E i)).add ((G.one.mul _).congr (fun _ => mul_one _) (mul_one _)).ub
  --> v : ℝ;  v1 : HI μ (UU (EM - 40 * b + ε) 6.33) v
  --> v2 : v ≤ ∑ i, (∑ i_1 ∈ univ.erase i, tot (c i) (zi i - zi i_1) + EB + (EM - 40 * b + ε))
  have D := det (P ev) (by omega) fd (by simpa using (tr _ _ G.one).i) kn (tr _ _ v1)
  --> D : 0 ≤ 1 / 80 * ∑ j, ∑ m, M m j ^ 2 / 4 + v
  have s (i) : ∑ j ∈ univ.erase i, tot (c i) (zi i - zi j) = ∑ d ∈ nb i, tot (c i) d := by
    rw [sum_erase _ (by simp [tot, mem_Bx, un, near]), sum_nb]
  have K := K (fun i => ∑ d ∈ nb i, tot (c i) d) (fun i => (sum_le_sum fun d _ => le_trans (by
    --> i : St n;  d : ℤ × ℤ;  x✝ : d ∈ nb i  ⊢ tot (c i) d ≤ tot C d
    unfold tot; split_ifs; /-> h✝ : d ∈ Bx 300  ⊢ near (un d.1) (un d.2) ≤ near (un d.1) (un d.2) -/ rfl
    --> h✝ : d ∉ Bx 300  ⊢ c i * i3 d ≤ C * i3 d
    exact mul_le_mul_of_nonneg_right (by simp only [c]; split_ifs; exacts [C1, le_rfl]) (i3_nn _)) (le_abs_self (tot C d))).trans (sum_box (L := 300) (f := fun d => |tot C d|) (by simp) (nb i) (abs_nonneg C) (fun d m => by simp [tot, m, abs_of_nonneg, i3_nn]) (by simp))) fun i p => by
    --> i : St n;  p : Dp 2000 i  ⊢ ∑ d ∈ nb i, tot (c i) d ≤ EP
    simp only [c, if_pos p]; rw [← tot_eq]
    --> ⊢ ∑ x ∈ nb i, tot |far 0 0| x ≤ ∑ d ∈ Bx 2000, tot |far 0 0| d + |far 0 0| * (1.785 / ↑2000)
    exact sum_box (by simp) _ (abs_nonneg _) (fun d m => (if_neg (by clear * - m; bx)).le) fun d a b => (b (p.sub le_rfl a)).elim
  --> K : ∑ i, ∑ d ∈ nb i, tot (c i) d ≤ ↑n ^ 2 * (EP + ε)
  simp only [s, sum_add_distrib, sum_St] at v2
  --> v2 : v ≤ ∑ x, ∑ d ∈ nb x, tot (c x) d + ↑n ^ 2 * EB + (↑n ^ 2 * (EM - 40 * b) + ↑n ^ 2 * ε)
  simp only [← sum_div] at D
  --> D : 0 ≤ 1 / 80 * ((∑ i, ∑ i_1, M i_1 i ^ 2) / 4) + v
  have := mul_lt_mul_of_pos_left e (show (0 : ℝ) < n ^ 2 by positivity)
  --> this : ↑n ^ 2 * (2 * ε) < ↑n ^ 2 * (40 * b - EU)
  rw [EU] at this
  --> this : ↑n ^ 2 * (2 * ε) < ↑n ^ 2 * (40 * b - (EM + 1.00002 / 320 * UK + EP + EB))
  generalize EM = x1, EP = x2, EB = x3, UK = x4 at this D K v2 m2
  --> x1 x2 x3 x4 : ℝ;  this : ↑n ^ 2 * (2 * ε) < ↑n ^ 2 * (40 * b - (x1 + 1.00002 / 320 * x4 + x2 + x3))
  --> K : ∑ i, ∑ d ∈ nb i, tot (c i) d ≤ ↑n ^ 2 * (x2 + ε)
  --> v2 : v ≤ ∑ x, ∑ d ∈ nb x, tot (c x) d + ↑n ^ 2 * x3 + (↑n ^ 2 * (x1 - 40 * b) + ↑n ^ 2 * ε)
  --> m2 : ∑ j, ∑ m, M m j ^ 2 ≤ ↑n ^ 2 * (1.00002 * x4)
  linarith only [this, D, K, v2, m2]
end W
end

theorem main : Facts → Claim (-0.02498761) ∧ ¬Claim (-0.024287612) := by
  rintro ⟨a0, a1, a2, a3, a4, a5, a6, a7, a8, a9, a10, a11, a12, a13, a14, a15, a16, a17, a18, a19, a20, a21, a22, b0, b1, b2, b3, l, u, -⟩
  --> a0 : 0 < Numerics.nv ∧ Numerics.nv < Numerics.NN 1 ∧ Numerics.sp 0 = 20 ∧ Numerics.cj 0 = 0 ∧ ∀ d < 7, ∀ e < d, Numerics.NN e ≤ Numerics.NN d
  --> a1 : ∀ v < Numerics.nv, Numerics.ex 0 v = 0 ∧ ∀ u < Numerics.nv, Numerics.ex (u + 1) v = if u = v then 1 else 0
  --> a2 : ∀ d < 7, ∀ e < 7 - d, ∀ a < Numerics.NN d, ∀ b < Numerics.NN e, Numerics.ml a b < Numerics.NN (d + e) ∧ Numerics.sp (Numerics.ml a b) + 20 = Numerics.sp a + Numerics.sp b ∧ ∀ v < Numerics.nv, Numerics.ex (Numerics.ml a b) v = Numerics.ex a v + Numerics.ex b v
  --> a3 : ∀ d < 7, ∀ a < Numerics.NN d, Numerics.cj a < Numerics.NN d ∧ Numerics.cj (Numerics.cj a) = a ∧ Numerics.sp (Numerics.cj a) + Numerics.sp a = 40 ∧ ∀ v < Numerics.nv, Numerics.ex (Numerics.cj a) (Numerics.cv v) = Numerics.ex a v
  --> a4 : ∀ a < Numerics.NN 3, ∀ v < Numerics.nv, Numerics.dn a v < Numerics.NN 2 ∧ (Numerics.ex a v = 0 ∨ ∀ u < Numerics.nv, Numerics.ex (Numerics.dn a v) u = Numerics.ex a u - if u = v then 1 else 0)
  --> a5 : ∀ v < Numerics.nv, Numerics.cv v < Numerics.nv ∧ Numerics.cv (Numerics.cv v) = v ∧ Numerics.hd v < Numerics.nv ∧ Numerics.hd (Numerics.hd v) = Numerics.hd v ∧ Numerics.hd (Numerics.cv v) = Numerics.hd v ∧ Numerics.cv (Numerics.hd v) = Numerics.hd v ∧ Numerics.ns (Numerics.cv v) = Numerics.ns v ∧ Numerics.ns (Numerics.hd v) = Numerics.ns v ∧ Numerics.ns v < Numerics.nv ∧ Numerics.cj (v + 1) = Numerics.cv v + 1
  --> a6 : ∀ v < Numerics.nv, Numerics.g0 (Numerics.cv v) = Numerics.g0 v ∧ Numerics.g0 (Numerics.hd v) = 1 ∧ ∀ u < Numerics.ns v, Numerics.ns u = 0 ∧ Numerics.cv u < Numerics.ns v
  --> a7 : ∀ a < Numerics.NN 2, ∀ b < Numerics.NN 2, Numerics.sp b < Numerics.sp a + Numerics.LO
  --> a8 : ∀ v < Numerics.nv, ∀ b < Numerics.ns v + 1, ∀ k < Numerics.NK, Numerics.gc (Numerics.hd v) b k = 0 ∧ Numerics.gc (Numerics.cv v) (Numerics.cj b) k = Numerics.sg (Numerics.cv v + 1) * Numerics.sg (Numerics.cj b) * Numerics.gc v b k
  --> a9 : ∀ a < Numerics.NN 2, |Numerics.cm a| ≤ 1
  --> a10 : ∀ v < Numerics.nv, ∀ u < Numerics.nv, ∀ b < Numerics.NN 2, Numerics.Jp v u b = 0 ∨ Numerics.sp b + Numerics.sp (u + 1) = Numerics.sp (v + 1) + 20
  --> a11 : ∀ v < Numerics.nv, ∀ a < Numerics.NN 4, (Numerics.DF v a = 0 ∨ Numerics.sp a + Numerics.sp (v + 1) = 41) ∧ (Numerics.La v a = 0 ∨ Numerics.sp a + Numerics.sp (v + 1) = 40)
  --> a12 : 0 < Numerics.NU ∧ Numerics.ky 0 0 = 0 ∧ (∀ i < Numerics.NB, Numerics.pa i < Numerics.NN 2 ∧ Numerics.pb i < Numerics.NN 2) ∧ ∀ u < Numerics.NU, Numerics.ra u < Numerics.NN 4 ∧ Numerics.rb u < Numerics.NN 4
  --> a13 : ∀ a < Numerics.NN 4, ∀ b < Numerics.NN 4, Numerics.NU ≤ Numerics.ky a b ∨ Numerics.ra (Numerics.ky a b) = a ∧ Numerics.rb (Numerics.ky a b) = b ∨ Numerics.ra (Numerics.ky a b) = b ∧ Numerics.rb (Numerics.ky a b) = a ∨ Numerics.ra (Numerics.ky a b) = Numerics.cj a ∧ Numerics.rb (Numerics.ky a b) = Numerics.cj b ∨ Numerics.ra (Numerics.ky a b) = Numerics.cj b ∧ Numerics.rb (Numerics.ky a b) = Numerics.cj a
  --> a14 : ∀ f < 2, ∀ i < Numerics.sz f 4, ∀ j < Numerics.sz f 2, Numerics.NU ≤ Numerics.kf f i j ∨ Numerics.ps f i j < Numerics.cnt f (Numerics.kf f i j) ∧ Numerics.bi f (Numerics.kf f i j) (Numerics.ps f i j) = i ∧ Numerics.bj f (Numerics.kf f i j) (Numerics.ps f i j) = j
  --> a15 : ∀ f < 2, ∀ u < Numerics.NU, ∀ s < Numerics.cnt f u, Numerics.bi f u s < Numerics.sz f 4 ∧ Numerics.bj f u s < Numerics.sz f 2 ∧ Numerics.kf f (Numerics.bi f u s) (Numerics.bj f u s) = u ∧ Numerics.ps f (Numerics.bi f u s) (Numerics.bj f u s) = s
  --> a16 : ∀ a < Numerics.NN 4, ∀ b < Numerics.NN 2, Numerics.ky a b < Numerics.NU ∨ Numerics.NN 2 ≤ a ∧ ∀ v < Numerics.nv, (Numerics.DF v a = 0 ∨ Numerics.ns v = 0 ∧ 0 < b) ∧ (Numerics.La v a = 0 ∨ Numerics.ns v < b)
  --> a17 : ∀ x < Numerics.NX, Numerics.psd Numerics.NB fun i j => Numerics.xd x (Numerics.orb i j)
  --> a18 : Numerics.ed 0 = 0 ∧ 0 < Numerics.al ∧ Numerics.al < Numerics.a1 ∧ 0 < Numerics.ed Numerics.NI ∧ ∀ k < Numerics.NK, 1 ≤ 2 * (Numerics.be k - Numerics.a1 ^ 2) * Numerics.ed Numerics.NI ^ 2 ∧ Numerics.al ^ 2 ≤ Numerics.be k
  --> a19 : ∀ i < Numerics.NI, 0 < Numerics.mid i ∧ Numerics.fit i (Numerics.al ^ 2) ≤ 4 ∧ ∀ k < Numerics.NK, Numerics.fit i (Numerics.be k) ≤ 4 ∧ |Numerics.ka k * Numerics.rad i| ≤ 4 ∧ 2 * (|Numerics.ka k| * Numerics.ed (i + 1)) ≤ ↑(Numerics.nt (Numerics.ik i k))
  --> a20 : ∀ i < Numerics.NI + 1, (∀ m < 6, Numerics.nx i m < Numerics.NX) ∧ ∑ u ∈ Finset.range Numerics.NU, ∑ n ∈ Finset.range 9, |Numerics.RS i u n| ≤ 2 * Numerics.RS i 0 0
  --> a21 : ∀ q < Numerics.NQ, Numerics.qv q < Numerics.nv ∧ ∀ a < Numerics.NN 4, Numerics.RL q a = 0 ∨ Numerics.sp a = Numerics.sp (Numerics.qc q) ∧ Numerics.ky a (Numerics.qb q) < Numerics.NU
  --> a22 : ∀ i < Numerics.NB, ∀ j < Numerics.NB, Numerics.kf 1 i j < Numerics.NU
  --> b0 : ∀ p < 31, ∀ q < 31, ∀ a < 2, ∀ b < 2, Numerics.UA (30 - p) (30 - q) b a = Numerics.UA p q a b
  --> b1 : ∑ p ∈ Finset.range 181, ∑ q ∈ Finset.range 181, ∑ a ∈ Finset.range 2, ∑ b ∈ Finset.range 2, |Numerics.UE p q a b| ≤ 8e-6
  --> b2 : ∀ k < 10, 0 < Numerics.tvar k
  --> b3 : ∀ p < 601, ∀ q < 601, p = 300 ∧ q = 300 ∨ 0 < Numerics.QM p q ∧ 0 < Numerics.QH p q ∧ 0 < Numerics.qok (Numerics.lx 300 p q) (Numerics.ly 300 q) (Numerics.SG p q 1 0 1 0) (Numerics.SG p q 1 0 0 1) (Numerics.SG p q 0 1 0 1) ((↑(Numerics.QM p q) * Numerics.QH p q) ^ 2)
  --> l : 40 * -2498761e-8 < Numerics.e2 / 2 - (Numerics.al + Numerics.dens * Real.pi / Numerics.al) / √Real.pi
  --> u : Numerics.EU < 40 * -24287612e-9
  exact ⟨@W.lower ⟨a0, a1, a2, a3, a4, a5, a6, a7, a8, a9, a10, a11, a12, a13, a14, a15, a16, a17, a18, a19, a20, a21, a22⟩ _ l, @W.upper ⟨b0, b1, b2, b3⟩ _ u⟩
```
